# An electron crystal in a moiré bilayer: bounds proved in Lean

## Problem

I want rigorous lower and upper bounds on the ground-state energy of the generalised Wigner crystal that forms in a moiré bilayer such as WSe₂/WS₂ when there is one electron for every three moiré cells, in effective hartree per electron. In effective atomic units, the moiré lattice constant is 10.85, and each electron feels the potential −2 × 0.0394 × Σ cos(b·r + π/4), summed over three shortest reciprocal vectors b that are 120° apart. You may not assume that the electrons form a lattice. The electrons are nonrelativistic, have spin 1/2 and repel as 1/r, and a rigid, uniform positive background makes the system neutral. The energy includes the background's own. The n² electrons move in a plane, and the background covers n × n cells of it, in the limit of large n.

## Result

The exact value is between -0.126207171 and -0.12301308. The bounds differ by 2.5% of the size of the lower one.

## The claim in Lean 4

```lean
import Mathlib

open MeasureTheory

abbrev Space := EuclideanSpace ℝ (Fin 2)

/-- `ψ` is a normalised state of `N` electrons, of which the first `up` have spin up. -/
def IsState (N up : ℕ) (ψ : (Fin N → Space) → ℝ) : Prop :=
  ContDiff ℝ (⊤ : ℕ∞) ψ ∧ HasCompactSupport ψ ∧
    (∀ i j : Fin N, i ≠ j → (i.val < up ↔ j.val < up) → ∀ x, ψ (x ∘ Equiv.swap i j) = -ψ x) ∧
    ∫ x, ψ x ^ 2 = 1

noncomputable def kinetic {N : ℕ} (ψ : (Fin N → Space) → ℝ) : ℝ :=
  1 / 2 * ∫ x, ∑ i, ∑ k, fderiv ℝ ψ x (Pi.single i (EuclideanSpace.single k 1)) ^ 2

/-- The mean energy of `ψ`, if particles at `x` have the potential energy `V x`. -/
noncomputable def energy {N : ℕ} (V ψ : (Fin N → Space) → ℝ) : ℝ :=
  kinetic ψ + ∫ x, V x * ψ x ^ 2

/-- The edges of a cell, which has one electron and a unit of uniform positive charge. -/
noncomputable def edge : Fin 2 → Space :=
  ![!₂[10.85 * √3, 0], !₂[5.425 * √3, 16.275]]

/-- The electric potential at `r` of the positive charge in `n` cells along each edge. -/
noncomputable def background (n : ℕ) (r : Space) : ℝ :=
  ∫ t in Set.Icc (0 : Fin 2 → ℝ) (fun _ => n), 1 / ‖r - ∑ k, t k • edge k‖

/-- The Coulomb energy of electrons at `x` and of that positive charge. -/
noncomputable def coulomb {N : ℕ} (n : ℕ) (x : Fin N → Space) : ℝ :=
  (∑ i, ∑ j ∈ Finset.Iio i, 1 / ‖x i - x j‖) - (∑ i, background n (x i)) +
    (∫ t in Set.Icc (0 : Fin 2 → ℝ) (fun _ => n), background n (∑ k, t k • edge k)) / 2

noncomputable def wave (s : ℝ) : ℝ := Real.cos (4 * Real.pi / (10.85 * √3) * s + Real.pi / 4)

/-- The moiré potential. -/
noncomputable def moire (r : Space) : ℝ :=
  -2 * 0.0394 * (wave (r 0) + wave ((√3 * r 1 - r 0) / 2) + wave ((-√3 * r 1 - r 0) / 2))

/-- At every large enough size, every state's energy per electron is at least `bound`. -/
def Claim (bound : ℝ) : Prop :=
  ∀ᶠ n : ℕ in Filter.atTop, ∀ ψ, IsState (n ^ 2) (n ^ 2 / 2) ψ →
    n ^ 2 * bound ≤ energy (fun x => coulomb n x + ∑ i, moire (x i)) ψ
```

## Numerical facts

These assertions were checked in ball arithmetic. The proof assumes them, as the proposition `Facts` about exact real numbers, with their definitions in the namespace `Numerics`. A body of `...` stands for an array in the certificate.

```python
# ---------------------------------------------------------------- LOWER BOUND
# Fine grid: 224 steps per moire vector.  Coarse grid: 7 steps.  fe is the filter from one to the other.
def fe(j: Nat) -> Real: ...
def fd(s: Nat, j: Nat) -> Real: ...
def dl(i: Nat, j: Nat) -> Real:
    return real(1) if i == j else real(0)

# 1. Norms of the exponentially tilted filter (storage-function certificates). Family 18 is untilted.
def kab(f: Nat, i: Nat) -> Real: ...
def eta(f: Nat, i: Nat) -> Real: ...
def tB(m: Nat, r: Nat, s: Nat) -> Real: ...
def kap(f: Nat, i: Nat) -> Real:
    return kab(f, 1) if i == 1 else kab(f, 1) - kab(f, 0) if i == 2 else -kab(f, 0) if i == 3 else -kab(f, 1) if i == 4 else kab(f, 0) - kab(f, 1) if i == 5 else kab(f, 0)
def tF(k: Real, t: Nat, o: Nat, j: Nat) -> Real:
    return fe(32 * t + j) * exp(k * (real(32 * t + j) - 256) / 2)
@table(19, 7, 16, 48)
def tA(f: Nat, m: Nat, r: Nat, i: Nat) -> Real:
    return tF(kap(f, m), r // 1, r % 1, i) if i < 32 else dl(32 + (r + 1), i)
assert all(psd(48, lambda i, j: sum(eta(f, m) * (dl(x, i) * dl(x, j)) for x in range(32)) - dl(32, i) * dl(32, j) + sum(tA(f, m, r, i) * sum(tB(7 * f + m, r, s) * tA(f, m, s, j) for s in range(16)) - dl(32 + r, i) * sum(tB(7 * f + m, r, s) * dl(32 + s, j) for s in range(16)) for r in range(16))) and 0 < eta(f, m) for f in range(19) for m in range(7))  # tilt
assert kab(18, 0) == 0 and eta(18, 0) == 1  # flat

# 2. The one-dimensional kinetic + periodic potential inequality, at four corner amplitudes.
def kB(v: Nat, r: Nat, s: Nat) -> Real: ...
@table(23, 1344)
def kG(a: Nat, x: Nat) -> Real:
    return sum(fe(j) * dl(32 * a + j, x) for j in range(512))
def kP(o: Nat, x: Nat) -> Real:
    return sum(fd(o // 7, j) * kG(o % 7 + j, x) for j in range(17)) if o < 14 else kG(o % 7 + 8, x) if o < 21 else real(0) if o < 28 else dl(0, x)
def kC(o: Nat, x: Nat) -> Real:
    return kG(o % 7 + 8, x) if o // 7 == 3 else real(0)
def kF(t: Nat, o: Nat, j: Nat) -> Real:
    return kP(o, 224 * t + j) if j < 224 else kC(o, 224 * t + (j - 224))
@table(174, 622)
def kA(r: Nat, i: Nat) -> Real:
    return kF(r // 29, r % 29, i) if i < 448 else dl(448 + (r + 29), i)
@table(4, 174, 622)
def kBA(v: Nat, r: Nat, j: Nat) -> Real:
    return sum(kB(v, r, s) * kA(s, j) for s in range(174))
@table(4, 174, 622)
def kBD(v: Nat, r: Nat, j: Nat) -> Real:
    return sum(kB(v, r, s) * dl(448 + s, j) for s in range(174))
def sgn(s: Nat) -> Real:
    return real(1) if s == 0 else -1
@table(4, 224)
def kU(v: Nat, x: Nat) -> Real:
    return 0.136 * sgn(v // 2) * cos(pi / 112 * x) + 0.136 * sgn(v % 2) * sin(pi / 112 * x)
@table(224, 622)
def kp(x: Nat, i: Nat) -> Real:
    return 224 / 10.85 * (dl(x + 1 if x < 223 else 476, i) - dl(x, i))
@table(622, 622)
def kK(i: Nat, j: Nat) -> Real:
    return sum((kp(x, i) - dl(224 + x, i)) * (kp(x, j) - dl(224 + x, j)) + 0.9991 * (kp(x, i) * kp(x, j)) + 0.9992 * (dl(224 + x, i) * dl(224 + x, j)) for x in range(224)) - sum((dl(448 + a, i) - dl(469 + a, i)) * (dl(448 + a, j) - dl(469 + a, j)) + 0.9991 * (dl(469 + a, i) * dl(469 + a, j)) + 0.9992 * (dl(448 + a, i) * dl(448 + a, j)) for a in range(7))
def kQ(v: Nat, i: Nat, j: Nat) -> Real:
    return 1 / 3 * kK(i, j) + sum((kU(v, (x + 160) % 224) - 0.559994) * (dl(x, i) * dl(x, j)) for x in range(224)) - sum(dl(455 + a, i) * dl(455 + a, j) + (kU(v, 32 * a) - 0.56) * (dl(462 + a, i) * dl(462 + a, j)) for a in range(7))
assert all(psd(622, lambda i, j: kQ(v, i, j) + sum(kA(r, i) * kBA(v, r, j) - dl(448 + r, i) * kBD(v, r, j) for r in range(174))) for v in range(4))  # kin

# 3. Screened Coulomb >= Gaussians >= reciprocals of sums of exponentials, on the fine grid.
def gt(k: Nat) -> Real: ...
def tau(k: Nat) -> Real: ...
def nA() -> Nat: ...
def af(m: Nat) -> Nat: ...
def aC(m: Nat) -> Real: ...
def aw(m: Nat) -> Real: ...
def tn(k: Nat) -> Real:
    return 0.02 if k == 0 else gt(k)
@table(197)
def gw(k: Nat) -> Real:
    return 2 / sqrt(pi) * (tn(k + 1) - tn(k))
assert all(tn(k) < tn(k + 1) and 0 < tau(k) and (tn(k + 1) ** 2 + tn(k + 1) * tn(k) + tn(k) ** 2) / 3 * (10.85 / 224) ** 2 <= tau(k) - 6 * tau(k) ** 2 for k in range(197))  # nodes
@table(350000)
def S0(b: Nat) -> Real:
    return sum(gw(k) * exp(-tau(k) * (64 * b)) for k in range(197))
@table(350000)
def S1(b: Nat) -> Real:
    return sum(gw(k) * exp(-tau(k) * (64 * b)) * tau(k) for k in range(197))
@table(4728, 18, 7)
def xE(x: Nat, f: Nat, i: Nat) -> Real:
    return exp(kap(f, i) * x)
def Wf(x: Nat, y: Nat) -> Real:
    @table(6)
    def J(f: Nat) -> Real:
        return sum(xE(x, 3 * f + d, i) * xE(y, 3 * f + d, i + 1) for d in range(3) for i in range(6))
    return sum(aw(m) / (aC(m) + J(af(m))) for m in range(nA()))
def nq(x: Nat, y: Nat) -> Nat:
    return x * x + x * y + y * y
assert all(af(m) < 6 and 0 < aC(m) and 0 < aw(m) for m in range(nA()))  # atoms
assert all(22350000 < nq(x, y) or Wf(x, y) <= S0(nq(x, y) // 64) - S1(nq(x, y) // 64) * (nq(x, y) % 64) for x in range(4728) for y in range(4728))  # fine
def cE(x: Real, f: Nat, i: Nat) -> Real:
    return eta(f, (i + 3) % 6) * eta(f, i) * exp(kap(f, i) * (32 * x))
def Wc(x: Real, y: Real) -> Real:
    return sum(aw(m) / (aC(m) + sum(cE(x, 3 * af(m) + d, i) * cE(y, 3 * af(m) + d, i + 1) for d in range(3) for i in range(6))) for m in range(nA())) if x * x + x * y + y * y <= 14400 else real(0)
@table(281, 281)
def Wt(x: Nat, y: Nat) -> Real:
    return Wc(real(x) - 140, real(y) - 140)

# 4. The sum-of-squares certificate (G and T2 conditions) in one window of the coarse grid.
def nC() -> Nat: ...
def nW() -> Nat: ...
def nO() -> Nat: ...
def nB() -> Nat: ...
def nT() -> Nat: ...
def mu() -> Nat: ...
def cx(c: Nat) -> Nat: ...
def cy(c: Nat) -> Nat: ...
def ci(i: Nat, j: Nat) -> Nat: ...
def ix(i: Nat, j: Nat) -> Nat: ...
def dE(x: Nat, p: Nat) -> Real: ...
def dO(x: Nat, a: Nat) -> Real: ...
def dB(p: Nat, q: Nat, a: Nat) -> Real: ...
def dz(a: Nat) -> Real: ...
def dT(r: Nat, a: Nat, b: Nat, c: Nat) -> Real: ...
def dL(r: Nat, a: Nat) -> Real: ...
def dK(r: Nat, a: Nat) -> Real: ...
def dP(x: Nat, y: Nat) -> Real: ...
def gp(g: Nat, p: Nat) -> Nat: ...
def gs(g: Nat, p: Nat) -> Real: ...
def lev() -> Real: ...
nw = 49 * nW()
def px(x: Nat) -> Nat:
    return 7 * cx(x // 49) + x % 49 // 7
def py(x: Nat) -> Nat:
    return 7 * cy(x // 49) + x % 7
def iP(x: Nat, y: Nat) -> Real:
    return dP(max(x, y), min(x, y))
assert nW() <= nC() and nO() <= nB() and mu() <= 49 * nC() and lev() <= 0.44 and 0 <= lev()  # sizes
assert all(cx(c) < 20 and cy(c) < 20 for c in range(nC()))  # cells
assert all(cx(c) <= cx(d) + 5 and cy(c) <= cy(d) + 5 for c in range(nW()) for d in range(nW()))  # near
assert all(ci(i, j) == c if j == cy(c) + 20 and i == cx(c) + 20 else ci(i, j) != c for c in range(nC()) for i in range(60) for j in range(60))  # look
assert all(ix(i, j) < nw and px(ix(i, j)) == 62 + i and py(ix(i, j)) == 62 + j for i in range(23) for j in range(23))  # centre
assert all(gp(g, p) < mu() and gs(g, p) * gs(g, p) == 1 and all(p == q or gp(g, p) != gp(g, q) for q in range(mu())) for g in range(6) for p in range(mu()))  # perm
assert all(dB(q, p, a) == -dB(p, q, a) for a in range(nO()) for p in range(mu()) for q in range(mu()))  # skew
assert all(0 < iP(x, y) for x in range(nw) for y in range(nw))  # ppos
assert psd(mu(), lambda p, q: sum(dl(x, p) * dl(x, q) for x in range(mu())) - sum(dE(x, p) * dE(x, q) for x in range(nw)))  # contr
@table(mu(), mu())
def CT(p: Nat, q: Nat) -> Real:
    return sum(sum(dT(m, p, b, c) * (2 * dT(m, q, b, c) - dT(m, q, c, b)) for c in range(mu()) for b in range(mu())) + dL(m, p) * dL(m, q) - dK(m, p) * dK(m, q) + 2 * sum((2 * dT(m, p, q, c) - dT(m, p, c, q)) * dK(m, c) for c in range(mu())) for m in range(nT()))
@table(mu(), mu(), nT(), mu())
def T1(p: Nat, q: Nat, m: Nat, c: Nat) -> Real:
    return dT(m, c, p, q)
@table(mu(), mu(), nT(), mu())
def T2(p: Nat, q: Nat, m: Nat, c: Nat) -> Real:
    return 2 * dT(m, p, q, c)
@table(mu(), mu(), nT(), mu())
def T3(q: Nat, p: Nat, m: Nat, c: Nat) -> Real:
    return dT(m, p, q, c) - dT(m, p, c, q)
@table(mu(), mu(), nT(), mu())
def T4(p: Nat, q: Nat, m: Nat, c: Nat) -> Real:
    return dT(m, p, c, q)
@table(mu(), mu(), mu(), mu())
def XT(p: Nat, q: Nat, r: Nat, s: Nat) -> Real:
    return sum(sum(T1(p, q, m, c) * T1(r, s, m, c) + T2(p, r, m, c) * T3(q, s, m, c) - T4(p, s, m, c) * T4(r, q, m, c) for c in range(mu())) + 2 * dT(m, r, p, q) * (dL(m, s) - dK(m, s)) for m in range(nT()))
@table(mu(), mu())
def CC(p: Nat, q: Nat) -> Real:
    return sum(sum(dB(c, p, a) * dB(c, q, a) for c in range(mu())) - 2 * dz(a) * dB(p, q, a) for a in range(nB())) + sum(gs(g, p) * gs(g, q) * CT(gp(g, p), gp(g, q)) for g in range(6))
@table(mu(), mu(), mu(), mu())
def XX(p: Nat, q: Nat, r: Nat, s: Nat) -> Real:
    return sum(dB(r, p, a) * dB(q, s, a) for a in range(nB())) + sum(gs(g, p) * gs(g, q) * gs(g, r) * gs(g, s) * XT(gp(g, p), gp(g, q), gp(g, r), gp(g, s)) for g in range(6))
c0 = sum(dz(a) ** 2 for a in range(nB())) + sum(2 * sum(dK(m, c) ** 2 for c in range(mu())) for g in range(6) for m in range(nT()))

# 5. Its two-body part is below a multiplication operator, on symmetric (s = 0) and antisymmetric (s = 1) pairs ...
def nP(s: Nat) -> Nat: ...
def pP(k: Nat) -> Nat: ...
def pQ(k: Nat) -> Nat: ...
def pw(k: Nat) -> Real: ...
def pI(p: Nat, q: Nat) -> Nat: ...
assert all(pP(k) < mu() and pQ(k) < mu() for s in range(2) for k in range(nP(s)))  # prange
assert all(sum(pw(k) * (dl(pP(k), p) * dl(pQ(k), q) + dl(pQ(k), p) * dl(pP(k), q)) for k in range(nP(s))) == (real(0) if s == 1 and p == q else real(1)) for s in range(2) for p in range(mu()) for q in range(mu()))  # pcover
assert all(pP(pI(p, q)) == p and pQ(pI(p, q)) == q or pP(pI(p, q)) == q and pQ(pI(p, q)) == p for p in range(mu()) for q in range(mu()))  # pindex
@table(nP(0), nw)
def EE(k: Nat, x: Nat) -> Real:
    return dE(x, pP(k)) * dE(x, pQ(k))
@table(nw, nw)
def iPt(x: Nat, y: Nat) -> Real:
    return iP(x, y)
@table(nP(0), nw)
def PE(k: Nat, x: Nat) -> Real:
    return sum(iPt(x, y) * EE(k, y) for y in range(nw))
@table(nP(0), nP(0))
def Gt(k: Nat, l: Nat) -> Real:
    return sum(EE(k, x) * PE(l, x) for x in range(nw))
def Gm(p: Nat, q: Nat, r: Nat, s: Nat) -> Real:
    return Gt(pI(p, r), pI(q, s))
@table(2, nP(0), nP(0))
def Gs(s: Nat, k: Nat, l: Nat) -> Real:
    return pw(k) * pw(l) * (Gm(pP(k), pQ(k), pP(l), pQ(l)) + sgn(s) * Gm(pP(k), pQ(k), pQ(l), pP(l)) + sgn(s) * (Gm(pQ(k), pP(k), pP(l), pQ(l)) + sgn(s) * Gm(pQ(k), pP(k), pQ(l), pP(l))))
@table(2, nP(0), nP(0))
def Xs(s: Nat, k: Nat, l: Nat) -> Real:
    return XX(pP(k), pQ(k), pP(l), pQ(l)) + sgn(s) * XX(pP(k), pQ(k), pQ(l), pP(l)) + sgn(s) * (XX(pQ(k), pP(k), pP(l), pQ(l)) + sgn(s) * XX(pQ(k), pP(k), pQ(l), pP(l)))
@table(2, nP(0), nP(0))
def XG(s: Nat, j: Nat, k: Nat) -> Real:
    return sum(Xs(s, k, l) * Gs(s, j, l) for l in range(nP(s)))
assert all(psd(nP(s), lambda i, j: Gs(s, i, j) - 0.001 * dl(i, j)) and psd(nP(s), lambda i, j: 4 * Gs(s, i, j) - sum(Gs(s, i, k) * XG(s, j, k) for k in range(nP(s)))) for s in range(2))  # two

# ... whose translates add up to less than the coarse interaction.
def A2(x: Nat, y: Nat) -> Real:
    return sum(dO(x, a) * dO(y, a) for a in range(nO())) + (1 / iP(x, y) if x < nw and y < nw else real(0))
assert all(2 * sum(A2(49 * c + a, 49 * ci(cx(c) + i + 20 - 19, cy(c) + j + 20 - 19) + b) if ci(cx(c) + i + 20 - 19, cy(c) + j + 20 - 19) < nC() else real(0) for c in range(nC())) <= Wt(7 * i + 7 + b // 7 - a // 7, 7 * j + 7 + b % 7 - a % 7) for i in range(39) for j in range(39) for a in range(49) for b in range(49))  # pair

# 6. Its one-body part is below the coarse Hamiltonian: Bloch matrices, deconvolved by a window, on a 96 x 96 grid.
@table(nw, 2, 49)
def Dx(x: Nat, s: Nat, a: Nat) -> Real:
    return sum(fd(s, j) * dl(ix(a // 7 + j, a % 7 + 8), x) for j in range(17))
@table(nw, 2, 49)
def Dy(x: Nat, s: Nat, a: Nat) -> Real:
    return sum(fd(s, j) * dl(ix(a // 7 + 8, a % 7 + j), x) for j in range(17))
@table(nw, mu())
def FF(x: Nat, q: Nat) -> Real:
    return sum(dE(x, p) * (CC(p, q) + 2 * sum(dO(x, a) * dB(p, q, a) for a in range(nO()))) for p in range(mu()))
def A1(x: Nat, y: Nat) -> Real:
    return 1 / 3 * sum((Dx(x, 0, a) - Dy(x, 0, a)) * (Dx(y, 0, a) - Dy(y, 0, a)) + 0.9991 * (Dx(x, 0, a) * Dx(y, 0, a)) + 0.9992 * (Dy(x, 0, a) * Dy(y, 0, a)) for a in range(49)) + sum(Dx(x, 1, a) * Dx(y, 1, a) + Dy(x, 1, a) * Dy(y, 1, a) for a in range(49)) - sum(FF(x, q) * dE(y, q) for q in range(mu()))
def Vm(x: Real, y: Real) -> Real:
    return -0.0788 * (cos(pi / 112 * x + pi / 4) + cos(pi / 112 * y + pi / 4) + cos(pi / 112 * (-x - y) + pi / 4))
@table(49)
def dg(a: Nat) -> Real:
    return Vm(32 * real(a // 7), 32 * real(a % 7)) - lev() - 0.000012 - sum(dO(49 * c + a, m) * (dO(49 * c + a, m) - 2 * dz(m)) for c in range(nC()) for m in range(nO()))
def M1(i: Nat, j: Nat, a: Nat, b: Nat) -> Real:
    return sum(A1(49 * c + a, 49 * ci(cx(c) + i + 20 - 5, cy(c) + j + 20 - 5) + b) if ci(cx(c) + i + 20 - 5, cy(c) + j + 20 - 5) < nW() else real(0) for c in range(nW())) + (dg(a) if a == b and j == 5 and i == 5 else real(0))
def win(u: Nat, a: Nat) -> Real: ...
@table(11, 7, 7)
def ac(i: Nat, a: Nat, b: Nat) -> Real:
    return sum(dl(u + i, v + 5) * (win(u, a) * win(v, b)) for u in range(91) for v in range(91))
assert all(0 < ac(i, a, b) for i in range(11) for a in range(7) for b in range(7))  # acpos
@table(11, 11, 49, 49)
def Mt(i: Nat, j: Nat, a: Nat, b: Nat) -> Real:
    return M1(i, j, a, b) / (ac(i, a // 7, b // 7) * ac(j, a % 7, b % 7))
@table(96, 11)
def co(k: Nat, i: Nat) -> Real:
    return cos(pi / 48 * k * (real(i) - 5))
@table(96, 11)
def si(k: Nat, i: Nat) -> Real:
    return sin(pi / 48 * k * (real(i) - 5))
@table(96, 49, 49, 11)
def Mc(k: Nat, a: Nat, b: Nat, j: Nat) -> Real:
    return sum(Mt(i, j, a, b) * co(k, i) for i in range(11))
@table(96, 49, 49, 11)
def Ms(k: Nat, a: Nat, b: Nat, j: Nat) -> Real:
    return sum(Mt(i, j, a, b) * si(k, i) for i in range(11))
@table(96, 96, 49, 49)
def Mre(k: Nat, l: Nat, a: Nat, b: Nat) -> Real:
    return sum(Mc(k, a, b, j) * co(l, j) - Ms(k, a, b, j) * si(l, j) for j in range(11))
@table(96, 96, 49, 49)
def Mim(k: Nat, l: Nat, a: Nat, b: Nat) -> Real:
    return sum(Ms(k, a, b, j) * co(l, j) + Mc(k, a, b, j) * si(l, j) for j in range(11))
assert all(psd(98, lambda a, b: (Mre(k, l, a, b) if b < 49 else Mim(k, l, a, b - 49)) if a < 49 else (-Mim(k, l, a - 49, b) if b < 49 else Mre(k, l, a - 49, b - 49))) for k in range(96) for l in range(96))  # bloch
lower = lev() - 3 * c0 - 0.000025 - 2 / sqrt(pi) * (0.02 + pi / (10.85 * sqrt(3) * 16.275) / 0.02) / 2

# ---------------------------------------------------------------- UPPER BOUND
# The orbital is sum_s f(0,s)(x) f(1,s)(y), each f a C^1 piecewise polynomial on 10 intervals, with integer coefficients.
def nD() -> Nat: ...
def nS() -> Nat: ...
def uc(ax: Nat, s: Nat, i: Nat, p: Nat) -> Real: ...
def hh(ax: Nat) -> Real:
    return 10.85 * sqrt(3) / 4 if ax == 0 else 16.275 / 4
def fc(ax: Nat, e: Nat, s: Nat, i: Nat, p: Nat) -> Real:
    return uc(ax, s, i, p) if e == 0 else uc(ax, s, i, p + 1) * (p + 1) if p + 1 < nD() else real(0)
assert all((sum(fc(ax, e, s, i - 1, p) for p in range(nD())) if 0 < i else real(0)) == (sum(fc(ax, e, s, i, p) * real(0) ** p for p in range(nD())) if i < 10 else real(0)) for ax in range(2) for e in range(2) for s in range(nS()) for i in range(11))  # glue
@table(2, 2, 33, nS(), nS(), 10, 2 * nD() - 1)
def PP(ax: Nat, e: Nat, d: Nat, s: Nat, t: Nat, i: Nat, m: Nat) -> Real:
    return sum(fc(ax, e, s, i, p) * fc(ax, e, t, i + d - 16, q) if p + q == m else real(0) for p in range(nD()) for q in range(nD())) if 16 <= i + d and i + d < 26 else real(0)
assert all(232792560 % (m + 1) == 0 for m in range(2 * nD() - 1))  # lcm
def IP(ax: Nat, e: Nat, d: Nat, s: Nat, t: Nat) -> Real:
    return sum(PP(ax, e, d, s, t, i, m) * (232792560 // (m + 1)) for i in range(10) for m in range(2 * nD() - 1))
def OV(e: Nat, f: Nat, p: Nat, q: Nat) -> Real:
    return sum(IP(0, e, 4 * p + 2 * q, s, t) * IP(1, f, 4 * q + 8, s, t) for s in range(nS()) for t in range(nS()))
assert all(p == 3 and q == 2 or OV(0, 0, p, q) == 0 for p in range(7) for q in range(5))  # orth
un = hh(0) / 232792560 * (hh(1) / 232792560)
ZZ = un * OV(0, 0, 3, 2)
assert 0 < ZZ  # zpos
def Cm(n: Nat, w: Real, a: Real) -> Real:
    return 0 + cos(a) / (n + 1) if w == 0 else (sin(w + a) - (sin(a) if n == 0 else n * Cm(n - 1, w, a - pi / 2))) / w
def CP(ax: Nat, s: Nat, t: Nat, w: Real, a: Real) -> Real:
    return hh(ax) * sum(PP(ax, 0, 16, s, t, i, m) * Cm(m, w * hh(ax), w * hh(ax) * (real(i) - 5) + a) for i in range(10) for m in range(2 * nD() - 1))
def WV(v: Real, w: Real) -> Real:
    return sum(CP(0, s, t, v, pi / 4) * CP(1, s, t, w, 0) for s in range(nS()) for t in range(nS())) - sum(CP(0, s, t, v, pi / 4 - pi / 2) * CP(1, s, t, w, 0 - pi / 2) for s in range(nS()) for t in range(nS()))
bb = 4 * pi / (10.85 * sqrt(3))
E1 = (un * (OV(1, 0, 3, 2) / hh(0) ** 2 + OV(0, 1, 3, 2) / hh(1) ** 2) / 2 - 0.0788 * (WV(bb, 0) + WV(-bb / 2, bb * sqrt(3) / 2) + WV(-bb / 2, -bb * sqrt(3) / 2))) / ZZ

# Nodes in t for 1/r = (2/sqrt(pi)) int exp(-t^2 r^2) dt: nL intervals below 0.04, and nH above.
def nL() -> Nat: ...
def nH() -> Nat: ...
def ud(k: Nat) -> Real: ...
def ut(k: Nat) -> Real:
    return 0.04 if k == nL() + 1 else real(0) if k == 0 else ud(k)
nU = nL() + 1 + nH()
assert all(0 <= ut(k) and ut(k) < ut(k + 1) for k in range(nU))  # unodes
def ch(a: Real, b: Real) -> Real:
    return 2 / sqrt(pi) * ((b - a) * (2 * b + a) / (3 * (a + b)))
@table(nU)
def wN(k: Nat) -> Real:
    return sum((ch(ut(nL() + 1 + j), ut(nL() + 1 + (j + 1))) if nL() + j == k else real(0)) - (ch(ut(nL() + 1 + (j + 1)), ut(nL() + 1 + j)) if nL() + (j + 1) == k else real(0)) for j in range(nH()))
def wM(k: Nat) -> Real:
    return 2 / sqrt(pi) * (ut(k + 1) - ut(k)) if k < nL() + 1 else real(0)
# GM is the integral of u^n exp(-c^2 (u + d - 64)^2) over [0, 1], and GI that of u^p v^q exp(-c^2 (u - v + d - 64)^2).
@table(nU, 2, 129, 4 * nD())
def GM(k: Nat, ax: Nat, d: Nat, n: Nat) -> Real:
    c = ut(k + 1) * hh(ax)
    x = real(d) - 64
    return sqrt(pi) / 2 / c * (erf(c * (1 + x)) - erf(c * x)) if n == 0 else ((exp(-c ** 2 * x ** 2) if n == 1 else (real(n) - 1) * GM(k, ax, d, n - 2)) - exp(-c ** 2 * (1 + x) ** 2)) / (2 * c ** 2) - x * GM(k, ax, d, n - 1)
def GI(k: Nat, ax: Nat, d: Nat, p: Nat, q: Nat) -> Real:
    return (GM(k, ax, 127 - d, q) + GM(k, ax, d - 1, p + 1) - (GM(k, ax, d, p + 1) if q == 0 else q * GI(k, ax, d, p + 1, q - 1))) / (real(p) + 1)
# g = 0, 1: the two rectangular sublattices of the direct term. g = 2: the exchange term.
def cnt(g: Nat, ax: Nat) -> Nat:
    return 1 if g == 2 else 21 - 8 * ax
def sft(g: Nat, ax: Nat, m: Nat) -> Nat:
    return 64 if g == 2 else 24 + 2 * g + 4 * m if ax == 0 else 16 + 4 * g + 8 * m
@table(3, 2, 19, 2 * nD() - 1, 2 * nD() - 1, nU)
def IS(g: Nat, ax: Nat, d: Nat, p: Nat, q: Nat, k: Nat) -> Real:
    return ((wN(k) + wM(k) if g == 2 else wN(k)) if ax == 0 else real(1)) * sum(hh(ax) ** 2 * GI(k, ax, sft(g, ax, m) + d - 9, p, q) for m in range(cnt(g, ax)))
@table(3, 19, 2 * nD() - 1, 2 * nD() - 1, 19, 2 * nD() - 1, 2 * nD() - 1)
def KK(g: Nat, d: Nat, p: Nat, q: Nat, e: Nat, r: Nat, s: Nat) -> Real:
    return sum(IS(g, 0, d, p, q, k) * IS(g, 1, e, r, s, k) for k in range(nU))
@table(7, 5, 10, 2 * nD() - 1, 10, 2 * nD() - 1)
def RC(p: Nat, q: Nat, i: Nat, m: Nat, j: Nat, n: Nat) -> Real:
    return sum(PP(0, 0, 4 * p + 2 * q, s, t, i, m) * PP(1, 0, 4 * q + 8, s, t, j, n) for s in range(nS()) for t in range(nS())) / ZZ
def JJ(g: Nat, p: Nat, q: Nat) -> Real:
    return sum(real(0) if RC(p, q, i, m, j, n) == 0 else RC(p, q, i, m, j, n) * sum(RC(p, q, a, b, c, d) * KK(g, i + 9 - a, m, b, j + 9 - c, n, d) for c in range(10) for d in range(2 * nD() - 1)) for i in range(10) for m in range(2 * nD() - 1) for a in range(10) for b in range(2 * nD() - 1) for j in range(10) for n in range(2 * nD() - 1))
sup = sum(sum(abs(uc(0, s, i, p)) for i in range(10) for p in range(nD())) * sum(abs(uc(1, s, i, p)) for i in range(10) for p in range(nD())) for s in range(nS())) ** 2 / ZZ
assert all(0 <= wN(k) for k in range(nU))  # wpos
assert all(0.04 <= ut(k + 1) + 0.01 or wN(k) == 0 for k in range(nU))  # wlow
tail = sum(wN(k) * (exp(-(ut(k + 1) ** 2 - 0.02 ** 2) * real(135) ** 2) * 2500) for k in range(nU))
upper = E1 + (JJ(0, 3, 2) + JJ(1, 3, 2) + tail - sum(JJ(2, p, q) for p in range(7) for q in range(5)) + 0.000002 - 2 / sqrt(pi) * (pi / 0.04) / (10.85 * sqrt(3) * 16.275) + 20000 * sup * (2 / sqrt(pi) * (pi / ut(nU)))) / 2

assert -0.126207171 <= show(lower)
assert show(upper) < -0.12301308
```

The certificate's arrays, by value or by size: fe: 512; fd: 2 × 17; kab: 19 × 2; eta: 19 × 7; tB: 133 × 16 × 16; kB: 4 × 174 × 174; gt: 198; tau: 197; nA = 44; af: 44; aC: 44; aw: 44; nC = 296; nW = 33; nO = 21; nB = 266; nT = 5; mu = 51; cx: 296; cy: 296; ci: 60 × 60; ix: 23 × 23; dE: 1617 × 51; dO: 14504 × 21; dB: 51 × 51 × 266; dz: 266; dT: 5 × 51 × 51 × 51; dL: 5 × 51; dK: 5 × 51; dP: 1617 × 1617; gp: 6 × 51; gs: 6 × 51; lev = 0.4238007458799541; nP = [1326, 1275]; pP: 1326; pQ: 1326; pw: 1326; pI: 51 × 51; win: 91 × 7; nD = 5; nS = 14; uc: 2 × 14 × 10 × 5; nL = 99; nH = 492; ud: 593.

The calls to `show` printed:

```text
[-0.1262071620274537841459273 +/- 1.46e-26]
[-0.1230130843849855926558336 +/- 1.23e-9]
```

## Proof

Comments that start with `-->` or `/->` are Lean's own output: what is new in the first goal and its hypotheses before the next tactic, apart from very long entries. In them, … is a subterm that hasn't changed since that goal or hypothesis was last shown.

```lean
-- The assertions of numerics.py, with names.
structure FactsL : Prop where
  tilt : (∀ «f» : ℕ, «f» < (19 : ℕ) → (∀ «m» : ℕ, «m» < (7 : ℕ) → ((Numerics.psd (48 : ℕ) fun «i» «j» : ℕ => (((∑ «x» ∈ Finset.range (32 : ℕ), ((Numerics.«eta» «f» «m») * ((Numerics.«dl» «x» «i») * (Numerics.«dl» «x» «j»)))) - ((Numerics.«dl» (32 : ℕ) «i») * … (the rest restates the numerics in Lean)
structure FactsU : Prop where
  glue : (∀ «ax» : ℕ, «ax» < (2 : ℕ) → (∀ «e» : ℕ, «e» < (2 : ℕ) → (∀ «s» : ℕ, «s» < (Numerics.«nS») → (∀ «i» : ℕ, «i» < (11 : ℕ) → ((if ((0 : ℕ) < «i») then (∑ «p» ∈ Finset.range (Numerics.«nD»), (Numerics.«fc» «ax» «e» «s» («i» - (1 : ℕ)) «p»)) else ((0 : ℝ))) = (if … (the rest restates the numerics in Lean)

/-! ## Reduced density matrices of spin-1/2 fermions satisfy the G and T2 conditions -/
section PartA
noncomputable section
open Finset Function
namespace MB
variable {S : Type} [DecidableEq S] (Λ : Finset S) {N : ℕ}
abbrev Cf (N : ℕ) : Finset (Fin N → S) := Fintype.piFinset fun _ => Λ
lemma upd_mem {X : Fin N → S} {y : S} (i : Fin N) (h : X ∈ Cf Λ N) (hy : y ∈ Λ) : update X i y ∈ Cf Λ N := by
  simp only [Fintype.mem_piFinset] at *
  --> h : ∀ (a : Fin N), X a ∈ Λ  ⊢ ∀ (a : Fin N), update X i y a ∈ Λ
  intro j; /-> j : Fin N  ⊢ update X i y j ∈ Λ -/ by_cases e : j = i <;> simp [e, h, hy]
lemma swp (i : Fin N) (F : (Fin N → S) → S → ℝ) :
    ∑ X ∈ Cf Λ N, ∑ y ∈ Λ, F X y = ∑ X ∈ Cf Λ N, ∑ y ∈ Λ, F (update X i y) (X i) := by
  rw [← sum_product', ← sum_product']
  --> ⊢ ∑ x ∈ Cf Λ N ×ˢ Λ, F x.1 x.2 = ∑ x ∈ Cf Λ N ×ˢ Λ, F (update x.1 i x.2) (x.1 i)
  have h : ∀ a ∈ Cf Λ N ×ˢ Λ, (update a.1 i a.2, a.1 i) ∈ Cf Λ N ×ˢ Λ := fun a ha => by
    --> a : (Fin N → S) × S;  ha : a ∈ Cf Λ N ×ˢ Λ  ⊢ (update a.1 i a.2, a.1 i) ∈ Cf Λ N ×ˢ Λ
    rw [mem_product] at *
    --> ha : a.1 ∈ Cf Λ N ∧ a.2 ∈ Λ  ⊢ (update a.1 i a.2, a.1 i).1 ∈ Cf Λ N ∧ (update a.1 i a.2, a.1 i).2 ∈ Λ
    exact ⟨upd_mem Λ i ha.1 ha.2, Fintype.mem_piFinset.1 ha.1 i⟩
  refine sum_nbij' (fun a => (update a.1 i a.2, a.1 i)) (fun a => (update a.1 i a.2, a.1 i)) h h ?_ ?_ ?_ <;> simp
lemma avg (i : Fin N) (G : (Fin N → S) → ℝ) :
    ∑ X ∈ Cf Λ N, G X = (Λ.card : ℝ)⁻¹ * ∑ X ∈ Cf Λ N, ∑ y ∈ Λ, G (update X i y) := by
  rw [← swp Λ i (fun X _ => G X), mul_sum]
  --> ⊢ ∑ X ∈ Cf Λ N, G X = ∑ i ∈ Cf Λ N, (↑(#Λ))⁻¹ * ∑ y ∈ Λ, G i
  refine sum_congr rfl fun X h => ?_
  --> X : Fin N → S;  h : X ∈ Cf Λ N  ⊢ G X = (↑(#Λ))⁻¹ * ∑ y ∈ Λ, G X
  have : (Λ.card : ℝ) ≠ 0 := by exact_mod_cast card_ne_zero_of_mem (Fintype.mem_piFinset.1 h i)
  simp only [sum_const, nsmul_eq_mul]; /-> ⊢ G X = (↑(#Λ))⁻¹ * (↑(#Λ) * G X) -/ field_simp
def ip : ((Fin N → S) → ℝ) →ₗ[ℝ] ((Fin N → S) → ℝ) →ₗ[ℝ] ℝ :=
  LinearMap.mk₂ ℝ (fun φ χ => ∑ X ∈ Cf Λ N, φ X * χ X) (by simp [add_mul, sum_add_distrib])
    (by simp [mul_sum, mul_assoc]) (by simp [mul_add, sum_add_distrib]) (by simp [mul_sum, mul_left_comm])
lemma ip_eq (φ χ : (Fin N → S) → ℝ) : ip Λ φ χ = ∑ X ∈ Cf Λ N, φ X * χ X := rfl
lemma ip_comm (φ χ : (Fin N → S) → ℝ) : ip Λ φ χ = ip Λ χ φ := by simp [ip_eq, mul_comm]
def an (i : Fin N) (v : S → ℝ) (φ : (Fin N → S) → ℝ) (X : Fin N → S) : ℝ := ∑ y ∈ Λ, v y * φ (update X i y)
def T (i : Fin N) (u v : S → ℝ) : Module.End ℝ ((Fin N → S) → ℝ) where
  toFun φ X := u (X i) * an Λ i v φ X
  map_add' a b := by ext; /-> x✝ : Fin N → S  ⊢ u (x✝ i) * an Λ i v (a + b) x✝ = ((fun X => u (X i) * an Λ i v a X) + fun X => u (X i) * an Λ i v b X) x✝ -/ simp [an, mul_add, sum_add_distrib]
  map_smul' a b := by ext; /-> x✝ : Fin N → S  ⊢ u (x✝ i) * an Λ i v (a • b) x✝ = ((RingHom.id ℝ) a • fun X => u (X i) * an Λ i v b X) x✝ -/ simp [an, mul_sum, mul_left_comm]
lemma T_eq (i : Fin N) (u v φ X) : T Λ i u v φ X = u (X i) * an Λ i v φ X := rfl
@[simp] lemma an_upd (i : Fin N) (v φ X y) : an Λ i v φ (update X i y) = an Λ i v φ X := by simp [an]
lemma ip_T (i : Fin N) (u v φ χ) : ip Λ φ (T Λ i u v χ) = (Λ.card : ℝ)⁻¹ * ∑ X ∈ Cf Λ N, an Λ i u φ X * an Λ i v χ X := by
  rw [ip_eq, avg Λ i]
  --> ⊢ (↑(#Λ))⁻¹ * ∑ X ∈ Cf Λ N, ∑ y ∈ Λ, φ (update X i y) * (T Λ i u v) χ (update X i y) = …
  congr! 2 with X
  --> X : Fin N → S;  a✝ : X ∈ Cf Λ N
  --> ⊢ ∑ y ∈ Λ, φ (update X i y) * (T Λ i u v) χ (update X i y) = an Λ i u φ X * an Λ i v χ X
  rw [an, sum_mul]
  --> ⊢ … = ∑ i_1 ∈ Λ, u i_1 * φ (update X i i_1) * an Λ i v χ X
  refine sum_congr rfl fun y _ => ?_
  --> y : S;  x✝ : y ∈ Λ
  --> ⊢ φ (update X i y) * (T Λ i u v) χ (update X i y) = u y * φ (update X i y) * an Λ i v χ X
  simp [T_eq]; /-> ⊢ φ (update X i y) * (u y * an Λ i v χ X) = u y * φ (update X i y) * an Λ i v χ X -/ ring
lemma T_adj (i : Fin N) (u v φ χ) : ip Λ (T Λ i u v φ) χ = ip Λ φ (T Λ i v u χ) := by
  rw [ip_comm, ip_T, ip_T]; /-> ⊢ (↑(#Λ))⁻¹ * ∑ X ∈ Cf Λ N, an Λ i u χ X * an Λ i v φ X = (↑(#Λ))⁻¹ * ∑ X ∈ Cf Λ N, an Λ i v φ X * an Λ i u χ X -/ simp only [mul_comm]
lemma T_mul (i : Fin N) (u v u' v') : T Λ i u v * T Λ i u' v' = (∑ y ∈ Λ, v y * u' y) • T Λ i u v' := by
  ext φ X
  --> φ : (Fin N → S) → ℝ;  X : Fin N → S
  --> ⊢ (T Λ i u v * T Λ i u' v') φ X = ((∑ y ∈ Λ, v y * u' y) • T Λ i u v') φ X
  simp only [Module.End.mul_apply, T_eq, LinearMap.smul_apply, Pi.smul_apply, smul_eq_mul]
  --> ⊢ u (X i) * an Λ i v ((T Λ i u' v') φ) X = (∑ y ∈ Λ, v y * u' y) * (u (X i) * an Λ i v' φ X)
  rw [an]; simp only [T_eq, an_upd, update_self, ← mul_assoc, ← sum_mul]; /-> ⊢ (u (X i) * ∑ i ∈ Λ, v i * u' i) * an Λ i v' φ X = (∑ y ∈ Λ, v y * u' y) * u (X i) * an Λ i v' φ X -/ ring
lemma an_T {i j : Fin N} (h : i ≠ j) (v u' v' φ X) : an Λ i v (T Λ j u' v' φ) X = u' (X j) * an Λ i v (an Λ j v' φ) X := by
  rw [an, an]; /-> ⊢ ∑ y ∈ Λ, v y * (T Λ j u' v') φ (update X i y) = u' (X j) * ∑ y ∈ Λ, v y * an Λ j v' φ (update X i y) -/ simp [T_eq, h.symm, mul_sum, mul_left_comm]
lemma an_comm {i j : Fin N} (h : i ≠ j) (v v' φ X) : an Λ i v (an Λ j v' φ) X = an Λ j v' (an Λ i v φ) X := by
  simp only [an, mul_sum]; rw [sum_comm]; /-> ⊢ ∑ y ∈ Λ, ∑ x ∈ Λ, v x * (v' y * φ (update (update X i x) j y)) = ∑ y ∈ Λ, ∑ i_1 ∈ Λ, v' y * (v i_1 * φ (update (update X j y) i i_1)) -/ simp only [update_comm h, mul_left_comm]
lemma T_comm {i j : Fin N} (h : i ≠ j) (u v u' v') : Commute (T Λ i u v) (T Λ j u' v') := by
  ext φ X
  --> φ : (Fin N → S) → ℝ;  X : Fin N → S  ⊢ (T Λ i u v * T Λ j u' v') φ X = (T Λ j u' v' * T Λ i u v) φ X
  simp only [Module.End.mul_apply, T_eq, an_T Λ h, an_T Λ h.symm, an_comm Λ h]; /-> ⊢ u (X i) * (u' (X j) * an Λ j v' (an Λ i v φ) X) = u' (X j) * (u (X i) * an Λ j v' (an Λ i v φ) X) -/ ring
lemma ip_TT {i j : Fin N} (h : i ≠ j) (u v u' v' φ) : ip Λ φ (T Λ i u v (T Λ j u' v' φ)) =
    (Λ.card : ℝ)⁻¹ * ((Λ.card : ℝ)⁻¹ * ∑ X ∈ Cf Λ N, an Λ i u (an Λ j u' φ) X * an Λ i v (an Λ j v' φ) X) := by
  rw [ip_T]; simp only [an_T Λ h, an_comm Λ h]
  --> ⊢ (↑(#Λ))⁻¹ * ∑ x ∈ Cf Λ N, an Λ i u φ x * (u' (x j) * an Λ j v' (an Λ i v φ) x) = (↑(#Λ))⁻¹ * ((↑(#Λ))⁻¹ * ∑ x ∈ Cf Λ N, an Λ j u' (an Λ i u φ) x * an Λ j v' (an Λ i v φ) x)
  rw [← ip_T Λ j]; /-> ⊢ … = (↑(#Λ))⁻¹ * ((ip Λ) (an Λ i u φ)) ((T Λ j u' v') (an Λ i v φ)) -/ rfl

def Anti (up : ℕ) : Submodule ℝ ((Fin N → S) → ℝ) where
  carrier := {φ | ∀ i j : Fin N, i ≠ j → (i.val < up ↔ j.val < up) → ∀ x, φ (x ∘ Equiv.swap i j) = -φ x}
  zero_mem' := by simp
  add_mem' {a b} ha hb i j h h' x := by simp [ha i j h h', hb i j h h', add_comm]
  smul_mem' c a ha i j h h' x := by simp [ha i j h h']

variable {κ : Type} [Fintype κ] [DecidableEq κ] (u : κ → S → ℝ)
def D1 (i : Fin N) : Matrix κ κ ℝ →ₗ[ℝ] Module.End ℝ ((Fin N → S) → ℝ) where
  toFun A := ∑ a, ∑ b, A a b • T Λ i (u a) (u b)
  map_add' := by simp [add_smul, sum_add_distrib]
  map_smul' := by simp [smul_sum, smul_smul]
lemma D1_eq (i : Fin N) (A) : D1 Λ u i A = ∑ a, ∑ b, A a b • T Λ i (u a) (u b) := rfl
def D (A : Matrix κ κ ℝ) : Module.End ℝ ((Fin N → S) → ℝ) := ∑ i, D1 Λ u i A
def ON := ∀ a b, ∑ y ∈ Λ, u a y * u b y = if a = b then 1 else 0
def el (a b : κ) : Matrix κ κ ℝ := Matrix.of fun p q => if b = q then if a = p then 1 else 0 else 0
lemma D_el (a b) : D Λ u (el a b) = ∑ i : Fin N, T Λ i (u a) (u b) := by simp [D, D1_eq, el]
lemma D1_mul (h : ON Λ u) (i : Fin N) (A B) : D1 Λ u i A * D1 Λ u i B = D1 Λ u i (A * B) := by
  simp only [D1_eq, sum_mul]
  --> ⊢ ∑ x, ∑ i_1, A x i_1 • T Λ i (u x) (u i_1) * ∑ a, ∑ b, B a b • T Λ i (u a) (u b) = ∑ a, ∑ b, (A * B) a b • T Λ i (u a) (u b)
  simp only [mul_sum, smul_mul_smul_comm, T_mul, h _ _, Matrix.mul_apply, sum_smul]
  --> ⊢ ∑ x, ∑ x_1, ∑ x_2, ∑ x_3, (A x x_1 * B x_2 x_3) • (if x_1 = x_2 then 1 else 0) • T Λ i (u x) (u x_3) = ∑ x, ∑ b, ∑ i_1, (A x i_1 * B i_1 b) • T Λ i (u x) (u b)
  refine sum_congr rfl fun a _ => ?_
  --> a : κ;  x✝ : a ∈ univ
  --> ⊢ ∑ x, ∑ x_1, ∑ x_2, (A a x * B x_1 x_2) • (if x = x_1 then 1 else 0) • T Λ i (u a) (u x_2) = ∑ b, ∑ i_1, (A a i_1 * B i_1 b) • T Λ i (u a) (u b)
  conv_rhs => rw [sum_comm]
  --> ⊢ … = ∑ y, ∑ x, (A a y * B y x) • T Λ i (u a) (u x)
  simp
lemma D_mul (h : ON Λ u) (A B) : D Λ u A * D Λ u B = D Λ u (A * B) + ∑ i : Fin N, ∑ j ∈ univ.erase i, D1 Λ u i A * D1 Λ u j B := by
  simp [D, sum_mul_sum, D1_mul Λ u h]
lemma D_comm (h : ON Λ u) (A B) (φ : (Fin N → S) → ℝ) : D Λ u A (D Λ u B φ) = D Λ u B (D Λ u A φ) + D Λ u (A * B) φ - D Λ u (B * A) φ := by
  have : ∑ i : Fin N, ∑ j ∈ univ.erase i, D1 Λ u i A * D1 Λ u j B = ∑ i : Fin N, ∑ j ∈ univ.erase i, D1 Λ u i B * D1 Λ u j A := by
    rw [sum_comm' (t' := univ) (s' := fun j => univ.erase j) (by simp [eq_comm])]
    --> ⊢ ∑ y, ∑ x ∈ univ.erase y, (D1 Λ u x) A * (D1 Λ u y) B = ∑ i, ∑ j ∈ univ.erase i, (D1 Λ u i) B * (D1 Λ u j) A
    refine sum_congr rfl fun i _ => sum_congr rfl fun j hj => ?_
    --> i : Fin N;  x✝ : i ∈ univ;  j : Fin N;  hj : j ∈ univ.erase i
    --> ⊢ (D1 Λ u j) A * (D1 Λ u i) B = (D1 Λ u i) B * (D1 Λ u j) A
    exact Commute.sum_left _ _ _ fun _ _ => .sum_left _ _ _ fun _ _ => .sum_right _ _ _ fun _ _ => .sum_right _ _ _ fun _ _ =>
      ((T_comm Λ (ne_of_mem_erase hj) _ _ _ _).smul_left _).smul_right _
  simp only [← Module.End.mul_apply, D_mul Λ u h, this, LinearMap.add_apply]; /-> ⊢ (D Λ u (A * B)) φ + (∑ i, ∑ j ∈ univ.erase i, (D1 Λ u i) B * (D1 Λ u j) A) φ = (D Λ u (B * A)) φ + (∑ i, ∑ j ∈ univ.erase i, (D1 Λ u i) B * (D1 Λ u j) A) φ + (D Λ u (A * B)) φ - (D Λ u (B * A)) φ -/ abel
lemma D_adj (A) (φ χ : (Fin N → S) → ℝ) : ip Λ (D Λ u A φ) χ = ip Λ φ (D Λ u A.transpose χ) := by
  simp [D, D1_eq, T_adj]
  --> ⊢ ∑ x, ∑ x_1, ∑ x_2, A x_1 x_2 * ((ip Λ) φ) ((T Λ x (u x_2) (u x_1)) χ) = ∑ x, ∑ x_1, ∑ x_2, A x_2 x_1 * ((ip Λ) φ) ((T Λ x (u x_1) (u x_2)) χ)
  exact sum_congr rfl fun _ _ => sum_comm
lemma D_anti {up : ℕ} (A) {φ : (Fin N → S) → ℝ} (h : φ ∈ Anti up) : D Λ u A φ ∈ Anti up := by
  intro i j h1 h2 X
  --> i j : Fin N;  h1 : i ≠ j;  h2 : ↑i < up ↔ ↑j < up;  X : Fin N → S
  --> ⊢ (D Λ u A) φ (X ∘ ⇑(Equiv.swap i j)) = -(D Λ u A) φ X
  simp only [D, LinearMap.sum_apply, Finset.sum_apply, ← sum_neg_distrib]
  --> ⊢ ∑ c, ((D1 Λ u c) A) φ (X ∘ ⇑(Equiv.swap i j)) = ∑ x, -((D1 Λ u x) A) φ X
  refine Fintype.sum_equiv (Equiv.swap i j) _ _ fun k => ?_
  --> k : Fin N  ⊢ ((D1 Λ u k) A) φ (X ∘ ⇑(Equiv.swap i j)) = -((D1 Λ u ((Equiv.swap i j) k)) A) φ X
  have this (y : S) : update (X ∘ Equiv.swap i j) k y = update X (Equiv.swap i j k) y ∘ Equiv.swap i j := by
    rw [update_comp_equiv]; /-> ⊢ update (X ∘ ⇑(Equiv.swap i j)) k y = update (X ∘ ⇑(Equiv.swap i j)) ((Equiv.symm (Equiv.swap i j)) ((Equiv.swap i j) k)) y -/ simp
  simp [D1_eq, T_eq, an, this, h i j h1 h2]

lemma pauli0 (G : Finset (Fin N)) (F : (Fin N → S) → S → ℝ)
    (h : ∀ i ∈ G, ∀ j ∈ G, i ≠ j → ∀ X y, F (X ∘ Equiv.swap i j) y = -F X y) :
    ∑ i ∈ G, ∑ X ∈ Cf Λ N, ∑ y ∈ Λ, F X y * F (update X i y) (X i) ≤ ∑ X ∈ Cf Λ N, ∑ y ∈ Λ, F X y ^ 2 := by
  set n := ∑ X ∈ Cf Λ N, ∑ y ∈ Λ, F X y ^ 2
  --> ⊢ ∑ i ∈ G, ∑ X ∈ Cf Λ N, ∑ y ∈ Λ, F X y * F (update X i y) (X i) ≤ n
  let p := fun i => ∑ X ∈ Cf Λ N, ∑ y ∈ Λ, F X y * F (update X i y) (X i)
  have k : ∀ i ∈ G, ∀ j ∈ G, ∑ X ∈ Cf Λ N, ∑ y ∈ Λ, F (update X i y) (X i) * F (update X j y) (X j) = (if i = j then n + p j else 0) - p j := by
    intro i hi j hj
    --> i : Fin N;  hi : i ∈ G;  j : Fin N;  hj : j ∈ G
    rw [swp Λ i]
    --> ⊢ ∑ X ∈ Cf Λ N, ∑ y ∈ Λ, F (update (update X i y) i (X i)) (update X i y i) * F (update (update X i y) j (X i)) (update X i y j) = …
    split_ifs with e
    --> e : i = j  ⊢ … = n + p j - p j
    · simp [e, n, sq]
    --> e : ¬i = j
    --> ⊢ ∑ X ∈ Cf Λ N, ∑ y ∈ Λ, F (update (update X i y) i (X i)) (update X i y i) * F (update (update X i y) j (X i)) (update X i y j) = 0 - p j
    · simp only [update_idem, update_eq_self, update_self, zero_sub, p, ← sum_neg_distrib, ← mul_neg, ← h i hi j hj e, update_of_ne (Ne.symm e)]
      --> ⊢ ∑ x ∈ Cf Λ N, ∑ x_1 ∈ Λ, F x x_1 * F (update (update x i x_1) j (x i)) (x j) = ∑ x ∈ Cf Λ N, ∑ x_1 ∈ Λ, F x x_1 * F (update x j x_1 ∘ ⇑(Equiv.swap i j)) (x j)
      congr! 4 with X _ y
      --> X : Fin N → S;  a✝¹ : X ∈ Cf Λ N;  y : S;  a✝ : y ∈ Λ
      --> ⊢ update (update X i y) j (X i) = update X j y ∘ ⇑(Equiv.swap i j)
      ext k; simp only [comp, update_apply, Equiv.swap_apply_def]; /-> k : Fin N  ⊢ (if k = j then X i else if k = i then y else X k) = if (if k = i then j else if k = j then i else k) = j then y else X (if k = i then j else if k = j then i else k) -/ grind
  have z : 0 ≤ ∑ X ∈ Cf Λ N, ∑ y ∈ Λ, (F X y - ∑ i ∈ G, F (update X i y) (X i)) ^ 2 := by positivity
  have e (a : ℝ) (b : Fin N → ℝ) : (a - ∑ i ∈ G, b i) ^ 2 = a ^ 2 - 2 * ∑ i ∈ G, a * b i + ∑ i ∈ G, ∑ j ∈ G, b i * b j := by
    rw [← sum_mul_sum, ← mul_sum]; /-> ⊢ (a - ∑ i ∈ G, b i) ^ 2 = a ^ 2 - 2 * (a * ∑ i ∈ G, b i) + (∑ i ∈ G, b i) * ∑ j ∈ G, b j -/ ring
  simp only [e, sum_add_distrib, sum_sub_distrib, ← mul_sum _ _ (2 : ℝ), sum_comm (s := Λ) (t := G), sum_comm (s := Cf Λ N) (t := G)] at z
  --> z : 0 ≤ ∑ x ∈ Cf Λ N, ∑ x_1 ∈ Λ, F x x_1 ^ 2 - 2 * ∑ y ∈ G, ∑ x ∈ Cf Λ N, ∑ x_1 ∈ Λ, F x x_1 * F (update x y x_1) (x y) + ∑ x ∈ G, ∑ y ∈ G, ∑ x_1 ∈ Cf Λ N, ∑ x_2 ∈ Λ, F (update x_1 x x_2) (x_1 x) * F (update x_1 y x_2) (x_1 y)
  rw [sum_congr rfl fun i hi => sum_congr rfl (k i hi)] at z
  --> z : 0 ≤ … + ∑ i ∈ G, ∑ x ∈ G, ((if i = x then n + p x else 0) - p x)
  change 0 ≤ n - 2 * ∑ i ∈ G, p i + _ at z
  --> z : 0 ≤ n - 2 * ∑ i ∈ G, p i + ∑ i ∈ G, ∑ x ∈ G, ((if i = x then n + p x else 0) - p x)
  simp [sum_add_distrib] at z
  --> z : 0 ≤ n - 2 * ∑ i ∈ G, p i + (↑(#G) * n + ∑ i ∈ G, p i - ↑(#G) * ∑ i ∈ G, p i)
  change ∑ i ∈ G, p i ≤ n
  by_contra! hh
  --> hh : n < ∑ i ∈ G, p i  ⊢ False
  nlinarith [(Nat.cast_nonneg G.card : (0:ℝ) ≤ _)]

lemma pauli (h : ON Λ u) {up : ℕ} (χ : κ → (Fin N → S) → ℝ) (ha : ∀ c, χ c ∈ Anti up) :
    ∑ c, ∑ d, ip Λ (χ c) (D Λ u (el d c) (χ d)) ≤ 2 * ∑ c, ip Λ (χ c) (χ c) := by
  have k (G : Finset (Fin N)) (hG : ∀ i ∈ G, ∀ j ∈ G, (i.val < up ↔ j.val < up)) :
      ∑ i ∈ G, ∑ c, ∑ d, ip Λ (χ c) (T Λ i (u d) (u c) (χ d)) ≤ ∑ c, ip Λ (χ c) (χ c) := by
    refine le_of_eq_of_le ?_ ((pauli0 Λ G (fun X y => ∑ c, χ c X * u c y) fun i hi j hj e X y => by simp [ha _ i j e (hG i hi j hj)]).trans_eq ?_)
    --> ⊢ … = ∑ i ∈ G, ∑ X ∈ Cf Λ N, ∑ y ∈ Λ, (∑ c, χ c X * u c y) * ∑ c, χ c (update X i y) * u c (X i)
    all_goals simp only [sq, sum_mul_sum, sum_comm (s := Λ) (t := univ), sum_comm (s := Cf Λ N) (t := univ)]
    --> ⊢ … = ∑ x ∈ G, ∑ x_1, ∑ y, ∑ x_2 ∈ Cf Λ N, ∑ x_3 ∈ Λ, χ x_1 x_2 * u x_1 x_3 * (χ y (update x_2 x x_3) * u y (x_2 x))
    · simp only [ip_eq, T_eq, an, mul_sum]; congr! 5; /-> x✝⁴ : Fin N;  a✝⁴ : x✝⁴ ∈ G;  x✝³ : κ;  a✝³ : x✝³ ∈ univ;  x✝² : κ;  a✝² : x✝² ∈ univ;  x✝¹ : Fin N → S;  a✝¹ : x✝¹ ∈ Cf Λ N;  x✝ : S;  a✝ : x✝ ∈ Λ  ⊢ χ x✝³ x✝¹ * (u x✝² (x✝¹ x✝⁴) * (u x✝³ x✝ * χ x✝² (update x✝¹ x✝⁴ x✝))) = χ x✝³ x✝¹ * u x✝³ x✝ * (χ x✝² (update x✝¹ x✝⁴ x✝) * u x✝² (x✝¹ x✝⁴)) -/ ring
    --> ⊢ ∑ x, ∑ y, ∑ x_1 ∈ Cf Λ N, ∑ x_2 ∈ Λ, χ x x_1 * u x x_2 * (χ y x_1 * u y x_2) = ∑ c, ((ip Λ) (χ c)) (χ c)
    · simp only [mul_mul_mul_comm _ (u _ _) (χ _ _), ← mul_sum, h _ _]; /-> ⊢ (∑ x, ∑ x_1, ∑ x_2 ∈ Cf Λ N, χ x x_2 * χ x_1 x_2 * if x = x_1 then 1 else 0) = ∑ c, ((ip Λ) (χ c)) (χ c) -/ simp [ip_eq]
  have := add_le_add (k (univ.filter fun i => i.val < up) (by grind)) (k (univ.filter fun i => ¬ i.val < up) (by grind))
  --> this : ∑ i with ↑i < up, ∑ c, ∑ d, ((ip Λ) (χ c)) ((T Λ i (u d) (u c)) (χ d)) + ∑ i with ¬↑i < up, ∑ c, ∑ d, ((ip Λ) (χ c)) ((T Λ i (u d) (u c)) (χ d)) ≤ ∑ c, ((ip Λ) (χ c)) (χ c) + ∑ c, ((ip Λ) (χ c)) (χ c)
  rw [sum_filter_add_sum_filter_not] at this
  --> this : ∑ x, ∑ c, ∑ d, ((ip Λ) (χ c)) ((T Λ x (u d) (u c)) (χ d)) ≤ …
  simp only [D_el, LinearMap.sum_apply, map_sum, sum_comm (s := (univ : Finset κ)) (t := (univ : Finset (Fin N)))]
  --> ⊢ ∑ y, ∑ x, ∑ x_1, ((ip Λ) (χ x)) ((T Λ y (u x_1) (u x)) (χ x_1)) ≤ 2 * ∑ c, ((ip Λ) (χ c)) (χ c)
  linarith
lemma e3 (η : κ → (Fin N → S) → ℝ) : 0 ≤ ∑ c, ∑ d, ip Λ (η d) (D Λ u (el d c) (η c)) := by
  simp only [D_el, LinearMap.sum_apply, map_sum, sum_comm (s := (univ : Finset κ)) (t := (univ : Finset (Fin N))), ip_T, ← mul_sum,
    sum_comm (s := (univ : Finset κ)) (t := Cf Λ N), ← sum_mul, ← sq]
  --> ⊢ 0 ≤ (↑(#Λ))⁻¹ * ∑ x, ∑ x_1 ∈ Cf Λ N, (∑ i, an Λ x (u i) (η i) x_1) ^ 2
  positivity

def l1 (γ : κ → κ → ℝ) (A : Matrix κ κ ℝ) : ℝ := ∑ p, ∑ q, A p q * γ p q
def l2 (Γ : κ → κ → κ → κ → ℝ) (A B : Matrix κ κ ℝ) : ℝ := ∑ p, ∑ q, ∑ r, ∑ s, A p r * B q s * Γ p q r s
def Ev (γ : κ → κ → ℝ) (Γ : κ → κ → κ → κ → ℝ) (w : ℝ) : ((κ → κ → ℝ) × (κ → κ → κ → κ → ℝ) × ℝ) →ₗ[ℝ] ℝ where
  toFun x := ∑ p, ∑ q, x.1 p q * γ p q + ∑ p, ∑ q, ∑ r, ∑ s, x.2.1 p q r s * Γ p q r s + x.2.2 * w
  map_add' x y := by simp [add_mul, sum_add_distrib]; ring
  map_smul' c x := by simp [mul_add, mul_sum, mul_assoc]
structure Sy (γ : κ → κ → ℝ) (Γ : κ → κ → κ → κ → ℝ) : Prop where
  a : ∀ p q, γ p q = γ q p
  b : ∀ p q r s, Γ p q r s = Γ q p s r
  c : ∀ p q r s, Γ p q r s = Γ r s p q
def sy (x : (κ → κ → ℝ) × (κ → κ → κ → κ → ℝ) × ℝ) := ((fun p q => 2 * (x.1 p q + x.1 q p)),
  (fun p q r s => (x.2.1 p q r s + x.2.1 q p s r) + (x.2.1 r s p q + x.2.1 s r q p)), 4 * x.2.2)
lemma sum4 {α β : Type} (A : Finset α) (B : Finset β) (f : α → α → β → β → ℝ) : ∑ p ∈ A, ∑ q ∈ A, ∑ r ∈ B, ∑ s ∈ B, f p q r s = ∑ r ∈ B, ∑ s ∈ B, ∑ p ∈ A, ∑ q ∈ A, f p q r s := by
  simp only [sum_comm (s := A) (t := B)]
lemma Ev_sy {γ : κ → κ → ℝ} {Γ} (h : Sy γ Γ) (w x) : Ev γ Γ w (sy x) = 4 * Ev γ Γ w x := by
  have a : ∑ p, ∑ q, x.1 q p * γ p q = ∑ p, ∑ q, x.1 p q * γ p q := by rw [sum_comm]; congr! 3; /-> x✝¹ : κ;  a✝¹ : x✝¹ ∈ univ;  x✝ : κ;  a✝ : x✝ ∈ univ  ⊢ γ x✝ x✝¹ = γ x✝¹ x✝ -/ apply h.a
  have b (X : κ → κ → κ → κ → ℝ) : ∑ p, ∑ q, ∑ r, ∑ s, X q p s r * Γ p q r s = ∑ p, ∑ q, ∑ r, ∑ s, X p q r s * Γ p q r s := by
    rw [sum_comm]; congr! 2; rw [sum_comm]; congr! 3; /-> x✝³ : κ;  a✝³ : x✝³ ∈ univ;  x✝² : κ;  a✝² : x✝² ∈ univ;  x✝¹ : κ;  a✝¹ : x✝¹ ∈ univ;  x✝ : κ;  a✝ : x✝ ∈ univ  ⊢ Γ x✝² x✝³ x✝ x✝¹ = Γ x✝³ x✝² x✝¹ x✝ -/ apply h.b
  have c (X : κ → κ → κ → κ → ℝ) : ∑ p, ∑ q, ∑ r, ∑ s, X r s p q * Γ p q r s = ∑ p, ∑ q, ∑ r, ∑ s, X p q r s * Γ p q r s := by
    rw [sum4]; congr! 5; /-> x✝³ : κ;  a✝³ : x✝³ ∈ univ;  x✝² : κ;  a✝² : x✝² ∈ univ;  x✝¹ : κ;  a✝¹ : x✝¹ ∈ univ;  x✝ : κ;  a✝ : x✝ ∈ univ  ⊢ Γ x✝¹ x✝ x✝³ x✝² = Γ x✝³ x✝² x✝¹ x✝ -/ apply h.c
  simp only [Ev, sy, LinearMap.coe_mk, AddHom.coe_mk, mul_assoc, ← mul_sum, add_mul, sum_add_distrib]
  linarith [b x.2.1, c x.2.1, b fun p q r s => x.2.1 r s p q]
def Gsq (o : κ → κ → ℝ) (z : ℝ) := ((fun p q => ∑ a, o a p * o a q - 2 * z * o p q), (fun p q r s => o r p * o q s), z ^ 2)
def Tsq (t : κ → κ → κ → ℝ) (l k : κ → ℝ) :=
  ((fun p q => ∑ c, ∑ b, t p b c * (2 * t q b c - t q c b) + l p * l q - k p * k q + 2 * ∑ c, (2 * t p q c - t p c q) * k c),
  (fun p q r s => ∑ c, (t c p q * t c r s + 2 * t p r c * (t s q c - t s c q) - t p c s * t r c q) + 2 * t r p q * (l s - k s)), 2 * ∑ c, k c ^ 2)
structure Rep (γ : κ → κ → ℝ) (Γ : κ → κ → κ → κ → ℝ) (w : ℝ) : Prop where
  S : Sy γ Γ
  G : ∀ o z, 0 ≤ Ev γ Γ w (Gsq o z)
  T : ∀ t l k, 0 ≤ Ev γ Γ w (Tsq t l k)

lemma rep0 (h : ON Λ u) {up : ℕ} {ψ φ : (Fin N → S) → ℝ} (hψ : ψ ∈ Anti up) (hφ : φ ∈ Anti up)
    (hD : ∀ A, D Λ u A φ = D Λ u A ψ) {γ Γ} (hs : Sy γ Γ) {w} (hw : ip Λ φ φ = w) (h1 : ∀ A, ip Λ ψ (D Λ u A ψ) = l1 γ A)
    (h2 : ∀ A B, ip Λ ψ (D Λ u A (D Λ u B ψ)) = l1 γ (A * B) + l2 Γ A B) : Rep γ Γ w := by
  have hl (A χ) : ip Λ φ (D Λ u A χ) = ip Λ ψ (D Λ u A χ) := by
    rw [ip_comm, D_adj, hD, ← D_adj, ip_comm]
  have e0 : ip Λ φ φ = Ev γ Γ w (0, 0, 1) := by simp [Ev, hw]
  have e1 (A) : ip Λ φ (D Λ u A φ) = Ev γ Γ w (fun p q => A p q, 0, 0) := by simp [hD, hl, h1, Ev, l1]
  have e2 (A B) : ip Λ φ (D Λ u A (D Λ u B φ)) = Ev γ Γ w (fun p q => (A * B) p q, fun p q r s => A p r * B q s, 0) := by
    simp [hD, hl, h2, Ev, l1, l2]
  have fin {x y} (h : 0 ≤ Ev γ Γ w x) (e : sy x = sy y) : 0 ≤ Ev γ Γ w y := by
    have := Ev_sy hs w x
    --> this : (Ev γ Γ w) (sy x) = 4 * (Ev γ Γ w) x
    rw [e, Ev_sy hs] at this; /-> this : 4 * (Ev γ Γ w) y = 4 * (Ev γ Γ w) x -/ linarith
  let v1 (A : Matrix κ κ ℝ) : (κ → κ → ℝ) × (κ → κ → κ → κ → ℝ) × ℝ := (fun p q => A p q, 0, 0)
  let v2 (A B : Matrix κ κ ℝ) : (κ → κ → ℝ) × (κ → κ → κ → κ → ℝ) × ℝ := (fun p q => (A * B) p q, fun p q r s => A p r * B q s, 0)
  have sq' (A) (z : ℝ) : ip Λ (D Λ u A φ + z • φ) (D Λ u A φ + z • φ) = Ev γ Γ w (v2 A.transpose A + z • v1 A + z • v1 A.transpose + z ^ 2 • (0, 0, 1)) := by
    simp only [map_add, map_smul, LinearMap.add_apply, LinearMap.smul_apply, D_adj, e0, e1, e2, v1, v2, smul_eq_mul]; ring
  refine ⟨hs, fun o z => ?_, fun t l k => ?_⟩
  --> o : κ → κ → ℝ;  z : ℝ  ⊢ 0 ≤ (Ev γ Γ w) (Gsq o z)
  · refine fin ((sum_nonneg fun _ _ => mul_self_nonneg _).trans_eq (sq' (Matrix.of o) (-z))) ?_
    --> ⊢ sy (v2 (Matrix.of o).transpose (Matrix.of o) + -z • v1 (Matrix.of o) + -z • v1 (Matrix.of o).transpose + (-z) ^ 2 • (0, 0, 1)) = sy (Gsq o z)
    ext <;> simp [sy, Gsq, v1, v2, Matrix.mul_apply]
    --> x✝¹ x✝ : κ
    --> ⊢ ∑ j, o j x✝¹ * o j x✝ + -(z * o x✝¹ x✝) + -(z * o x✝ x✝¹) + (∑ j, o j x✝ * o j x✝¹ + -(z * o x✝ x✝¹) + -(z * o x✝¹ x✝)) = ∑ j, o j x✝¹ * o j x✝ - 2 * z * o x✝¹ x✝ + (∑ j, o j x✝ * o j x✝¹ - 2 * z * o x✝ x✝¹)
    ring
  --> t : κ → κ → κ → ℝ;  l k : κ → ℝ  ⊢ 0 ≤ (Ev γ Γ w) (Tsq t l k)
  let F (c) : Matrix κ κ ℝ := Matrix.of fun a b => t a b c
  obtain ⟨m, rfl⟩ : ∃ m : κ → ℝ, l = fun b => m b + ∑ c, t c b c := ⟨fun b => l b - ∑ c, t c b c, by simp⟩
  --> ⊢ 0 ≤ (Ev γ Γ w) (Tsq t (fun b => m b + ∑ c, t c b c) k)
  have df (A E C : Matrix κ κ ℝ) (a c a' c' : ℝ) : ip Λ (D Λ u A φ + a • φ) (D Λ u E (D Λ u C φ + c • φ)) -
      ip Λ (D Λ u C.transpose φ + c' • φ) (D Λ u E (D Λ u A.transpose φ + a' • φ)) = Ev γ Γ w
      (v2 (A.transpose * E) C - v2 (E * A.transpose) C + v2 E (A.transpose * C) - v2 E (C * A.transpose) + v2 (E * C) A.transpose - v2 (C * E) A.transpose
      + a • v2 E C + c • v2 A.transpose E - a' • v2 C E - c' • v2 E A.transpose + (a * c - a' * c') • v1 E) := by
    simp only [map_add, map_sub, map_smul, LinearMap.add_apply, LinearMap.smul_apply, D_adj, Matrix.transpose_transpose]
    rw [D_comm Λ u h A.transpose E (D Λ u C φ), D_comm Λ u h A.transpose C φ]
    simp only [map_add, map_sub]
    rw [D_comm Λ u h E C (D Λ u _ φ)]
    simp only [map_add, map_sub, e1, e2, v1, v2, smul_eq_mul]; ring
  have P := add_nonneg (e3 Λ u fun c => D Λ u (F c) φ + m c • φ) (sub_nonneg.2 (pauli Λ u h (fun c => D Λ u (F c).transpose φ + k c • φ)
    fun c => add_mem (D_anti Λ u _ hφ) (Submodule.smul_mem _ _ hφ)))
  --> P : 0 ≤ ∑ c, ∑ d, ((ip Λ) ((D Λ u (F d)) φ + m d • φ)) ((D Λ u (el d c)) ((D Λ u (F c)) φ + m c • φ)) + (2 * ∑ c, ((ip Λ) ((D Λ u (F c).transpose) φ + k c • φ)) ((D Λ u (F c).transpose) φ + k c • φ) - ∑ c, ∑ d, ((ip Λ) ((D Λ u (F c).transpose) φ + k c • φ)) ((D Λ u (el d c)) ((D Λ u (F d).transpose) φ + k d • φ)))
  rw [add_sub_left_comm, ← smul_eq_mul] at P
  --> P : 0 ≤ 2 • … + (∑ c, ∑ d, ((ip Λ) ((D Λ u (F d)) φ + m d • φ)) ((D Λ u (el d c)) ((D Λ u (F c)) φ + m c • φ)) - …)
  simp only [← sum_sub_distrib, df, sq'] at P
  simp only [← map_sum, ← map_smul, ← map_add] at P
  refine fin P ?_
  clear P df sq' fin e0 e1 e2 hl h1 h2 hD
  ext p q r s
  --> p q : κ  ⊢ (long)
  all_goals simp only [sy, Tsq, v1, v2, F, el, Prod.fst_add, Prod.snd_add, Prod.fst_sub, Prod.snd_sub, Prod.smul_fst, Prod.smul_snd, Prod.fst_sum, Prod.snd_sum,
    Pi.add_apply, Pi.sub_apply, Pi.smul_apply, Finset.sum_apply, Pi.zero_apply, smul_eq_mul, Matrix.mul_apply, Matrix.transpose_apply, Matrix.of_apply,
    mul_ite, ite_mul, mul_zero, zero_mul, mul_one, one_mul, sum_ite_irrel, sum_const_zero, sum_ite_eq, sum_ite_eq', mem_univ, if_true, sum_add_distrib, sum_sub_distrib,
    mul_sub, sub_mul, mul_assoc (2:ℝ), mul_left_comm (t _ _ _) (2:ℝ), ← mul_sum, ← sum_mul]
  · have a (p q) : ∑ c, ∑ b, t p c b * t q b c = ∑ c, ∑ b, t p b c * t q c b := sum_comm
    have b := a p q
    --> b : ∑ c, ∑ b, t p c b * t q b c = ∑ c, ∑ b, t p b c * t q c b  ⊢ (long)
    have c := a q p
    --> c : ∑ c, ∑ b, t q c b * t p b c = ∑ c, ∑ b, t q b c * t p c b  ⊢ (long)
    simp only [mul_comm] at b c ⊢
    --> c : ∑ x, ∑ x_1, t p x_1 x * t q x x_1 = ∑ x, ∑ x_1, t p x x_1 * t q x_1 x  ⊢ (long)
    linarith
  --> r s : κ  ⊢ (long)
  · simp only [mul_comm]; ring
  --> ⊢ 4 * (2 * (0 + 0 + 0 + ∑ x, k x ^ 2) + (0 - 0 + 0 - 0 + 0 - 0 + 0 + 0 - 0 - 0 + 0)) = 4 * (2 * ∑ x, k x ^ 2)
  · ring

def Sl1 (ψ : (Fin N → S) → ℝ) : ((S → ℝ) → ℝ) →ₗ[ℝ] ℝ where
  toFun Q := ∑ i, (Λ.card : ℝ)⁻¹ * ∑ X ∈ Cf Λ N, Q fun x => ψ (update X i x)
  map_add' := by simp [sum_add_distrib, mul_add]
  map_smul' := by simp [mul_sum, mul_left_comm]
def Sl2 (ψ : (Fin N → S) → ℝ) : ((S → S → ℝ) → ℝ) →ₗ[ℝ] ℝ where
  toFun Q := ∑ i, ∑ j ∈ univ.erase i, (Λ.card : ℝ)⁻¹ * ((Λ.card : ℝ)⁻¹ * ∑ X ∈ Cf Λ N, Q fun x y => ψ (update (update X i x) j y))
  map_add' := by simp [-sum_erase_eq_sub, sum_add_distrib, mul_add]
  map_smul' := by simp [-sum_erase_eq_sub, mul_sum, mul_left_comm]
def dot (v f : S → ℝ) := ∑ y ∈ Λ, v y * f y
def dot2 (v v' : S → ℝ) (F : S → S → ℝ) := dot Λ v fun x => dot Λ v' (F x)

lemma rep1 (h : ON Λ u) {up : ℕ} {ψ φ : (Fin N → S) → ℝ} (hψ : ψ ∈ Anti up) (hφ : φ ∈ Anti up)
    (hD : ∀ i a X, an Λ i (u a) φ X = an Λ i (u a) ψ X) :
    Rep (fun p q => Sl1 Λ ψ fun f => dot Λ (u p) f * dot Λ (u q) f)
      (fun p q r s => Sl2 Λ ψ fun F => dot2 Λ (u p) (u q) F * dot2 Λ (u r) (u s) F) (ip Λ φ φ) := by
  have a (p q) : (Sl1 Λ ψ fun f => dot Λ (u p) f * dot Λ (u q) f) = ∑ i, ip Λ ψ (T Λ i (u p) (u q) ψ) := by
    simp only [ip_T]; /-> ⊢ … = ∑ x, (↑(#Λ))⁻¹ * ∑ X ∈ Cf Λ N, an Λ x (u p) ψ X * an Λ x (u q) ψ X -/ rfl
  have b (p q r s) : (Sl2 Λ ψ fun F => dot2 Λ (u p) (u q) F * dot2 Λ (u r) (u s) F) =
      ∑ i, ∑ j ∈ univ.erase i, ip Λ ψ (T Λ i (u p) (u r) (T Λ j (u q) (u s) ψ)) := by
    dsimp only [Sl2, LinearMap.coe_mk, AddHom.coe_mk]
    --> ⊢ ∑ i, ∑ j ∈ univ.erase i, (↑(#Λ))⁻¹ * ((↑(#Λ))⁻¹ * ∑ X ∈ Cf Λ N, (dot2 Λ (u p) (u q) fun x y => ψ (update (update X i x) j y)) * dot2 Λ (u r) (u s) fun x y => ψ (update (update X i x) j y)) = …
    refine sum_congr rfl fun i _ => sum_congr rfl fun j hj => ?_
    --> i : Fin N;  x✝ : i ∈ univ;  j : Fin N;  hj : j ∈ univ.erase i
    --> ⊢ (↑(#Λ))⁻¹ * ((↑(#Λ))⁻¹ * ∑ X ∈ Cf Λ N, (dot2 Λ (u p) (u q) fun x y => ψ (update (update X i x) j y)) * dot2 Λ (u r) (u s) fun x y => ψ (update (update X i x) j y)) = ((ip Λ) ψ) ((T Λ i (u p) (u r)) ((T Λ j (u q) (u s)) ψ))
    rw [ip_TT Λ (ne_of_mem_erase hj).symm]; /-> ⊢ … = (↑(#Λ))⁻¹ * ((↑(#Λ))⁻¹ * ∑ X ∈ Cf Λ N, an Λ i (u p) (an Λ j (u q) ψ) X * an Λ i (u r) (an Λ j (u s) ψ) X) -/ rfl
  simp only [a, b]
  --> ⊢ Rep (fun p q => ∑ i, ((ip Λ) ψ) ((T Λ i (u p) (u q)) ψ)) (fun p q r s => ∑ i, ∑ j ∈ univ.erase i, ((ip Λ) ψ) ((T Λ i (u p) (u r)) ((T Λ j (u q) (u s)) ψ))) (((ip Λ) φ) φ)
  have c (G : Finset (Fin N)) (f : Fin N → κ → ℝ) : ∑ i ∈ G, ∑ a, f i a = ∑ a, ∑ i ∈ G, f i a := sum_comm
  have h1 (A) : ip Λ ψ (D Λ u A ψ) = l1 (fun p q => ∑ i, ip Λ ψ (T Λ i (u p) (u q) ψ)) A := by
    simp [D, D1_eq, l1, c, mul_sum]
  refine rep0 Λ u h hψ hφ (fun A => by ext; simp [D, D1_eq, T_eq, hD]) ⟨?_, ?_, ?_⟩ rfl h1 fun A B => ?_
  --> ⊢ ∀ (p q : κ), ∑ i, ((ip Λ) ψ) ((T Λ i (u p) (u q)) ψ) = ∑ i, ((ip Λ) ψ) ((T Λ i (u q) (u p)) ψ)
  · simp [← a, mul_comm]
  --> ⊢ ∀ (p q r s : κ), … = ∑ i, ∑ j ∈ univ.erase i, ((ip Λ) ψ) ((T Λ i (u q) (u s)) ((T Λ j (u p) (u r)) ψ))
  · intros
    --> p✝ q✝ r✝ s✝ : κ
    --> ⊢ ∑ i, ∑ j ∈ univ.erase i, ((ip Λ) ψ) ((T Λ i (u p✝) (u r✝)) ((T Λ j (u q✝) (u s✝)) ψ)) = ∑ i, ∑ j ∈ univ.erase i, ((ip Λ) ψ) ((T Λ i (u q✝) (u s✝)) ((T Λ j (u p✝) (u r✝)) ψ))
    rw [sum_comm' (t' := univ) (s' := fun j => univ.erase j) (by simp [eq_comm])]
    --> ⊢ ∑ y, ∑ x ∈ univ.erase y, ((ip Λ) ψ) ((T Λ x (u p✝) (u r✝)) ((T Λ y (u q✝) (u s✝)) ψ)) = …
    refine sum_congr rfl fun i _ => sum_congr rfl fun j hj => ?_
    --> i : Fin N;  x✝ : i ∈ univ;  j : Fin N;  hj : j ∈ univ.erase i
    --> ⊢ ((ip Λ) ψ) ((T Λ j (u p✝) (u r✝)) ((T Λ i (u q✝) (u s✝)) ψ)) = …
    simp only [← Module.End.mul_apply, (T_comm Λ (ne_of_mem_erase hj) _ _ _ _).eq]
  --> ⊢ ∀ (p q r s : κ), … = ∑ i, ∑ j ∈ univ.erase i, ((ip Λ) ψ) ((T Λ i (u r) (u p)) ((T Λ j (u s) (u q)) ψ))
  · simp only [← b]; /-> ⊢ ∀ (p q r s : κ), ((Sl2 Λ ψ) fun F => dot2 Λ (u p) (u q) F * dot2 Λ (u r) (u s) F) = (Sl2 Λ ψ) fun F => dot2 Λ (u r) (u s) F * dot2 Λ (u p) (u q) F -/ simp [mul_comm]
  --> A B : Matrix κ κ ℝ  ⊢ ((ip Λ) ψ) ((D Λ u A) ((D Λ u B) ψ)) = l1 … (A * B) + l2 … A B
  · rw [← Module.End.mul_apply, D_mul Λ u h, LinearMap.add_apply, map_add, h1]
    --> ⊢ … + ((ip Λ) ψ) ((∑ i, ∑ j ∈ univ.erase i, (D1 Λ u i) A * (D1 Λ u j) B) ψ) = l1 (fun p q => ∑ i, ((ip Λ) ψ) ((T Λ i (u p) (u q)) ψ)) (A * B) + …
    congr 1
    --> ⊢ ((ip Λ) ψ) ((∑ i, ∑ j ∈ univ.erase i, (D1 Λ u i) A * (D1 Λ u j) B) ψ) = l2 (fun p q r s => ∑ i, ∑ j ∈ univ.erase i, ((ip Λ) ψ) ((T Λ i (u p) (u r)) ((T Λ j (u q) (u s)) ψ))) A B
    simp only [D1_eq, sum_mul_sum, smul_mul_smul_comm]
    --> ⊢ ((ip Λ) ψ) ((∑ x, ∑ j ∈ univ.erase x, ∑ x_1, ∑ x_2, ∑ x_3, ∑ x_4, (A x_1 x_3 * B x_2 x_4) • (T Λ x (u x_1) (u x_3) * T Λ j (u x_2) (u x_4))) ψ) = …
    simp only [LinearMap.sum_apply, map_sum, LinearMap.smul_apply, map_smul, Module.End.mul_apply, c, l2, mul_sum, smul_eq_mul]

open scoped MatrixOrder in
lemma dilate (Λ0 : Finset S) (h0 : Λ0 ⊆ Λ) (hc : Fintype.card κ ≤ (Λ \ Λ0).card)
    (hB : ∀ f : S → ℝ, ∑ a, dot Λ0 (u a) f ^ 2 ≤ ∑ y ∈ Λ0, f y ^ 2) :
    ∃ v : κ → S → ℝ, ON Λ v ∧ ∀ a, ∀ y ∈ Λ0, v a y = u a y := by
  let G : Matrix κ κ ℝ := Matrix.of fun a b => ∑ y ∈ Λ0, u a y * u b y
  have : (1 - G).PosSemidef := by
    refine .of_dotProduct_mulVec_nonneg (by ext a b; simp [G, Matrix.one_apply, eq_comm, mul_comm]) fun x => ?_
    --> x : κ → ℝ  ⊢ 0 ≤ star x ⬝ᵥ (1 - G).mulVec x
    let f := fun y => ∑ b, u b y * x b
    have a : G.mulVec x = fun a => dot Λ0 (u a) f := by
      ext a; simp only [Matrix.mulVec, dotProduct, G, Matrix.of_apply, dot, f, sum_mul, mul_sum, mul_assoc]; /-> a : κ  ⊢ ∑ i, ∑ x_1 ∈ Λ0, u a x_1 * (u i x_1 * x i) = ∑ x_1 ∈ Λ0, ∑ i, u a x_1 * (u i x_1 * x i) -/ exact sum_comm
    have b : ∑ y ∈ Λ0, f y ^ 2 = ∑ a, x a * dot Λ0 (u a) f := by
      simp only [dot, mul_sum Λ0]; rw [sum_comm]; simp only [← mul_assoc, ← sum_mul, sq]; simp only [mul_comm (x _)]; /-> ⊢ ∑ x ∈ Λ0, f x * f x = ∑ x_1 ∈ Λ0, (∑ x_2, u x_2 x_1 * x x_2) * f x_1 -/ rfl
    have c := sum_le_sum fun a (_ : a ∈ univ) => two_mul_le_add_sq (x a) (dot Λ0 (u a) f)
    --> c : ∑ i, 2 * x i * dot Λ0 (u i) f ≤ ∑ i, (x i ^ 2 + dot Λ0 (u i) f ^ 2)
    simp only [mul_assoc, ← mul_sum, sum_add_distrib] at c
    --> c : 2 * ∑ i, x i * dot Λ0 (u i) f ≤ ∑ x_1, x x_1 ^ 2 + ∑ x, dot Λ0 (u x) f ^ 2
    simp [Matrix.sub_mulVec, a, dotProduct, mul_sub, ← sq]
    --> ⊢ ∑ x_1, x x_1 * dot Λ0 (u x_1) f ≤ ∑ x_1, x x_1 ^ 2
    linarith [hB f]
  obtain ⟨B, hB⟩ := CStarAlgebra.nonneg_iff_eq_star_mul_self.1 this.nonneg
  --> B : Matrix κ κ ℝ;  hB : 1 - G = star B * B
  obtain ⟨e, he⟩ := Embedding.exists_of_card_le_finset hc
  --> e : κ ↪ S;  he : Set.range ⇑e ⊆ ↑(Λ \ Λ0)
  have he (k) : e k ∈ Λ \ Λ0 := he ⟨k, rfl⟩
  refine ⟨fun a y => if y ∈ Λ0 then u a y else ∑ k, if e k = y then B k a else 0, fun a b => ?_, by simp +contextual⟩
  --> a b : κ
  --> ⊢ ∑ y ∈ Λ, (fun a y => if y ∈ Λ0 then u a y else ∑ k, if e k = y then B k a else 0) a y * (fun a y => if y ∈ Λ0 then u a y else ∑ k, if e k = y then B k a else 0) b y = if a = b then 1 else 0
  rw [← sum_sdiff h0]
  --> ⊢ ∑ x ∈ Λ \ Λ0, … a x * … b x + ∑ x ∈ Λ0, (fun a y => if y ∈ Λ0 then u a y else ∑ k, if e k = y then B k a else 0) a x * (fun a y => if y ∈ Λ0 then u a y else ∑ k, if e k = y then B k a else 0) b x = if a = b then 1 else 0
  have := congrFun (congrFun hB a) b
  --> this : (1 - G) a b = (star B * B) a b
  simp [Matrix.mul_apply, Matrix.one_apply, G, sub_eq_iff_eq_add] at this
  --> this : (if a = b then 1 else 0) = ∑ x, B x a * B x b + ∑ y ∈ Λ0, u a y * u b y
  rw [this]; congr 1
  --> ⊢ … = ∑ x, B x a * B x b
  · rw [sum_congr rfl (g := fun y => ∑ k, ∑ j, (if e k = y then B k a else 0) * if e j = y then B j b else 0)
      fun y hy => by simp only [if_neg (mem_sdiff.1 hy).2, sum_mul_sum], sum_comm]
    --> ⊢ (∑ y, ∑ x ∈ Λ \ Λ0, ∑ j, (if e y = x then B y a else 0) * if e j = x then B j b else 0) = ∑ x, B x a * B x b
    simp only [ite_mul, zero_mul, sum_ite_irrel, sum_const_zero, sum_ite_eq, he]; /-> ⊢ (if True then ∑ x, ∑ x_1, B x a * if e x_1 = e x then B x_1 b else 0 else 0) = ∑ x, B x a * B x b -/ simp
  --> ⊢ … = ∑ y ∈ Λ0, u a y * u b y
  · exact sum_congr rfl (by simp +contextual)

lemma rep2 (Λ0 : Finset S) (h0 : Λ0 ⊆ Λ) (hc : Fintype.card κ ≤ (Λ \ Λ0).card)
    (hB : ∀ f : S → ℝ, ∑ a, dot Λ0 (u a) f ^ 2 ≤ ∑ y ∈ Λ0, f y ^ 2) {up : ℕ} {ψ : (Fin N → S) → ℝ} (hψ : ψ ∈ Anti up)
    (hs : ∀ X i, X i ∉ Λ0 → ψ X = 0) (R : S → Prop) [DecidablePred R] (hR : ∀ a y, ¬ R y → u a y = 0) :
    Rep (fun p q => Sl1 Λ ψ fun f => dot Λ0 (u p) f * dot Λ0 (u q) f)
      (fun p q r s => Sl2 Λ ψ fun F => dot2 Λ0 (u p) (u q) F * dot2 Λ0 (u r) (u s) F) (∑ X ∈ Cf Λ N, if ∃ i, R (X i) then ψ X ^ 2 else 0) := by
  obtain ⟨v, hv, e⟩ := dilate Λ u Λ0 h0 hc hB
  --> v : κ → S → ℝ;  hv : ON Λ v;  e : ∀ (a : κ), ∀ y ∈ Λ0, v a y = u a y
  have k (a) (f : S → ℝ) (hf : ∀ y ∉ Λ0, f y = 0) : dot Λ (v a) f = dot Λ0 (u a) f := by
    rw [dot, ← sum_subset h0 (by simp +contextual [hf])]
    --> ⊢ ∑ x ∈ Λ0, v a x * f x = dot Λ0 (u a) f
    exact sum_congr rfl (by simp +contextual [e])
  have k1 (a X i) := k a (fun x => ψ (update X i x)) fun y hy => hs _ i (by simpa)
  --> k1 : ∀ (a : κ) (X : Fin N → S) (i : Fin N), (dot Λ (v a) fun x => ψ (update X i x)) = dot Λ0 (u a) fun x => ψ (update X i x)
  have k2 (a b X i j) (h : j ≠ i) : dot2 Λ (v a) (v b) (fun x y => ψ (update (update X i x) j y)) = dot2 Λ0 (u a) (u b) (fun x y => ψ (update (update X i x) j y)) := by
    simp only [dot2, k1]
    --> ⊢ (dot Λ (v a) fun x => dot Λ0 (u b) fun y => ψ (update (update X i x) j y)) = dot Λ0 (u a) fun x => dot Λ0 (u b) fun y => ψ (update (update X i x) j y)
    exact k _ _ fun x hx => sum_eq_zero fun y _ => mul_eq_zero_of_right _ (hs _ i (by simpa [h.symm]))
  convert rep1 Λ v hv hψ (φ := fun X => if ∃ i, R (X i) then ψ X else 0) ?_ ?_ using 1
  --> ⊢ … = fun p q => (Sl1 Λ ψ) fun f => dot Λ (v p) f * dot Λ (v q) f
  · simp [Sl1, k1]
  --> ⊢ … = fun p q r s => (Sl2 Λ ψ) fun F => dot2 Λ (v p) (v q) F * dot2 Λ (v r) (v s) F
  · ext; dsimp only [Sl2, LinearMap.coe_mk, AddHom.coe_mk]; refine sum_congr rfl fun i _ => sum_congr rfl fun j hj => ?_
    --> x✝⁴ x✝³ x✝² x✝¹ : κ;  i : Fin N;  x✝ : i ∈ univ;  j : Fin N;  hj : j ∈ univ.erase i
    --> ⊢ (↑(#Λ))⁻¹ * ((↑(#Λ))⁻¹ * ∑ X ∈ Cf Λ N, (dot2 Λ0 (u x✝⁴) (u x✝³) fun x y => ψ (update (update X i x) j y)) * dot2 Λ0 (u x✝²) (u x✝¹) fun x y => ψ (update (update X i x) j y)) = (↑(#Λ))⁻¹ * ((↑(#Λ))⁻¹ * ∑ X ∈ Cf Λ N, (dot2 Λ (v x✝⁴) (v x✝³) fun x y => ψ (update (update X i x) j y)) * dot2 Λ (v x✝²) (v x✝¹) fun x y => ψ (update (update X i x) j y))
    simp only [k2 _ _ _ _ _ (ne_of_mem_erase hj)]
  --> ⊢ … = ((ip Λ) fun X => if ∃ i, R (X i) then ψ X else 0) fun X => if ∃ i, R (X i) then ψ X else 0
  · simp +contextual [ip_eq, sq]
  --> ⊢ (fun X => if ∃ i, R (X i) then ψ X else 0) ∈ Anti up
  · intro i j h h' X
    --> i j : Fin N;  h : i ≠ j;  h' : ↑i < up ↔ ↑j < up;  X : Fin N → S
    --> ⊢ … (X ∘ ⇑(Equiv.swap i j)) = -(fun X => if ∃ i, R (X i) then ψ X else 0) X
    have : (∃ k, R (X (Equiv.swap i j k))) ↔ ∃ k, R (X k) := (Equiv.swap i j).exists_congr_right (q := fun k => R (X k))
    simp only [comp_apply, this, hψ i j h h']; /-> ⊢ (if ∃ k, R (X k) then -ψ X else 0) = -if ∃ i, R (X i) then ψ X else 0 -/ split_ifs <;> simp
  --> ⊢ ∀ (i : Fin N) (a : κ) (X : Fin N → S), an Λ i (v a) (fun X => if ∃ i, R (X i) then ψ X else 0) X = an Λ i (v a) ψ X
  · refine fun i a X => sum_congr rfl fun y _ => ?_
    --> i : Fin N;  a : κ;  X : Fin N → S;  y : S;  x✝ : y ∈ Λ
    --> ⊢ v a y * (fun X => if ∃ i, R (X i) then ψ X else 0) (update X i y) = v a y * ψ (update X i y)
    dsimp only; split_ifs with h; /-> h : ∃ i_1, R (update X i y i_1)  ⊢ v a y * ψ (update X i y) = v a y * ψ (update X i y) -/ rfl
    --> h : ¬∃ i_1, R (update X i y i_1)  ⊢ v a y * 0 = v a y * ψ (update X i y)
    by_cases hy : y ∈ Λ0
    --> hy : y ∈ Λ0
    · simp [e a y hy, hR a y fun h' => h ⟨i, by simpa⟩]
    --> hy : y ∉ Λ0
    · rw [hs _ i (by simpa)]
end MB
end
end PartA

/-! ## Operator inequalities from fine grids to the coarse grid -/
section PartB
set_option maxRecDepth 10000
noncomputable section
open Finset Function Numerics
namespace LB
def FS {α : Type} (f : α → ℝ) : Prop := (support f).Finite
section
variable {α β : Type} {f g : α → ℝ}
lemma FS.mono (h : FS f) (k : ∀ x, f x = 0 → g x = 0) : FS g := Set.Finite.subset h fun x => mt (k x)
lemma FS.add (h : FS f) (k : FS g) : FS fun x => f x + g x := (Set.Finite.union h k).subset (support_add _ _)
lemma FS.sub (h : FS f) (k : FS g) : FS fun x => f x - g x := (Set.Finite.union h k).subset (support_sub _ _)
lemma FS.mul (k : FS g) : FS fun x => f x * g x := k.mono (by simp +contextual)
lemma FS.sq (k : FS g) : FS fun x => g x ^ 2 := k.mono (by simp +contextual)
lemma FS.sum {s : Finset β} {f : β → α → ℝ} (k : ∀ i, FS (f i)) : FS fun x => ∑ i ∈ s, f i x := HasFiniteSupport.sum k s
lemma FS.comp (h : FS f) {p : β → α} (k : Injective p) : FS fun x => f (p x) := Set.Finite.preimage k.injOn h
lemma FS.sm (h : FS f) : Summable f := summable_of_hasFiniteSupport h
lemma FS.sl {F : α × β → ℝ} (h : FS F) (b : β) : FS fun a => F (a, b) := h.comp (Prod.mk_left_injective b)
lemma FS.sr {F : α × β → ℝ} (h : FS F) (a : α) : FS fun b => F (a, b) := h.comp (Prod.mk_right_injective a)
lemma liftR {F G : α × β → ℝ} (h : FS F) (k : FS G) (l : ∀ a, ∑' b, F (a, b) ≤ ∑' b, G (a, b)) : ∑' x, F x ≤ ∑' x, G x := by
  rw [h.sm.tsum_prod, k.sm.tsum_prod]; /-> ⊢ ∑' (b : α) (c : β), F (b, c) ≤ ∑' (b : α) (c : β), G (b, c) -/ exact h.sm.prod.tsum_le_tsum l k.sm.prod
lemma liftL {F G : α × β → ℝ} (h : FS F) (k : FS G) (l : ∀ b, ∑' a, F (a, b) ≤ ∑' a, G (a, b)) : ∑' x, F x ≤ ∑' x, G x := by
  rw [← (Equiv.prodComm β α).tsum_eq F, ← (Equiv.prodComm β α).tsum_eq G]
  --> ⊢ ∑' (c : β × α), F ((Equiv.prodComm β α) c) ≤ ∑' (c : β × α), G ((Equiv.prodComm β α) c)
  exact liftR (h.comp (Equiv.injective _)) (k.comp (Equiv.injective _)) l
structure Flt (α : Type) where
  ι : Type
  J : Finset ι
  c : ι → ℝ
  p : ι → α → α
  inj : ∀ j, Injective (p j)
def Flt.ap (A : Flt α) (f : α → ℝ) (a : α) := ∑ j ∈ A.J, A.c j * f (A.p j a)
def Flt.l (A : Flt α) (F : α × β → ℝ) (p : α × β) := A.ap (fun x => F (x, p.2)) p.1
def Flt.r (A : Flt β) (F : α × β → ℝ) (p : α × β) := A.ap (fun x => F (p.1, x)) p.2
@[reducible] def Flt.t (A : Flt α) (B : Flt β) : Flt (α × β) :=
  ⟨A.ι × B.ι, A.J ×ˢ B.J, fun j => A.c j.1 * B.c j.2, fun j a => (A.p j.1 a.1, B.p j.2 a.2), fun _ => (A.inj _).prodMap (B.inj _)⟩
lemma Flt.t_ap (A : Flt α) (B : Flt β) (F) : (A.t B).ap F = A.l (B.r F) := by
  ext; /-> x✝ : α × β  ⊢ (A.t B).ap F x✝ = A.l (B.r F) x✝ -/ simp [l, r, ap, sum_product, mul_sum, mul_assoc]
lemma Flt.comm (A : Flt α) (B : Flt β) (F) : A.l (B.r F) = B.r (A.l F) := by
  ext; simp only [l, r, ap, mul_sum]; rw [sum_comm]; /-> x✝ : α × β  ⊢ ∑ y ∈ B.J, ∑ x ∈ A.J, A.c x * (B.c y * F (A.p x x✝.1, B.p y x✝.2)) = ∑ x ∈ B.J, ∑ i ∈ A.J, B.c x * (A.c i * F (A.p i x✝.1, B.p x x✝.2)) -/ simp only [mul_left_comm]
lemma FS.ap (h : FS f) {A : Flt α} : FS (A.ap f) := .sum fun j => (h.comp (A.inj j)).mul
lemma FS.l {F : α × β → ℝ} (h : FS F) {A : Flt α} : FS (A.l F) := .sum fun j => (h.comp ((A.inj j).prodMap injective_id)).mul
lemma FS.r {F : α × β → ℝ} (h : FS F) {A : Flt β} : FS (A.r F) := .sum fun j => (h.comp (injective_id.prodMap (A.inj j))).mul
def kk (a b : ℝ) := (a - b) ^ 2 + 0.9991 * a ^ 2 + 0.9992 * b ^ 2
lemma FS.k (h : FS f) (k : FS g) : FS fun x => kk (f x) (g x) := ((h.sub k).sq.add h.sq.mul).add k.sq.mul
macro "fs" : tactic => `(tactic| with_reducible repeat' first | assumption | apply FS.sm | apply FS.add | apply FS.sub | apply FS.mul | apply FS.sq | apply FS.k | apply FS.ap | apply FS.l | apply FS.r)
def Con (A : Flt α) (w W : α → ℝ) := ∀ f, FS f → ∑' a, W a * A.ap f a ^ 2 ≤ ∑' a, w a * f a ^ 2
structure IC (A : Flt α) (q Q : α → ℝ) : Prop where
  a : ∀ x, 0 < q x
  b : ∀ x, 0 < Q x
  c : Con A (fun x => (q x)⁻¹) (fun x => (Q x)⁻¹)
variable {A : Flt α} {q Q r R : α → ℝ}
lemma Con.smul (h : Con A q Q) {c : ℝ} (hc : 0 ≤ c) : Con A (fun x => c * q x) (fun x => c * Q x) := fun f hf => by
  --> ⊢ ∑' (a : α), (fun x => c * Q x) a * A.ap f a ^ 2 ≤ ∑' (a : α), (fun x => c * q x) a * f a ^ 2
  simp only [mul_assoc, tsum_mul_left]; /-> ⊢ c * ∑' (x : α), Q x * A.ap f x ^ 2 ≤ c * ∑' (x : α), q x * f x ^ 2 -/ exact mul_le_mul_of_nonneg_left (h f hf) hc
lemma Con.sum {s : Finset β} {w W : β → α → ℝ} (h : ∀ i ∈ s, Con A (w i) (W i)) : Con A (fun x => ∑ i ∈ s, w i x) (fun x => ∑ i ∈ s, W i x) := fun f hf => by
  --> ⊢ ∑' (a : α), (fun x => ∑ i ∈ s, W i x) a * A.ap f a ^ 2 ≤ ∑' (a : α), (fun x => ∑ i ∈ s, w i x) a * f a ^ 2
  simp only [sum_mul]
  --> ⊢ ∑' (a : α), ∑ i ∈ s, W i a * A.ap f a ^ 2 ≤ ∑' (a : α), ∑ i ∈ s, w i a * f a ^ 2
  rw [Summable.tsum_finsetSum fun _ _ => by fs, Summable.tsum_finsetSum fun _ _ => by fs]
  --> ⊢ ∑ i ∈ s, ∑' (b : α), W i b * A.ap f b ^ 2 ≤ ∑ i ∈ s, ∑' (b : α), w i b * f b ^ 2
  exact sum_le_sum fun i hi => h i hi f hf
lemma Con.cut (h : Con A q Q) (P : α → Prop) [DecidablePred P] (hQ : ∀ a, 0 ≤ Q a) (hr : ∀ a, 0 ≤ r a)
    (k : ∀ a, P a → ∀ j ∈ A.J, q (A.p j a) ≤ r (A.p j a)) : Con A r fun a => if P a then Q a else 0 := fun f hf => by
  --> ⊢ ∑' (a : α), (fun a => if P a then Q a else 0) a * A.ap f a ^ 2 ≤ ∑' (a : α), r a * f a ^ 2
  have g : FS fun x => (if q x ≤ r x then 1 else 0) * f x := by fs
  refine le_trans ?_ ((h _ g).trans ?_) <;> refine Summable.tsum_le_tsum (fun a => ?_) (by fs) (by fs)
  --> a : α  ⊢ … ≤ Q a * A.ap (fun x => (if q x ≤ r x then 1 else 0) * f x) a ^ 2
  · dsimp only; split_ifs with e
    --> e : P a  ⊢ Q a * A.ap f a ^ 2 ≤ Q a * A.ap (fun x => (if q x ≤ r x then 1 else 0) * f x) a ^ 2
    · apply le_of_eq; congr 2; /-> ⊢ A.ap f a = A.ap (fun x => (if q x ≤ r x then 1 else 0) * f x) a -/ exact sum_congr rfl fun j hj => by simp [k a e j hj]
    --> e : ¬P a  ⊢ 0 * A.ap f a ^ 2 ≤ Q a * A.ap (fun x => (if q x ≤ r x then 1 else 0) * f x) a ^ 2
    · rw [zero_mul]; /-> ⊢ 0 ≤ Q a * A.ap (fun x => (if q x ≤ r x then 1 else 0) * f x) a ^ 2 -/ exact mul_nonneg (hQ a) (sq_nonneg _)
  --> a : α  ⊢ q a * ((if q a ≤ r a then 1 else 0) * f a) ^ 2 ≤ r a * f a ^ 2
  · split_ifs with e <;> nlinarith [hr a, sq_nonneg (f a)]
lemma IC.t {B : Flt β} {r R} (h : IC A q Q) (k : IC B r R) : IC (A.t B) (fun x => q x.1 * r x.2) (fun x => Q x.1 * R x.2) := by
  refine ⟨fun x => mul_pos (h.a _) (k.a _), fun x => mul_pos (h.b _) (k.b _), fun F hF => ?_⟩
  --> F : α × β → ℝ;  hF : FS F
  --> ⊢ ∑' (a : α × β), (fun x => (Q x.1 * R x.2)⁻¹) a * (A.t B).ap F a ^ 2 ≤ ∑' (a : α × β), (fun x => (q x.1 * r x.2)⁻¹) a * F a ^ 2
  rw [Flt.t_ap]
  --> ⊢ ∑' (a : α × β), (fun x => (Q x.1 * R x.2)⁻¹) a * A.l (B.r F) a ^ 2 ≤ …
  trans ∑' x, (q x.1 * R x.2)⁻¹ * B.r F x ^ 2
  --> ⊢ … ≤ ∑' (x : α × β), (q x.1 * R x.2)⁻¹ * B.r F x ^ 2
  · refine liftL (by fs) (by fs) fun b => ?_
    --> b : β
    --> ⊢ ∑' (a : α), (fun x => (Q x.1 * R x.2)⁻¹) (a, b) * A.l (B.r F) (a, b) ^ 2 ≤ ∑' (a : α), (q (a, b).1 * R (a, b).2)⁻¹ * B.r F (a, b) ^ 2
    simp only [mul_inv_rev]; /-> ⊢ ∑' (a : α), (R b)⁻¹ * (Q a)⁻¹ * A.l (B.r F) (a, b) ^ 2 ≤ ∑' (a : α), (R b)⁻¹ * (q a)⁻¹ * B.r F (a, b) ^ 2 -/ exact h.c.smul (inv_pos.2 (k.b b)).le _ (hF.r.sl b)
  --> ⊢ ∑' (x : α × β), (q x.1 * R x.2)⁻¹ * B.r F x ^ 2 ≤ ∑' (a : α × β), (fun x => (q x.1 * r x.2)⁻¹) a * F a ^ 2
  · refine liftR (by fs) (by fs) fun b => ?_
    --> b : α
    --> ⊢ ∑' (b_1 : β), (q (b, b_1).1 * R (b, b_1).2)⁻¹ * B.r F (b, b_1) ^ 2 ≤ ∑' (b_1 : β), (fun x => (q x.1 * r x.2)⁻¹) (b, b_1) * F (b, b_1) ^ 2
    simp only [mul_inv]; /-> ⊢ ∑' (b_1 : β), (q b)⁻¹ * (R b_1)⁻¹ * B.r F (b, b_1) ^ 2 ≤ ∑' (b_1 : β), (q b)⁻¹ * (r b_1)⁻¹ * F (b, b_1) ^ 2 -/ exact k.c.smul (inv_pos.2 (h.a b)).le _ (hF.sr b)
lemma IC.add (h : IC A q Q) (k : IC A r R) : IC A (fun x => q x + r x) (fun x => Q x + R x) := by
  refine ⟨fun x => add_pos (h.a _) (k.a _), fun x => add_pos (h.b _) (k.b _), fun f hf => ?_⟩
  --> f : α → ℝ;  hf : FS f
  --> ⊢ ∑' (a : α), (fun x => (Q x + R x)⁻¹) a * A.ap f a ^ 2 ≤ ∑' (a : α), (fun x => (q x + r x)⁻¹) a * f a ^ 2
  have := add_le_add (h.c (fun x => q x / (q x + r x) * f x) (by fs)) (k.c (fun x => r x / (q x + r x) * f x) (by fs))
  --> this : ∑' (a : α), (fun x => (Q x)⁻¹) a * A.ap (fun x => q x / (q x + r x) * f x) a ^ 2 + ∑' (a : α), (fun x => (R x)⁻¹) a * A.ap (fun x => r x / (q x + r x) * f x) a ^ 2 ≤ ∑' (a : α), (fun x => (q x)⁻¹) a * (q a / (q a + r a) * f a) ^ 2 + ∑' (a : α), (fun x => (r x)⁻¹) a * (r a / (q a + r a) * f a) ^ 2
  rw [← Summable.tsum_add (by fs) (by fs), ← Summable.tsum_add (by fs) (by fs)] at this
  --> this : ∑' (b : α), ((fun x => (Q x)⁻¹) b * A.ap (fun x => q x / (q x + r x) * f x) b ^ 2 + (fun x => (R x)⁻¹) b * A.ap (fun x => r x / (q x + r x) * f x) b ^ 2) ≤ ∑' (b : α), ((fun x => (q x)⁻¹) b * (q b / (q b + r b) * f b) ^ 2 + (fun x => (r x)⁻¹) b * (r b / (q b + r b) * f b) ^ 2)
  refine le_trans (Summable.tsum_le_tsum (fun a => ?_) (by fs) (by fs)) (this.trans_eq (tsum_congr fun x => ?_))
  --> a : α
  --> ⊢ … ≤ (fun x => (Q x)⁻¹) a * A.ap (fun x => q x / (q x + r x) * f x) a ^ 2 + (fun x => (R x)⁻¹) a * A.ap (fun x => r x / (q x + r x) * f x) a ^ 2
  · have e : A.ap f a = A.ap (fun x => q x / (q x + r x) * f x) a + A.ap (fun x => r x / (q x + r x) * f x) a := by
      simp only [Flt.ap, ← sum_add_distrib]; congr! 1 with j
      --> j : A.ι;  a✝ : j ∈ A.J
      --> ⊢ A.c j * f (A.p j a) = A.c j * (q (A.p j a) / (q (A.p j a) + r (A.p j a)) * f (A.p j a)) + A.c j * (r (A.p j a) / (q (A.p j a) + r (A.p j a)) * f (A.p j a))
      have := h.a (A.p j a); have := k.a (A.p j a); /-> this✝ : 0 < q (A.p j a);  this : 0 < r (A.p j a) -/ field_simp
    rw [e]; generalize A.ap _ a = u; generalize A.ap _ a = v
    --> u v : ℝ
    --> ⊢ (fun x => (Q x + R x)⁻¹) a * (u + v) ^ 2 ≤ (fun x => (Q x)⁻¹) a * u ^ 2 + (fun x => (R x)⁻¹) a * v ^ 2
    have := h.b a; have := k.b a; dsimp only; field_simp; /-> this✝ : 0 < Q a;  this : 0 < R a  ⊢ Q a * R a * (u + v) ^ 2 ≤ (Q a + R a) * (R a * u ^ 2 + Q a * v ^ 2) -/ nlinarith only [sq_nonneg (u * R a - v * Q a)]
  --> x : α
  --> ⊢ (fun x => (q x)⁻¹) x * (q x / (q x + r x) * f x) ^ 2 + (fun x => (r x)⁻¹) x * (r x / (q x + r x) * f x) ^ 2 = (fun x => (q x + r x)⁻¹) x * f x ^ 2
  · have := h.a x; have := k.a x; /-> this✝ : 0 < q x;  this : 0 < r x -/ field_simp
lemma IC.sum (n : ℕ) {q Q : ℕ → α → ℝ} (h : ∀ i ≤ n, IC A (q i) (Q i)) : IC A (fun x => ∑ i ∈ range (n + 1), q i x) (fun x => ∑ i ∈ range (n + 1), Q i x) := by
  induction n with
  --> h : ∀ i ≤ 0, IC A (q i) (Q i)
  --> ⊢ IC A (fun x => ∑ i ∈ range (0 + 1), q i x) fun x => ∑ i ∈ range (0 + 1), Q i x
  | zero => simpa using h
  --> ih : (∀ i ≤ n, IC A (q i) (Q i)) → IC A (fun x => ∑ i ∈ range (n + 1), q i x) fun x => ∑ i ∈ range (n + 1), Q i x
  --> h : ∀ i ≤ n + 1, IC A (q i) (Q i)
  --> ⊢ IC A (fun x => ∑ i ∈ range (n + 1 + 1), q i x) fun x => ∑ i ∈ range (n + 1 + 1), Q i x
  | succ n ih => simp only [sum_range_succ _ (n + 1)]; /-> ⊢ IC A (fun x => ∑ i ∈ range (n + 1), q i x + q (n + 1) x) fun x => ∑ i ∈ range (n + 1), Q i x + Q (n + 1) x -/ exact (ih fun i _ => h i (by omega)).add (h _ le_rfl)
end

def qf (n : ℕ) (z : ℕ → ℝ) (Q : ℕ → ℕ → ℝ) := ∑ i ∈ range n, ∑ j ∈ range n, z i * Q i j * z j
def lf (n : ℕ) (z a : ℕ → ℝ) := ∑ i ∈ range n, a i * z i
section
variable (n : ℕ) (z : ℕ → ℝ)
lemma qf_add (A B : ℕ → ℕ → ℝ) : qf n z (fun i j => A i j + B i j) = qf n z A + qf n z B := by simp [qf, mul_add, add_mul, sum_add_distrib]
lemma qf_sub (A B : ℕ → ℕ → ℝ) : qf n z (fun i j => A i j - B i j) = qf n z A - qf n z B := by simp [qf, mul_sub, sub_mul]
lemma qf_sum (s : Finset ℕ) (A : ℕ → ℕ → ℕ → ℝ) : qf n z (fun i j => ∑ k ∈ s, A k i j) = ∑ k ∈ s, qf n z (A k) := by
  simp only [qf, mul_sum, sum_mul, sum_comm (s := range n) (t := s)]
lemma qf_smul (c : ℝ) (A : ℕ → ℕ → ℝ) : qf n z (fun i j => c * A i j) = c * qf n z A := by simp only [qf, mul_sum]; congr! 2; ring
lemma qf_mul (a b : ℕ → ℝ) : qf n z (fun i j => a i * b j) = lf n z a * lf n z b := by simp only [qf, lf, sum_mul_sum]; congr! 2; ring
lemma lf_sub (a b : ℕ → ℝ) : lf n z (fun i => a i - b i) = lf n z a - lf n z b := by simp [lf, sub_mul]
lemma lf_smul (c : ℝ) (a : ℕ → ℝ) : lf n z (fun i => c * a i) = c * lf n z a := by simp [lf, mul_sum, mul_assoc]
lemma lf_sum (s : Finset ℕ) (A : ℕ → ℕ → ℝ) : lf n z (fun i => ∑ k ∈ s, A k i) = ∑ k ∈ s, lf n z (A k) := by
  simp only [lf, sum_mul]; exact sum_comm
lemma lf_dl (i : ℕ) : lf n z (dl i) = if i < n then z i else 0 := by simp [lf, dl]
lemma lf_d (i : ℕ) (h : i < n) : lf n z (dl i) = z i := by simp [lf_dl, h]
lemma lf_0 : lf n z (fun _ => 0) = 0 := by simp [lf]
end
lemma sum_rm (m n : ℕ) (f : ℕ → ℝ) : ∑ x ∈ range (m * n), f x = ∑ t ∈ range n, ∑ j ∈ range m, f (m * t + j) := by
  induction n with
  | zero => simp
  | succ n ih => rw [Nat.mul_succ, sum_range_add, ih, sum_range_succ]
lemma blocks (m : ℕ) [NeZero m] (o : ℤ) {f : ℤ → ℝ} (h : FS f) : HasSum (fun c : ℤ => ∑ j ∈ range m, f (m * c + j + o)) (∑' x, f x) := by
  refine (((Int.divModEquiv m).symm.trans (Equiv.addRight o)).hasSum_iff.2 h.sm.hasSum).prod_fiberwise fun c => ?_
  --> c : ℤ
  --> ⊢ HasSum (fun c_1 => (f ∘ ⇑((Int.divModEquiv m).symm.trans (Equiv.addRight o))) (c, c_1)) (∑ j ∈ range m, f (↑m * c + ↑j + o))
  rw [sum_range]; /-> ⊢ HasSum … (∑ i, f (↑m * c + ↑↑i + o)) -/ simp [mul_comm, hasSum_fintype]
def rA (I O : ℕ) (F : ℕ → ℕ → ℕ → ℝ) (r i : ℕ) := if i < I then F (r / O) (r % O) i else dl (I + (r + O)) i
lemma kyp (I O T : ℕ) (hO : 0 < O) (F : ℕ → ℕ → ℕ → ℝ) (B Q : ℕ → ℕ → ℝ)
    (h : psd (I + T * O) fun i j => Q i j + ∑ r ∈ range (T * O), (rA I O F r i * ∑ s ∈ range (T * O), B r s * rA I O F s j -
      dl (I + r) i * ∑ s ∈ range (T * O), B r s * dl (I + s) j))
    (v : ℤ → ℕ → ℝ) (hv : ∀ j, FS fun c => v c j) {g : ℤ → ℝ} {G} (hg : HasSum g G)
    (k : ∀ c (z : ℕ → ℝ), (∀ j < I, z j = v c j) → (∀ o < O, z (I + o) = ∑ t ∈ range T, ∑ j ∈ range I, F t o j * v (c + 1 + t) j) → qf (I + T * O) z Q = g c) : 0 ≤ G := by
  let s (c : ℤ) (r : ℕ) := ∑ t ∈ range (T - r / O), ∑ j ∈ range I, F (r / O + t) (r % O) j * v (c + t) j
  let b (c : ℤ) := ∑ r ∈ range (T * O), s c r * ∑ r' ∈ range (T * O), B r r' * s c r'
  have hb : FS b := .sum fun _ => .mul <| .sum fun _ => .mul <| .sum fun t => .sum fun j => .mul <| (hv j).comp (add_left_injective _)
  have := hg.add (hb.sm.hasSum.sub ((Equiv.addRight (1:ℤ)).hasSum_iff.2 hb.sm.hasSum))
  --> this : HasSum (fun b_1 => g b_1 + (b b_1 - (b ∘ ⇑(Equiv.addRight 1)) b_1)) (G + (∑' (b_1 : ℤ), b b_1 - ∑' (b_1 : ℤ), b b_1))
  rw [sub_self, add_zero] at this
  --> this : HasSum (fun b_1 => g b_1 + (b b_1 - (b ∘ ⇑(Equiv.addRight 1)) b_1)) G
  refine this.nonneg fun c => ?_
  --> c : ℤ  ⊢ 0 ≤ g c + (b c - (b ∘ ⇑(Equiv.addRight 1)) c)
  let z (i : ℕ) := if i < I then v c i else s (c + 1) (i - I)
  have h : 0 ≤ qf _ z _ := h z
  --> h : 0 ≤ qf (I + T * O) z …
  simp only [qf_add, qf_sum, qf_sub, qf_mul, lf_sum, lf_smul] at h
  --> h : 0 ≤ qf (I + T * O) z Q + ∑ x ∈ range (T * O), (lf (I + T * O) z (rA I O F x) * ∑ x_1 ∈ range (T * O), B x x_1 * lf (I + T * O) z (rA I O F x_1) - lf (I + T * O) z (dl (I + x)) * ∑ x_1 ∈ range (T * O), B x x_1 * lf (I + T * O) z (dl (I + x_1)))
  rw [k c z (by simp +contextual [z]) fun o ho => by simp [z, s, Nat.div_eq_of_lt ho, Nat.mod_eq_of_lt ho]] at h
  --> h : 0 ≤ g c + ∑ x ∈ range (T * O), (lf (I + T * O) z (rA I O F x) * ∑ x_1 ∈ range (T * O), B x x_1 * lf (I + T * O) z (rA I O F x_1) - lf (I + T * O) z (dl (I + x)) * ∑ x_1 ∈ range (T * O), B x x_1 * lf (I + T * O) z (dl (I + x_1)))
  have a1 (r : ℕ) (hr : r ∈ range (T * O)) : lf (I + T * O) z (dl (I + r)) = s (c + 1) r := by simp [lf_dl, mem_range.1 hr, z]
  have a2 (r : ℕ) (hr : r ∈ range (T * O)) : lf (I + T * O) z (rA I O F r) = s c r := by
    have e : T - r / O = T - (r / O + 1) + 1 := by have := (Nat.div_lt_iff_lt_mul hO).2 (mem_range.1 hr); /-> this : r / O < T -/ omega
    simp only [s]; rw [lf, sum_range_add, e, sum_range_succ', add_comm]
    --> ⊢ ∑ x ∈ range (T * O), rA I O F r (I + x) * z (I + x) + ∑ x ∈ range I, rA I O F r x * z x = ∑ k ∈ range (T - (r / O + 1)), ∑ j ∈ range I, F (r / O + (k + 1)) (r % O) j * v (c + ↑(k + 1)) j + ∑ j ∈ range I, F (r / O + 0) (r % O) j * v (c + ↑0) j
    congr 1
    --> ⊢ ∑ x ∈ range (T * O), rA I O F r (I + x) * z (I + x) = ∑ k ∈ range (T - (r / O + 1)), ∑ j ∈ range I, F (r / O + (k + 1)) (r % O) j * v (c + ↑(k + 1)) j
    · simp [rA, dl, z, s, hO, add_assoc, add_comm (1:ℕ), add_comm (1:ℤ)]
      --> ⊢ T * O ≤ r + O → 0 = ∑ x ∈ range (T - (r / O + 1)), ∑ x_1 ∈ range I, F (r / O + (x + 1)) (r % O) x_1 * v (c + (↑x + 1)) x_1
      intro h
      --> h : T * O ≤ r + O
      have := (Nat.le_div_iff_mul_le hO).2 h
      --> this : T ≤ (r + O) / O
      rw [Nat.add_div_right _ hO] at this
      --> this : T ≤ r / O + 1
      simp [Nat.sub_eq_zero_of_le this]
    --> ⊢ ∑ x ∈ range I, rA I O F r x * z x = ∑ j ∈ range I, F (r / O + 0) (r % O) j * v (c + ↑0) j
    · exact sum_congr rfl (by simp +contextual [rA, z])
  simp +contextual only [a1, a2] at h
  --> h : 0 ≤ g c + ∑ x ∈ range (T * O), (s c x * ∑ x_1 ∈ range (T * O), B x x_1 * s c x_1 - s (c + 1) x * ∑ x_1 ∈ range (T * O), B x x_1 * s (c + 1) x_1)
  rwa [sum_sub_distrib] at h

@[reducible] def Ga : Flt ℤ := ⟨ℕ, range 512, fe, fun j a => 32 * a + j - 256, fun j a b => by simp⟩
@[reducible] def Df (s : ℕ) : Flt ℤ := ⟨ℕ, range 17, fd s, fun j a => a + j - 8, fun j a b => by simp⟩
@[reducible] def Pf : Flt ℤ := ⟨ℕ, range 2, fun j => -(224 / 10.85) * sgn j, fun j a => a + j, fun j a b => by simp⟩
lemma Pf_ap (f x) : Pf.ap f x = 224 / 10.85 * (f (x + 1) - f x) := by simp [Flt.ap, sum_range_succ, sgn]; /-> ⊢ -(224 / 10.85 * f x) + 224 / 10.85 * f (x + 1) = 224 / 10.85 * (f (x + 1) - f x) -/ ring
open Real
lemma tilt (H : FactsL) {f i : ℕ} (hf : f < 19) (hi : i < 7) : IC Ga (fun x => exp (kap f i * x)) fun a => eta f i * exp (kap f i * (32 * a)) := by
  obtain ⟨h, p⟩ := H.tilt f hf i hi
  --> h : psd 48 fun i_1 j => ∑ x ∈ range 32, eta f i * (dl x i_1 * dl x j) - dl 32 i_1 * dl 32 j + ∑ r ∈ range 16, (tA f i r i_1 * ∑ s ∈ range 16, tB (7 * f + i) r s * tA f i s j - dl (32 + r) i_1 * ∑ s ∈ range 16, tB (7 * f + i) r s * dl (32 + s) j)
  --> p : 0 < eta f i
  refine ⟨fun _ => by positivity, fun _ => by positivity, fun u hu => ?_⟩
  --> u : ℤ → ℝ;  hu : FS u
  --> ⊢ ∑' (a : ℤ), (fun x => (eta f i * rexp (kap f i * (32 * ↑x)))⁻¹) a * Ga.ap u a ^ 2 ≤ ∑' (a : ℤ), (fun x => (rexp (kap f i * ↑x))⁻¹) a * u a ^ 2
  let w (x : ℤ) := exp (-kap f i * x / 2) * u x
  have hw : FS w := hu.mul
  have := kyp 32 1 16 one_pos (tF (kap f i)) _ _ h (fun c j => w (32 * c + j + -256)) (fun j => hw.comp fun a b => by simp)
    (((blocks 32 (-256) hw.sq).mul_left (eta f i)).sub (blocks 1 1 (f := fun a => (exp (-kap f i * (32 * a) / 2) * Ga.ap u a) ^ 2) (by fs))) fun c z h1 h2 => by
      --> c : ℤ;  z : ℕ → ℝ;  h1 : ∀ j < 32, z j = w (32 * c + ↑j + -256)
      --> h2 : ∀ o < 1, z (32 + o) = ∑ t ∈ range 16, ∑ j ∈ range 32, tF (kap f i) t o j * w (32 * (c + 1 + ↑t) + ↑j + -256)
      --> ⊢ (qf (32 + 16 * 1) z fun i_1 j => ∑ x ∈ range 32, eta f i * (dl x i_1 * dl x j) - dl 32 i_1 * dl 32 j) = eta f i * ∑ j ∈ range 32, w (↑32 * c + ↑j + -256) ^ 2 - ∑ j ∈ range 1, (rexp (-kap f i * (32 * ↑(↑1 * c + ↑j + 1)) / 2) * Ga.ap u (↑1 * c + ↑j + 1)) ^ 2
      simp only [qf_sub, qf_sum, qf_smul]; simp only [qf_mul]
      --> ⊢ ∑ x ∈ range 32, eta f i * (lf (32 + 16 * 1) z (dl x) * lf (32 + 16 * 1) z (dl x)) - lf (32 + 16 * 1) z (dl 32) * lf (32 + 16 * 1) z (dl 32) = …
      congr 1
      --> ⊢ ∑ x ∈ range 32, eta f i * (lf (32 + 16 * 1) z (dl x) * lf (32 + 16 * 1) z (dl x)) = eta f i * ∑ j ∈ range 32, w (↑32 * c + ↑j + -256) ^ 2
      · rw [mul_sum]; refine sum_congr rfl fun j hj => ?_
        --> j : ℕ;  hj : j ∈ range 32
        --> ⊢ eta f i * (lf (32 + 16 * 1) z (dl j) * lf (32 + 16 * 1) z (dl j)) = eta f i * w (↑32 * c + ↑j + -256) ^ 2
        rw [mem_range] at hj; rw [lf_d _ _ _ (by omega), h1 j hj, sq]; /-> hj : j < 32  ⊢ eta f i * (w (32 * c + ↑j + -256) * w (32 * c + ↑j + -256)) = eta f i * (w (↑32 * c + ↑j + -256) * w (↑32 * c + ↑j + -256)) -/ rfl
      --> ⊢ lf (32 + 16 * 1) z (dl 32) * lf (32 + 16 * 1) z (dl 32) = ∑ j ∈ range 1, (rexp (-kap f i * (32 * ↑(↑1 * c + ↑j + 1)) / 2) * Ga.ap u (↑1 * c + ↑j + 1)) ^ 2
      · rw [lf_d _ _ _ (by omega), h2 0 one_pos, ← sq, sum_range_one, Flt.ap, mul_sum]; dsimp only
        --> ⊢ (∑ t ∈ range 16, ∑ j ∈ range 32, tF (kap f i) t 0 j * w (32 * (c + 1 + ↑t) + ↑j + -256)) ^ 2 = (∑ i_1 ∈ range 512, rexp (-kap f i * (32 * ↑(↑1 * c + ↑0 + 1)) / 2) * (fe i_1 * u (32 * (↑1 * c + ↑0 + 1) + ↑i_1 - 256))) ^ 2
        rw [sum_rm 32 16]; congr 1; refine sum_congr rfl fun t _ => sum_congr rfl fun j _ => ?_
        --> t : ℕ;  x✝¹ : t ∈ range 16;  j : ℕ;  x✝ : j ∈ range 32
        --> ⊢ … = … * (fe (32 * t + j) * u (32 * (↑1 * c + ↑0 + 1) + ↑(32 * t + j) - 256))
        simp only [tF, w]; rw [← mul_assoc, mul_assoc (fe _), ← exp_add]; push_cast; /-> ⊢ fe (32 * t + j) * rexp (kap f i * (32 * ↑t + ↑j - 256) / 2 + -kap f i * (32 * (↑c + 1 + ↑t) + ↑j + -256) / 2) * u (32 * (c + 1 + ↑t) + ↑j + -256) = rexp (-kap f i * (32 * (1 * ↑c + 0 + 1)) / 2) * (fe (32 * t + j) * u (32 * (1 * c + 0 + 1) + (32 * ↑t + ↑j) - 256)) -/ ring_nf
  --> this : 0 ≤ eta f i * ∑' (x : ℤ), w x ^ 2 - ∑' (x : ℤ), (rexp (-kap f i * (32 * ↑x) / 2) * Ga.ap u x) ^ 2
  have e (x : ℝ) : exp (-kap f i * x / 2) ^ 2 = (exp (kap f i * x))⁻¹ := by rw [sq, ← exp_add, ← exp_neg]; /-> ⊢ rexp (-kap f i * x / 2 + -kap f i * x / 2) = rexp (-(kap f i * x)) -/ ring_nf
  simp only [w, mul_pow, e] at this
  --> this : 0 ≤ eta f i * ∑' (x : ℤ), (rexp (kap f i * ↑x))⁻¹ * u x ^ 2 - ∑' (x : ℤ), (rexp (kap f i * (32 * ↑x)))⁻¹ * Ga.ap u x ^ 2
  simp only [mul_inv, mul_assoc, tsum_mul_left]
  --> ⊢ (eta f i)⁻¹ * ∑' (x : ℤ), (rexp (kap f i * (32 * ↑x)))⁻¹ * Ga.ap u x ^ 2 ≤ ∑' (a : ℤ), (rexp (kap f i * ↑a))⁻¹ * u a ^ 2
  rw [inv_mul_le_iff₀ p]; /-> ⊢ … ≤ eta f i * … -/ linarith
lemma flat (H : FactsL) : IC Ga (fun _ => 1) fun _ => 1 := by
  simpa [kap, H.flat.1, H.flat.2] using tilt H (f := 18) (i := 0) (by omega) (by omega)

def UU (a b : ℝ) (x : ℤ) := a * cos (π / 112 * x) + b * sin (π / 112 * x)
lemma UU_per (a b : ℝ) {x y : ℤ} (h : 224 ∣ x - y) : UU a b x = UU a b y := by
  obtain ⟨k, h⟩ := h
  --> k : ℤ;  h : x - y = 224 * k
  have : π / 112 * x = π / 112 * y + k * (2 * π) := by rw [eq_add_of_sub_eq h]; push_cast; /-> ⊢ π / 112 * (224 * ↑k + ↑y) = π / 112 * ↑y + ↑k * (2 * π) -/ ring
  simp only [UU, this, cos_add_int_mul_two_pi, sin_add_int_mul_two_pi]
def One (U : ℤ → ℝ) (ψ χ : ℤ → ℝ) := ∑' a, (1 / 3 * kk (Ga.ap χ a) ((Df 0).ap (Ga.ap ψ) a) + (Df 1).ap (Ga.ap ψ) a ^ 2 + (U (32 * a) - 0.000006) * Ga.ap ψ a ^ 2) ≤
  ∑' x, (1 / 3 * kk (Pf.ap ψ x) (χ x) + U x * ψ x ^ 2)
lemma one0 (H : FactsL) {ψ χ} (h1 : FS ψ) (h2 : FS χ) (v : ℕ) (hv : v < 4) : One (fun x => UU (0.136 * sgn (v / 2)) (0.136 * sgn (v % 2)) x - 0.559994) ψ χ := by
  rw [One, ← sub_nonneg]
  --> ⊢ 0 ≤ ∑' (x : ℤ), (1 / 3 * kk (Pf.ap ψ x) (χ x) + (… - 0.559994) * ψ x ^ 2) - ∑' (a : ℤ), (1 / 3 * kk (Ga.ap χ a) ((Df 0).ap (Ga.ap ψ) a) + (Df 1).ap (Ga.ap ψ) a ^ 2 + (UU (0.136 * sgn (v / 2)) (0.136 * sgn (v % 2)) (32 * a) - 0.559994 - 6e-6) * Ga.ap ψ a ^ 2)
  refine kyp 448 29 6 (by omega) kF (kB v) (kQ v) (H.kin v hv) (fun c j => if j < 224 then ψ (224 * c + j + -512) else χ (224 * c + (j - 224 : ℕ) + -512))
    (fun j => ?_) ((blocks 224 (-512) (by fs)).sub (blocks 7 7 (by fs))) fun c z z1 z2 => ?_
  --> j : ℕ  ⊢ FS fun c => if j < 224 then ψ (224 * c + ↑j + -512) else χ (224 * c + ↑(j - 224) + -512)
  · split_ifs; /-> h✝ : j < 224  ⊢ FS fun c => ψ (224 * c + ↑j + -512) -/ exacts [h1.comp fun a b => by simp, h2.comp fun a b => by simp]
  --> c : ℤ;  z : ℕ → ℝ
  --> z1 : ∀ j < 448, z j = if j < 224 then ψ (224 * c + ↑j + -512) else χ (224 * c + ↑(j - 224) + -512)
  --> z2 : ∀ o < 29, z (448 + o) = ∑ t ∈ range 6, ∑ j ∈ range 448, kF t o j * if j < 224 then ψ (224 * (c + 1 + ↑t) + ↑j + -512) else χ (224 * (c + 1 + ↑t) + ↑(j - 224) + -512)
  --> ⊢ (long)
  have z3 (o : ℕ) (ho : o < 29) : z (448 + o) = lf 1344 (fun x => ψ (224 * c + x - 288)) (fun x => kP o x) + lf 1344 (fun x => χ (224 * c + x - 288)) (fun x => kC o x) := by
    rw [z2 o ho, lf, lf, sum_rm 224 6, sum_rm 224 6, ← sum_add_distrib]
    --> ⊢ (∑ t ∈ range 6, ∑ j ∈ range 448, kF t o j * if j < 224 then ψ (224 * (c + 1 + ↑t) + ↑j + -512) else χ (224 * (c + 1 + ↑t) + ↑(j - 224) + -512)) = ∑ x ∈ range 6, (∑ j ∈ range 224, kP o (224 * x + j) * ψ (224 * c + ↑(224 * x + j) - 288) + ∑ j ∈ range 224, kC o (224 * x + j) * χ (224 * c + ↑(224 * x + j) - 288))
    refine sum_congr rfl fun t _ => ?_
    --> t : ℕ;  x✝ : t ∈ range 6
    --> ⊢ (∑ j ∈ range 448, …) = ∑ j ∈ range 224, kP o (224 * t + j) * ψ (224 * c + ↑(224 * t + j) - 288) + ∑ j ∈ range 224, kC o (224 * t + j) * χ (224 * c + ↑(224 * t + j) - 288)
    rw [sum_range_add _ 224 224]
    --> ⊢ ((∑ x ∈ range 224, kF t o x * if x < 224 then ψ (224 * (c + 1 + ↑t) + ↑x + -512) else χ (224 * (c + 1 + ↑t) + ↑(x - 224) + -512)) + ∑ x ∈ range 224, kF t o (224 + x) * if 224 + x < 224 then ψ (224 * (c + 1 + ↑t) + ↑(224 + x) + -512) else χ (224 * (c + 1 + ↑t) + ↑(224 + x - 224) + -512)) = …
    refine congrArg₂ _ ?_ ?_ <;> refine sum_congr rfl fun j hj => ?_ <;> simp [kF, mem_range.1 hj] <;> left <;> congr 1 <;> ring
  have g (f : ℤ → ℝ) (a : ℕ) (ha : a < 23) : lf 1344 (fun x => f (224 * c + x - 288)) (kG a) = Ga.ap f (7 * c + a - 1) := by
    unfold kG; rw [lf_sum, Flt.ap]
    --> ⊢ (∑ k ∈ range 512, lf 1344 (fun x => f (224 * c + ↑x - 288)) fun x => fe k * dl (32 * a + k) x) = ∑ j ∈ Ga.J, Ga.c j * f (Ga.p j (7 * c + ↑a - 1))
    refine sum_congr rfl fun j hj => ?_
    --> j : ℕ;  hj : j ∈ Ga.J
    --> ⊢ (lf 1344 (fun x => f (224 * c + ↑x - 288)) fun x => fe j * dl (32 * a + j) x) = …
    rw [mem_range] at hj; rw [lf_smul, lf_d _ _ _ (by omega)]; congr 2; push_cast; /-> hj : j < 512  ⊢ 224 * c + (32 * ↑a + ↑j) - 288 = 32 * (7 * c + ↑a - 1) + ↑j - 256 -/ ring
  have zd (s a : ℕ) (hs : s < 2) (ha : a < 7) : z (448 + 7 * s + a) = (Df s).ap (Ga.ap ψ) (7 * c + a + 7) := by
    rw [add_assoc, z3 _ (by omega)]
    --> ⊢ ((lf 1344 (fun x => ψ (224 * c + ↑x - 288)) fun x => kP (7 * s + a) x) + lf 1344 (fun x => χ (224 * c + ↑x - 288)) fun x => kC (7 * s + a) x) = …
    simp (disch := omega) only [kP, kC, if_pos, if_neg, lf_0, add_zero, lf_sum, lf_smul]
    --> ⊢ ∑ x ∈ range 17, fd ((7 * s + a) / 7) x * lf 1344 (fun x => ψ (224 * c + ↑x - 288)) (kG ((7 * s + a) % 7 + x)) = …
    rw [Flt.ap]; refine sum_congr rfl fun j hj => ?_
    --> j : ℕ;  hj : j ∈ (Df s).J
    --> ⊢ fd ((7 * s + a) / 7) j * lf 1344 (fun x => ψ (224 * c + ↑x - 288)) (kG ((7 * s + a) % 7 + j)) = (Df s).c j * Ga.ap ψ ((Df s).p j (7 * c + ↑a + 7))
    rw [mem_range] at hj; rw [g _ _ (by omega)]; dsimp only; /-> hj : j < 17  ⊢ fd ((7 * s + a) / 7) j * Ga.ap ψ (7 * c + ↑((7 * s + a) % 7 + j) - 1) = fd s j * Ga.ap ψ (7 * c + ↑a + 7 + ↑j - 8) -/ congr 2 <;> omega
  have zu (a : ℕ) (ha : a < 7) : z (462 + a) = Ga.ap ψ (7 * c + a + 7) := by
    rw [add_assoc 448 14, z3 _ (by omega)]
    --> ⊢ ((lf 1344 (fun x => ψ (224 * c + ↑x - 288)) fun x => kP (14 + a) x) + lf 1344 (fun x => χ (224 * c + ↑x - 288)) fun x => kC (14 + a) x) = Ga.ap ψ (7 * c + ↑a + 7)
    simp (disch := omega) only [kP, kC, if_pos, if_neg, lf_0, add_zero, g]; congr 1; /-> ⊢ 7 * c + ↑((14 + a) % 7 + 8) - 1 = 7 * c + ↑a + 7 -/ omega
  have zw (a : ℕ) (ha : a < 7) : z (469 + a) = Ga.ap χ (7 * c + a + 7) := by
    rw [add_assoc 448 21, z3 _ (by omega)]
    --> ⊢ ((lf 1344 (fun x => ψ (224 * c + ↑x - 288)) fun x => kP (21 + a) x) + lf 1344 (fun x => χ (224 * c + ↑x - 288)) fun x => kC (21 + a) x) = Ga.ap χ (7 * c + ↑a + 7)
    simp (disch := omega) only [kP, kC, if_pos, if_neg, lf_0, zero_add, g]; congr 1; /-> ⊢ 7 * c + ↑((21 + a) % 7 + 8) - 1 = 7 * c + ↑a + 7 -/ omega
  have zp (x : ℕ) (hx : x < 224) : lf 622 z (kp x) = Pf.ap ψ (224 * c + x + -512) := by
    unfold kp; rw [Pf_ap, lf_smul, lf_sub, lf_d _ _ x (by omega), z1 x (by omega), if_pos hx]
    --> ⊢ 224 / 10.85 * (lf 622 z (dl (if x < 223 then x + 1 else 476)) - ψ (224 * c + ↑x + -512)) = 224 / 10.85 * (ψ (224 * c + ↑x + -512 + 1) - ψ (224 * c + ↑x + -512))
    refine congrArg (fun t : ℝ => 224 / 10.85 * (t - ψ (224 * c + x + -512))) ?_; split_ifs <;> rw [lf_d _ _ _ (by omega)]
    --> h✝ : x < 223  ⊢ z (x + 1) = ψ (224 * c + ↑x + -512 + 1)
    · rw [z1 _ (by omega), if_pos (by omega)]; congr 1; /-> ⊢ 224 * c + ↑(x + 1) + -512 = 224 * c + ↑x + -512 + 1 -/ omega
    --> h✝ : ¬x < 223  ⊢ z 476 = ψ (224 * c + ↑x + -512 + 1)
    · rw [z3 28 (by omega)]; simp [kP, kC, lf_0, lf_dl]; congr 1; /-> ⊢ 224 * c - 288 = 224 * c + ↑x + -512 + 1 -/ omega
  unfold kQ kK
  simp only [qf_sub, qf_add, qf_sum, qf_smul]; simp only [qf_mul]
  rw [mul_sub, sub_add_eq_add_sub, sub_sub, mul_sum, mul_sum, ← sum_add_distrib, ← sum_add_distrib]
  refine congrArg₂ _ ?_ ?_ <;> refine sum_congr rfl fun j hj => ?_ <;> rw [mem_range] at hj
  --> j : ℕ;  hj : j < 224  ⊢ (long)
  all_goals simp (disch := omega) only [lf_sub, lf_d, Nat.cast_ofNat]
  · rw [zp j hj, z1 j (by omega), z1 _ (by omega), if_pos hj, if_neg (by omega), Nat.add_sub_cancel_left, UU_per _ _ (y := ((j + 160) % 224 : ℕ)) (by omega)]
    simp only [kU, UU, kk, Int.cast_natCast]; ring
  --> hj : j < 7  ⊢ (long)
  · rw [zd 0 j (by omega) hj, zd 1 j (by omega) hj, zu j hj, zw j hj, UU_per _ _ (y := (32 * j : ℕ)) (by omega)]
    simp only [kU, UU, kk, Int.cast_natCast]; ring
lemma one1 (H : FactsL) {ψ χ} (h1 : FS ψ) (h2 : FS χ) {a b c : ℝ} (ha : |a| ≤ 0.136) (hb : |b| ≤ 0.136) (hc : c ≤ 0.559994) : One (fun x => UU a b x - c) ψ χ := by
  have k := one0 H h1 h2
  --> k : ∀ v < 4, One (fun x => UU (0.136 * sgn (v / 2)) (0.136 * sgn (v % 2)) x - 0.559994) ψ χ
  have e (a b c : ℝ) (p : ℤ → ℤ) (f g : ℤ → ℝ) (hf : FS f) (hg : FS g) : ∑' x, (f x + (UU a b (p x) - c) * g x) =
      ∑' x, f x + a * ∑' x, cos (π / 112 * p x) * g x + b * ∑' x, sin (π / 112 * p x) * g x - c * ∑' x, g x := by
    refine Eq.trans (tsum_congr fun x => ?_) (((hf.sm.hasSum.add (hg.mul.sm.hasSum.mul_left a)).add (hg.mul.sm.hasSum.mul_left b)).sub (hg.sm.hasSum.mul_left c)).tsum_eq
    --> x : ℤ
    --> ⊢ f x + (UU a b (p x) - c) * g x = f x + a * (cos (π / 112 * ↑(p x)) * g x) + b * (sin (π / 112 * ↑(p x)) * g x) - c * g x
    unfold UU; /-> ⊢ f x + (a * cos (π / 112 * ↑(p x)) + b * sin (π / 112 * ↑(p x)) - c) * g x = … -/ ring
  have f := mul_le_mul_of_nonneg_left ((flat H).c ψ h1) (sub_nonneg.2 hc)
  --> f : (0.559994 - c) * ∑' (a : ℤ), (fun x => 1⁻¹) a * Ga.ap ψ a ^ 2 ≤ (0.559994 - c) * ∑' (a : ℤ), (fun x => 1⁻¹) a * ψ a ^ 2
  simp only [inv_one, one_mul] at f
  --> f : (0.559994 - c) * ∑' (a : ℤ), Ga.ap ψ a ^ 2 ≤ (0.559994 - c) * ∑' (a : ℤ), ψ a ^ 2
  simp (disch := fs) only [One, sub_sub _ _ (0.000006 : ℝ), e] at k ⊢
  --> ⊢ ∑' (x : ℤ), (1 / 3 * kk (Ga.ap χ x) ((Df 0).ap (Ga.ap ψ) x) + (Df 1).ap (Ga.ap ψ) x ^ 2) + a * ∑' (x : ℤ), cos (π / 112 * ↑(32 * x)) * Ga.ap ψ x ^ 2 + b * ∑' (x : ℤ), sin (π / 112 * ↑(32 * x)) * Ga.ap ψ x ^ 2 - (c + 6e-6) * ∑' (x : ℤ), Ga.ap ψ x ^ 2 ≤ ∑' (x : ℤ), 1 / 3 * kk (Pf.ap ψ x) (χ x) + a * ∑' (x : ℤ), cos (π / 112 * ↑x) * ψ x ^ 2 + b * ∑' (x : ℤ), sin (π / 112 * ↑x) * ψ x ^ 2 - c * ∑' (x : ℤ), ψ x ^ 2
  have s {a : ℝ} (ha : |a| ≤ 0.136) (x : ℝ) : ∃ s < 2, 0.136 * sgn s * x ≤ a * x := by
    rw [abs_le] at ha
    --> ha : -0.136 ≤ a ∧ a ≤ 0.136
    rcases le_total x 0 with h | h
    --> h : x ≤ 0
    exacts [⟨0, by omega, by simp [sgn]; nlinarith only [ha.2, h]⟩, ⟨1, by omega, by simp [sgn]; /-> h : 0 ≤ x  ⊢ -(0.136 * x) ≤ a * x -/ nlinarith only [ha.1, h]⟩]
  obtain ⟨i, _, hi⟩ := s ha (∑' x : ℤ, cos (π / 112 * x) * ψ x ^ 2 - ∑' x, cos (π / 112 * (32 * x : ℤ)) * Ga.ap ψ x ^ 2)
  --> i : ℕ;  left✝ : i < 2
  --> hi : 0.136 * sgn i * (∑' (x : ℤ), cos (π / 112 * ↑x) * ψ x ^ 2 - ∑' (x : ℤ), cos (π / 112 * ↑(32 * x)) * Ga.ap ψ x ^ 2) ≤ a * (∑' (x : ℤ), cos (π / 112 * ↑x) * ψ x ^ 2 - ∑' (x : ℤ), cos (π / 112 * ↑(32 * x)) * Ga.ap ψ x ^ 2)
  obtain ⟨j, _, hj⟩ := s hb (∑' x : ℤ, sin (π / 112 * x) * ψ x ^ 2 - ∑' x, sin (π / 112 * (32 * x : ℤ)) * Ga.ap ψ x ^ 2)
  --> j : ℕ;  left✝ : j < 2
  --> hj : 0.136 * sgn j * (∑' (x : ℤ), sin (π / 112 * ↑x) * ψ x ^ 2 - ∑' (x : ℤ), sin (π / 112 * ↑(32 * x)) * Ga.ap ψ x ^ 2) ≤ b * (∑' (x : ℤ), sin (π / 112 * ↑x) * ψ x ^ 2 - ∑' (x : ℤ), sin (π / 112 * ↑(32 * x)) * Ga.ap ψ x ^ 2)
  specialize k (2 * i + j) (by omega)
  rw [show (2 * i + j) / 2 = i by omega, show (2 * i + j) % 2 = j by omega] at k
  linarith
lemma one2 (H : FactsL) {ψ χ} (h1 : FS ψ) (h2 : FS χ) (y e : ℝ) (he : e ≤ 0.481) : One (fun x => Vm x y - e) ψ χ := by
  have s : √2 ≤ 1.42 := sqrt_le_iff.2 (by norm_num)
  have s' := sqrt_nonneg 2
  --> s' : 0 ≤ √2
  convert one1 H h1 h2 (a := -0.0788 * (cos (π / 4) + cos (π / 4 - π / 112 * y))) (b := 0.0788 * (sin (π / 4) - sin (π / 4 - π / 112 * y)))
    (c := e + 0.0788 * cos (π / 112 * y + π / 4)) ?_ ?_ ?_ using 2 with x
  --> x : ℤ
  --> ⊢ Vm (↑x) y - e = UU (-788e-4 * (cos (π / 4) + cos (π / 4 - π / 112 * y))) (788e-4 * (sin (π / 4) - sin (π / 4 - π / 112 * y))) x - (e + 788e-4 * cos (π / 112 * y + π / 4))
  · rw [Vm, UU, show π / 112 * (-x - y) + π / 4 = π / 4 - π / 112 * y - π / 112 * x by ring, cos_sub, cos_add]; /-> ⊢ -788e-4 * (cos (π / 112 * ↑x) * cos (π / 4) - sin (π / 112 * ↑x) * sin (π / 4) + cos (π / 112 * y + π / 4) + (cos (π / 4 - π / 112 * y) * cos (π / 112 * ↑x) + sin (π / 4 - π / 112 * y) * sin (π / 112 * ↑x))) - e = -788e-4 * … * cos (π / 112 * ↑x) + 788e-4 * … * sin (π / 112 * ↑x) - … -/ ring
  --> ⊢ |-788e-4 * (cos (π / 4) + cos (π / 4 - π / 112 * y))| ≤ 0.136
  · rw [cos_pi_div_four, abs_le]; obtain ⟨_, _⟩ := cos_mem_Icc (π / 4 - π / 112 * y); /-> left✝ : -1 ≤ cos (π / 4 - π / 112 * y);  right✝ : cos (π / 4 - π / 112 * y) ≤ 1  ⊢ -0.136 ≤ -788e-4 * (√2 / 2 + cos (π / 4 - π / 112 * y)) ∧ -788e-4 * (√2 / 2 + cos (π / 4 - π / 112 * y)) ≤ 0.136 -/ constructor <;> linarith
  --> ⊢ |788e-4 * (sin (π / 4) - sin (π / 4 - π / 112 * y))| ≤ 0.136
  · rw [sin_pi_div_four, abs_le]; obtain ⟨_, _⟩ := sin_mem_Icc (π / 4 - π / 112 * y); /-> left✝ : -1 ≤ sin (π / 4 - π / 112 * y);  right✝ : sin (π / 4 - π / 112 * y) ≤ 1  ⊢ -0.136 ≤ 788e-4 * (√2 / 2 - sin (π / 4 - π / 112 * y)) ∧ 788e-4 * (√2 / 2 - sin (π / 4 - π / 112 * y)) ≤ 0.136 -/ constructor <;> linarith
  --> ⊢ e + 788e-4 * cos (π / 112 * y + π / 4) ≤ 0.559994
  · linarith [cos_le_one (π / 112 * y + π / 4)]
abbrev Z2 := ℤ × ℤ
abbrev G2 := Ga.t Ga
def kinC (u : Z2 → ℝ) (a : Z2) := 1 / 3 * kk ((Df 0).l u a) ((Df 0).r u a) + ((Df 1).l u a ^ 2 + (Df 1).r u a ^ 2)
def hC (u : Z2 → ℝ) (a : Z2) := kinC u a + (Vm (32 * a.1) (32 * a.2) - lev - 0.000012) * u a ^ 2
def hF (F : Z2 → ℝ) (x : Z2) := 1 / 3 * kk (Pf.l F x) (Pf.r F x) + (Vm x.1 x.2 - lev) * F x ^ 2
lemma red1 (H : FactsL) {F : Z2 → ℝ} (h : FS F) : ∑' a, hC (G2.ap F) a ≤ ∑' x, hF F x := by
  have he := H.sizes.2.2.2.1
  --> he : lev ≤ 0.44
  rw [Flt.t_ap, Flt.comm]; unfold hC hF kinC
  --> ⊢ ∑' (a : Z2), (1 / 3 * kk ((Df 0).l (Ga.r (Ga.l F)) a) ((Df 0).r (Ga.r (Ga.l F)) a) + ((Df 1).l (Ga.r (Ga.l F)) a ^ 2 + (Df 1).r (Ga.r (Ga.l F)) a ^ 2) + (Vm (32 * ↑a.1) (32 * ↑a.2) - lev - 12e-6) * Ga.r (Ga.l F) a ^ 2) ≤ ∑' (x : Z2), (1 / 3 * kk (Pf.l F x) (Pf.r F x) + (Vm ↑x.1 ↑x.2 - lev) * F x ^ 2)
  trans ∑' x, (1 / 3 * kk (Pf.r (Ga.l F) x) ((Df 0).l (Ga.l F) x) + (Df 1).l (Ga.l F) x ^ 2 + (Vm (32 * x.1 : ℤ) x.2 - lev - 0.000006) * Ga.l F x ^ 2)
  swap
  --> ⊢ ∑' (x : ℤ × ℤ), (1 / 3 * kk (Pf.r (Ga.l F) x) ((Df 0).l (Ga.l F) x) + (Df 1).l (Ga.l F) x ^ 2 + (Vm ↑(32 * x.1) ↑x.2 - lev - 6e-6) * Ga.l F x ^ 2) ≤ …
  · rw [← Flt.comm]
    --> ⊢ ∑' (x : ℤ × ℤ), (1 / 3 * kk (Ga.l (Pf.r F) x) ((Df 0).l (Ga.l F) x) + (Df 1).l (Ga.l F) x ^ 2 + …) ≤ …
    exact liftL (by fs) (by fs) fun y => one2 H (h.sl y) (h.r.sl y) y lev (by linarith)
  --> ⊢ … ≤ ∑' (x : ℤ × ℤ), (1 / 3 * kk (Pf.r (Ga.l F) x) ((Df 0).l (Ga.l F) x) + (Df 1).l (Ga.l F) x ^ 2 + (Vm ↑(32 * x.1) ↑x.2 - lev - 6e-6) * Ga.l F x ^ 2)
  have g : FS (Ga.l F) := h.l
  generalize Ga.l F = G at g
  --> G : ℤ × ℤ → ℝ;  g : FS G
  --> ⊢ ∑' (a : Z2), (1 / 3 * kk ((Df 0).l (Ga.r G) a) ((Df 0).r (Ga.r G) a) + ((Df 1).l (Ga.r G) a ^ 2 + (Df 1).r (Ga.r G) a ^ 2) + … * Ga.r G a ^ 2) ≤ ∑' (x : ℤ × ℤ), (1 / 3 * kk (Pf.r G x) ((Df 0).l G x) + (Df 1).l G x ^ 2 + (Vm ↑(32 * x.1) ↑x.2 - lev - 6e-6) * G x ^ 2)
  simp only [Flt.comm]
  --> ⊢ ∑' (a : Z2), (1 / 3 * kk (Ga.r ((Df 0).l G) a) ((Df 0).r (Ga.r G) a) + (Ga.r ((Df 1).l G) a ^ 2 + (Df 1).r (Ga.r G) a ^ 2) + …) ≤ …
  refine liftR (by fs) (by fs) fun a => ?_
  --> a : ℤ
  --> ⊢ ∑' (b : ℤ), (1 / 3 * kk (Ga.r ((Df 0).l G) (a, b)) ((Df 0).r (Ga.r G) (a, b)) + (Ga.r ((Df 1).l G) (a, b) ^ 2 + (Df 1).r (Ga.r G) (a, b) ^ 2) + (Vm (32 * ↑(a, b).1) (32 * ↑(a, b).2) - lev - 12e-6) * Ga.r G (a, b) ^ 2) ≤ ∑' (b : ℤ), (1 / 3 * kk (Pf.r G (a, b)) ((Df 0).l G (a, b)) + (Df 1).l G (a, b) ^ 2 + (Vm ↑(32 * (a, b).1) ↑(a, b).2 - lev - 6e-6) * G (a, b) ^ 2)
  have g0 := g.sr a
  --> g0 : FS fun b => G (a, b)
  have g1 := (g.l (A := Df 0)).sr a
  --> g1 : FS fun b => (Df 0).l G (a, b)
  have g2 := (g.l (A := Df 1)).sr a
  --> g2 : FS fun b => (Df 1).l G (a, b)
  have := add_le_add (one2 H g0 g1 (32 * a) (lev + 0.000006) (by linarith)) ((flat H).c _ g2)
  rw [← Summable.tsum_add (by fs) (by fs), ← Summable.tsum_add (by fs) (by fs)] at this
  refine le_of_eq_of_le ?_ (this.trans_eq ?_) <;> refine tsum_congr fun b => ?_ <;> simp only [Flt.r, Vm] <;> push_cast <;> ring_nf

def BC {α : Type} (A : Flt α) (d : α → α) := ∀ W : α → ℝ, (∀ a, 0 ≤ W a) → Con A (fun x => W (d x)) W
lemma BC.le {α : Type} {A d} (h : @BC α A d) {f} (k : FS f) : ∑' a, A.ap f a ^ 2 ≤ ∑' a, f a ^ 2 := by simpa using h 1 (by simp) f k
lemma BC.t {α : Type} {A B d e} (h : @BC α A d) (k : @BC α B e) : BC (A.t B) fun x => (d x.1, e x.2) := fun W p F hF => by
  --> ⊢ ∑' (a : α × α), W a * (A.t B).ap F a ^ 2 ≤ ∑' (a : α × α), (fun x => W ((fun x => (d x.1, e x.2)) x)) a * F a ^ 2
  rw [Flt.t_ap]
  --> ⊢ ∑' (a : α × α), W a * A.l (B.r F) a ^ 2 ≤ …
  trans ∑' x, W (d x.1, x.2) * B.r F x ^ 2
  --> ⊢ ∑' (a : α × α), W a * A.l (B.r F) a ^ 2 ≤ ∑' (x : α × α), W (d x.1, x.2) * B.r F x ^ 2
  · exact liftL (by fs) (by fs) fun b => h (fun a => W (a, b)) (fun _ => p _) _ (hF.r.sl b)
  --> ⊢ ∑' (x : α × α), W (d x.1, x.2) * B.r F x ^ 2 ≤ …
  · exact liftR (by fs) (by fs) fun a => k (fun b => W (d a, b)) (fun _ => p _) _ (hF.sr a)
lemma tele (f : ℕ → ℝ) {j n : ℕ} (h : j ≤ n) : (f n - f j) ^ 2 ≤ (n - j) * ∑ i ∈ range n, (f (i + 1) - f i) ^ 2 := by
  grw [← sum_Ico_sub f h, sq_sum_le_card_mul_sum_sq, Nat.card_Ico, ← Nat.cast_sub h]
  --> ⊢ ↑(n - j) * ∑ i ∈ Ico j n, (f (i + 1) - f i) ^ 2 ≤ ↑(n - j) * ∑ i ∈ range n, (f (i + 1) - f i) ^ 2
  gcongr; intro; /-> ⊢ x✝ ∈ Ico j n → x✝ ∈ range n -/ simp
lemma poinc (f : ℕ → ℝ) (n : ℕ) {S : ℝ} (h : ∑ i ∈ range n, (f (i + 1) - f i) ^ 2 ≤ S) : n * ∑ i ∈ range n, f i ^ 2 ≤ (∑ i ∈ range n, f i) ^ 2 + (n ^ 3 - n) / 6 * S := by
  induction n with
  --> h : ∑ i ∈ range 0, (f (i + 1) - f i) ^ 2 ≤ S
  --> ⊢ ↑0 * ∑ i ∈ range 0, f i ^ 2 ≤ (∑ i ∈ range 0, f i) ^ 2 + (↑0 ^ 3 - ↑0) / 6 * S
  | zero => simp
  | succ n ih =>
    --> ih : ∑ i ∈ range n, (f (i + 1) - f i) ^ 2 ≤ S → ↑n * ∑ i ∈ range n, f i ^ 2 ≤ (∑ i ∈ range n, f i) ^ 2 + (↑n ^ 3 - ↑n) / 6 * S
    --> h : ∑ i ∈ range (n + 1), (f (i + 1) - f i) ^ 2 ≤ S
    --> ⊢ ↑(n + 1) * ∑ i ∈ range (n + 1), f i ^ 2 ≤ (∑ i ∈ range (n + 1), f i) ^ 2 + (↑(n + 1) ^ 3 - ↑(n + 1)) / 6 * S
    simp only [sum_range_succ] at h ⊢
    --> h : ∑ i ∈ range n, (f (i + 1) - f i) ^ 2 + (f (n + 1) - f n) ^ 2 ≤ S
    --> ⊢ ↑(n + 1) * (∑ i ∈ range n, f i ^ 2 + f n ^ 2) ≤ (∑ i ∈ range n, f i + f n) ^ 2 + (↑(n + 1) ^ 3 - ↑(n + 1)) / 6 * S
    have h := (le_add_of_nonneg_right (sq_nonneg _)).trans h
    --> h : ∑ i ∈ range n, (f (i + 1) - f i) ^ 2 ≤ S
    have a := sum_le_sum fun j (k : j ∈ range n) => (tele f (mem_range.1 k).le).trans (mul_le_mul_of_nonneg_left h (by simpa using (mem_range.1 k).le))
    --> a : ∑ i ∈ range n, (f n - f i) ^ 2 ≤ ∑ i ∈ range n, (↑n - ↑i) * S
    have e (n : ℕ) : ∑ i ∈ range n, (i : ℝ) = n * (n - 1) / 2 := by induction n with | zero => simp | succ n ih => rw [sum_range_succ, ih]; push_cast; /-> ih : ∑ i ∈ range n, ↑i = ↑n * (↑n - 1) / 2  ⊢ ↑n * (↑n - 1) / 2 + ↑n = (↑n + 1) * (↑n + 1 - 1) / 2 -/ ring
    simp only [sub_sq, sum_add_distrib, sum_sub_distrib, ← sum_mul, ← mul_sum, e, sum_const, card_range, nsmul_eq_mul] at a
    --> a : ↑n * f n ^ 2 - 2 * f n * ∑ i ∈ range n, f i + ∑ x ∈ range n, f x ^ 2 ≤ (↑n * ↑n - ↑n * (↑n - 1) / 2) * S
    push_cast; /-> ⊢ (↑n + 1) * (∑ i ∈ range n, f i ^ 2 + f n ^ 2) ≤ (∑ i ∈ range n, f i + f n) ^ 2 + ((↑n + 1) ^ 3 - (↑n + 1)) / 6 * S -/ linarith [ih h]
lemma FS.tr {α : Type} [AddGroup α] {f : α → ℝ} (h : FS f) (e) : FS fun x => f (x + e) := h.comp (add_left_injective e)
lemma Vm_le (x y) : ‖Vm x y‖ ≤ 0.2364 := by grw [Vm, norm_eq_abs, abs_mul, abs_add_three, abs_cos_le_one, abs_cos_le_one, abs_cos_le_one]; /-> ⊢ |(-788e-4)| * (1 + 1 + 1) ≤ 0.2364 -/ norm_num
section
variable (K : ℕ) [NeZero K]
@[reducible] def Bx : Flt ℤ := ⟨ℕ, range K, fun _ => (√K)⁻¹, fun j a => K * a + j, fun j a b => by simp [NeZero.ne K]⟩
abbrev B2 := (Bx K).t (Bx K)
def dv (x : Z2) : Z2 := (x.1 / K, x.2 / K)
lemma Bx_sq (f a) : (Bx K).ap f a ^ 2 = (∑ j ∈ range K, f (K * a + j)) ^ 2 / K := by rw [Flt.ap]; dsimp only; rw [← mul_sum, mul_pow]; /-> ⊢ (√↑K)⁻¹ ^ 2 * (∑ i ∈ range K, f (↑K * a + ↑i)) ^ 2 = (∑ j ∈ range K, f (↑K * a + ↑j)) ^ 2 / ↑K -/ simp [inv_mul_eq_div]
lemma bc1 : BC (Bx K) (· / K) := fun W p f h => by
  --> ⊢ ∑' (a : ℤ), W a * (Bx K).ap f a ^ 2 ≤ ∑' (a : ℤ), (fun x => W ((fun x => x / ↑K) x)) a * f a ^ 2
  have k := NeZero.pos K
  --> k : 0 < K
  refine hasSum_le (fun a => ?_) (Summable.hasSum (by fs)) (blocks K 0 (by fs))
  --> a : ℤ
  --> ⊢ W a * (Bx K).ap f a ^ 2 ≤ ∑ j ∈ range K, (fun x => W ((fun x => x / ↑K) x)) (↑K * a + ↑j + 0) * f (↑K * a + ↑j + 0) ^ 2
  have (j : ℕ) (h : j ∈ range K) : (K * a + j) / K = a := by rw [Int.ediv_eq_iff_of_pos (by omega), mul_comm]; /-> ⊢ ↑K * a ≤ ↑K * a + ↑j ∧ ↑K * a + ↑j < ↑K * a + ↑K -/ simpa using h
  simp +contextual only [add_zero, this, ← mul_sum, Bx_sq]
  --> ⊢ W a * ((∑ j ∈ range K, f (↑K * a + ↑j)) ^ 2 / ↑K) ≤ W a * ∑ i ∈ range K, f (↑K * a + ↑i) ^ 2
  gcongr; /-> ⊢ 0 ≤ W a -/ apply p
  --> ⊢ (∑ j ∈ range K, f (↑K * a + ↑j)) ^ 2 / ↑K ≤ ∑ i ∈ range K, f (↑K * a + ↑i) ^ 2
  grw [sq_sum_le_card_mul_sum_sq]; /-> ⊢ (↑(#(range K)) * ∑ i ∈ range K, f (↑K * a + ↑i) ^ 2) / ↑K ≤ ∑ i ∈ range K, f (↑K * a + ↑i) ^ 2 -/ simp [k.ne']
lemma bc2 : BC (B2 K) (dv K) := (bc1 K).t (bc1 K)
lemma poinc1 {f} (h : FS f) : ∑' x, (f x ^ 2 - K ^ 2 / 6 * (f (x + 1) - f x) ^ 2) ≤ ∑' a, (Bx K).ap f a ^ 2 := by
  have k := NeZero.pos K
  --> k : 0 < K
  have := h.tr 1
  --> this : FS fun x => f (x + 1)
  refine hasSum_le (fun a => ?_) (blocks K 0 (by fs)) (Summable.hasSum (by fs))
  --> a : ℤ
  --> ⊢ ∑ j ∈ range K, (f (↑K * a + ↑j + 0) ^ 2 - ↑K ^ 2 / 6 * (f (↑K * a + ↑j + 0 + 1) - f (↑K * a + ↑j + 0)) ^ 2) ≤ (Bx K).ap f a ^ 2
  have p := poinc (fun j => f (K * a + j)) K le_rfl
  --> p : ↑K * ∑ i ∈ range K, f (↑K * a + ↑i) ^ 2 ≤ (∑ i ∈ range K, f (↑K * a + ↑i)) ^ 2 + (↑K ^ 3 - ↑K) / 6 * ∑ i ∈ range K, (f (↑K * a + ↑(i + 1)) - f (↑K * a + ↑i)) ^ 2
  grw [sub_le_self (K ^ 3 : ℝ) K.cast_nonneg] at p
  --> p : … ≤ … + ↑K ^ 3 / 6 * …
  rw [Bx_sq, le_div_iff₀ (by positivity)]
  --> ⊢ (∑ j ∈ range K, …) * ↑K ≤ (∑ j ∈ range K, f (↑K * a + ↑j)) ^ 2
  simp only [add_zero, sum_sub_distrib, ← mul_sum, Nat.cast_succ, add_assoc] at p ⊢; /-> p : … ≤ … + ↑K ^ 3 / 6 * ∑ x ∈ range K, (f (↑K * a + (↑x + 1)) - f (↑K * a + ↑x)) ^ 2  ⊢ (∑ x ∈ range K, f (↑K * a + ↑x) ^ 2 - ↑K ^ 2 / 6 * ∑ i ∈ range K, (f (↑K * a + (↑i + 1)) - f (↑K * a + ↑i)) ^ 2) * ↑K ≤ … -/ linarith
def DD (f : Z2 → ℝ) (e : Z2) := ∑' x, (f (x + e) - f x) ^ 2
lemma poinc2 {f} (h : FS f) : ∑' x, f x ^ 2 - K ^ 2 / 6 * (DD f (1, 0) + DD f (0, 1)) ≤ ∑' a, (B2 K).ap f a ^ 2 := by
  have := h.tr (1, 0); have t := h.tr (0, 1); have g : FS ((Bx K).l f) := h.l; have := g.tr (0, 1)
  --> this✝ : FS fun x => f (x + (1, 0));  t : FS fun x => f (x + (0, 1))
  --> this : FS fun x => (Bx K).l f (x + (0, 1))
  have a : ∑' x, (f x ^ 2 - K ^ 2 / 6 * (f (x + (1, 0)) - f x) ^ 2) ≤ ∑' a, (Bx K).l f a ^ 2 :=
    liftL (by fs) (by fs) fun b => by simpa [Flt.l] using poinc1 K (h.sl b)
  have b : ∑' x, ((Bx K).l f x ^ 2 - K ^ 2 / 6 * ((Bx K).l f (x + (0, 1)) - (Bx K).l f x) ^ 2) ≤ ∑' a, (Bx K).r ((Bx K).l f) a ^ 2 :=
    liftR (by fs) (by fs) fun b => by simpa [Flt.r] using poinc1 K (g.sr b)
  have c : DD ((Bx K).l f) (0, 1) ≤ DD f (0, 1) :=
    liftL (by fs) (by fs) fun b => by simpa [Flt.l, Flt.ap, mul_sub] using (bc1 K).le ((t.sub h).sl b)
  rw [Summable.tsum_sub (by fs) (by fs), tsum_mul_left] at a b
  --> a : ∑' (b : Z2), f b ^ 2 - ↑K ^ 2 / 6 * ∑' (x : Z2), (f (x + (1, 0)) - f x) ^ 2 ≤ ∑' (a : ℤ × ℤ), (Bx K).l f a ^ 2
  --> b : ∑' (b : ℤ × ℤ), (Bx K).l f b ^ 2 - ↑K ^ 2 / 6 * ∑' (x : ℤ × ℤ), … ≤ …
  grw [← c, Flt.t_ap, Flt.comm, DD, DD]; /-> ⊢ ∑' (x : Z2), f x ^ 2 - ↑K ^ 2 / 6 * (∑' (x : Z2), (f (x + (1, 0)) - f x) ^ 2 + ∑' (x : Z2), ((Bx K).l f (x + (0, 1)) - (Bx K).l f x) ^ 2) ≤ ∑' (a : ℤ × ℤ), (Bx K).r ((Bx K).l f) a ^ 2 -/ linarith
lemma DD_le {f} (h : FS f) (e) : DD ((B2 K).ap f) e ≤ K ^ 2 * DD f e := by
  have a := (h.tr (K • e)).sub h
  --> a : FS fun x => f (x + K • e) - f x
  have b := ((h.tr e).sub h).sq.sm.hasSum
  --> b : HasSum (fun x => (f (x + e) - f x) ^ 2) (∑' (b : ℤ × ℤ), (f (b + e) - f b) ^ 2)
  refine le_of_eq_of_le (tsum_congr fun x => ?_) (((bc2 K).le a).trans ((hasSum_le (fun x => ?_) a.sq.sm.hasSum
    ((hasSum_sum fun i (_ : i ∈ range K) => (Equiv.addRight (i • e)).hasSum_iff.2 b).mul_left (K : ℝ))).trans_eq (by simp [DD]; /-> ⊢ ↑K * (↑K * ∑' (b : ℤ × ℤ), (f (b + e) - f b) ^ 2) = ↑K ^ 2 * ∑' (x : Z2), (f (x + e) - f x) ^ 2 -/ ring)))
  --> x : Z2  ⊢ ((B2 K).ap f (x + e) - (B2 K).ap f x) ^ 2 = (B2 K).ap (fun x => f (x + K • e) - f x) x ^ 2
  · simp only [Flt.ap, mul_sub, sum_sub_distrib]; congr! 5; /-> x✝ : ℕ × ℕ;  a✝ : x✝ ∈ range K ×ˢ range K  ⊢ (↑K * (x + e).1 + ↑x✝.1, ↑K * (x + e).2 + ↑x✝.2) = (↑K * x.1 + ↑x✝.1, ↑K * x.2 + ↑x✝.2) + K • e -/ ext <;> simp <;> ring
  --> x : ℤ × ℤ
  --> ⊢ (f (x + K • e) - f x) ^ 2 ≤ ↑K * ∑ i ∈ range K, ((fun x => (f (x + e) - f x) ^ 2) ∘ ⇑(Equiv.addRight (i • e))) x
  · simpa [add_mul, add_assoc] using tele (fun i => f (x + i • e)) K.zero_le
def k3 (p q a b : ℝ) := (a - b) ^ 2 + p * a ^ 2 + q * b ^ 2
lemma kk_sum {f} (h : FS f) (p q c : ℝ) (V : Z2 → ℝ) : ∑' x, (1 / 3 * k3 p q (c * (f (x + (1, 0)) - f x)) (c * (f (x + (0, 1)) - f x)) + V x * f x ^ 2) =
    c ^ 2 / 3 * (DD f (1, -1) + p * DD f (1, 0) + q * DD f (0, 1)) + ∑' x, (V x + 0.68) * f x ^ 2 - 0.68 * ∑' x, f x ^ 2 := by
  have b (e) := ((h.tr e).sub h).sq.sm.hasSum
  --> b : ∀ (e : Z2), HasSum (fun x => (f (x + e) - f x) ^ 2) (∑' (b : Z2), (f (b + e) - f b) ^ 2)
  refine Eq.trans (tsum_congr fun x => ?_) (((((((Equiv.addRight (0, 1)).hasSum_iff.2 (b _)).add ((b _).mul_left _)).add ((b _).mul_left _)).mul_left _).add h.sq.mul.sm.hasSum).sub (h.sq.sm.hasSum.mul_left _)).tsum_eq
  --> x : Z2
  --> ⊢ … + V x * f x ^ 2 = c ^ 2 / 3 * (((fun x => (f (x + (1, -1)) - f x) ^ 2) ∘ ⇑(Equiv.addRight (0, 1))) x + p * (f (x + (1, 0)) - f x) ^ 2 + q * (f (x + (0, 1)) - f x) ^ 2) + (V x + 0.68) * f x ^ 2 - 0.68 * f x ^ 2
  simp [k3, add_assoc]; /-> ⊢ 3⁻¹ * ((c * (f (x + (1, 0)) - f x) - c * (f (x + (0, 1)) - f x)) ^ 2 + (p * (c * (f (x + (1, 0)) - f x)) ^ 2 + q * (c * (f (x + (0, 1)) - f x)) ^ 2)) + V x * f x ^ 2 = c ^ 2 / 3 * ((f (x + (1, 0)) - f (x + (0, 1))) ^ 2 + (p * (f (x + (1, 0)) - f x) ^ 2 + q * (f (x + (0, 1)) - f x) ^ 2)) + (V x + 0.68) * f x ^ 2 - 0.68 * f x ^ 2 -/ ring
def hK (f : Z2 → ℝ) (x : Z2) := 1 / 3 * k3 1 1 (224 / 10.85 * K * (f (x + (1, 0)) - f x)) (224 / 10.85 * K * (f (x + (0, 1)) - f x)) + (Vm (dv K x).1 (dv K x).2 - lev) * f x ^ 2
lemma red0 (H : FactsL) {f} (h : FS f) : ∑' a, hF ((B2 K).ap f) a ≤ ∑' x, hK K f x := by
  have e : hF = fun f x => 1 / 3 * k3 0.9991 0.9992 (224 / 10.85 * (f (x + (1, 0)) - f x)) (224 / 10.85 * (f (x + (0, 1)) - f x)) + (Vm x.1 x.2 - lev) * f x ^ 2 := by
    ext f ⟨a, b⟩; /-> h : FS f✝;  f : Z2 → ℝ;  a b : ℤ  ⊢ hF f (a, b) = 1 / 3 * k3 0.9991 0.9992 (224 / 10.85 * (f ((a, b) + (1, 0)) - f (a, b))) (224 / 10.85 * (f ((a, b) + (0, 1)) - f (a, b))) + (Vm ↑(a, b).1 ↑(a, b).2 - lev) * f (a, b) ^ 2 -/ simp [hF, kk, k3, Flt.l, Flt.r, Pf_ap]
  have a := bc2 K (fun x => Vm x.1 x.2 - lev + 0.68) (fun x => by linarith [(abs_le.1 (Vm_le x.1 x.2)).1, H.sizes.2.2.2.1]) f h
  --> a : ∑' (a : ℤ × ℤ), (fun x => Vm ↑x.1 ↑x.2 - lev + 0.68) a * (B2 K).ap f a ^ 2 ≤ ∑' (a : ℤ × ℤ), (fun x => Vm ↑(dv K x).1 ↑(dv K x).2 - lev + 0.68) a * f a ^ 2
  have p (e) : 0 ≤ K ^ 2 * DD f e := mul_nonneg (sq_nonneg _) (tsum_nonneg fun _ => sq_nonneg _)
  simp only [e, hK]; rw [kk_sum h, kk_sum h.ap]
  --> ⊢ (224 / 10.85) ^ 2 / 3 * (DD ((B2 K).ap f) (1, -1) + 0.9991 * DD ((B2 K).ap f) (1, 0) + 0.9992 * DD ((B2 K).ap f) (0, 1)) + ∑' (x : Z2), (Vm ↑x.1 ↑x.2 - lev + 0.68) * (B2 K).ap f x ^ 2 - 0.68 * ∑' (x : Z2), (B2 K).ap f x ^ 2 ≤ (224 / 10.85 * ↑K) ^ 2 / 3 * (DD f (1, -1) + 1 * DD f (1, 0) + 1 * DD f (0, 1)) + ∑' (x : Z2), (Vm ↑(dv K x).1 ↑(dv K x).2 - lev + 0.68) * f x ^ 2 - 0.68 * ∑' (x : Z2), f x ^ 2
  linarith [poinc2 K h, DD_le K h (1, -1), DD_le K h (1, 0), DD_le K h (0, 1), p (1, 0), p (0, 1)]
end
def NQ {R : Type} [CommRing R] (x y : R) := x * x + x * y + y * y
def Sg (s : ℝ) := ∑ k ∈ range 197, gw k * exp (-tau k * s)
def Jf (f : ℕ) (x y : ℝ) := ∑ i ∈ range 6, exp (kap f i * x) * exp (kap f (i + 1) * y)
def WF (x y : ℝ) := ∑ m ∈ range nA, aw m / (aC m + ∑ d ∈ range 3, Jf (3 * af m + d) x y)
lemma gw_pos (H : FactsL) {k} (h : k ∈ range 197) : 0 < gw k := mul_pos (by positivity) (sub_pos.2 (H.nodes k (mem_range.1 h)).1)
lemma fine (H : FactsL) (x y : ℤ) : NQ x y ≤ 22350000 → WF x y ≤ Sg (NQ x y : ℤ) := by
  let P (x y : ℤ) := NQ x y ≤ 22350000 → WF x y ≤ Sg (NQ x y : ℤ)
  have r {x y : ℤ} (h : P (-y) (x + y)) : P x y := by
    have a : NQ (-y) (x + y) = NQ x y := by unfold NQ; /-> ⊢ -y * -y + -y * (x + y) + (x + y) * (x + y) = x * x + x * y + y * y -/ ring
    have b (f : ℕ) : Jf f (-y : ℤ) (x + y : ℤ) = Jf f x y := by simp [Jf, sum_range_succ, kap, ← exp_add]; ring_nf
    simpa only [P, WF, a, b] using h
  have b {x y : ℤ} (h : 0 ≤ x ∧ 0 ≤ y) : P x y := by
    lift x to ℕ using h.1; lift y to ℕ using h.2
    --> x y : ℕ;  h : 0 ≤ ↑x ∧ 0 ≤ ↑y  ⊢ P ↑x ↑y
    have e : NQ (x : ℤ) y = nq x y := by simp [NQ, nq]
    simp only [P, e, Int.cast_natCast]; intro h
    --> h : ↑(nq x y) ≤ 22350000  ⊢ WF ↑x ↑y ≤ Sg ↑(nq x y)
    have h : nq x y ≤ 22350000 := by omega
    have := (H.fine x (by unfold nq at h; nlinarith [Nat.zero_le (x * y)]) y (by unfold nq at h; nlinarith [Nat.zero_le (x * y)])).resolve_left (by omega)
    --> this : Wf x y ≤ S0 (nq x y / 64) - S1 (nq x y / 64) * ↑(nq x y % 64)
    refine le_trans (b := Wf x y) le_rfl (this.trans ?_)
    --> ⊢ S0 (nq x y / 64) - S1 (nq x y / 64) * ↑(nq x y % 64) ≤ Sg ↑(nq x y)
    generalize nq x y = s
    --> s : ℕ  ⊢ S0 (s / 64) - S1 (s / 64) * ↑(s % 64) ≤ Sg ↑s
    rw [S0, S1, Sg, sum_mul, ← sum_sub_distrib]
    --> ⊢ ∑ x ∈ range 197, (gw x * rexp (-tau x * ↑(64 * (s / 64))) - gw x * rexp (-tau x * ↑(64 * (s / 64))) * tau x * ↑(s % 64)) ≤ ∑ k ∈ range 197, gw k * rexp (-tau k * ↑s)
    refine sum_le_sum fun k hk => ?_
    --> k : ℕ;  hk : k ∈ range 197
    --> ⊢ gw k * rexp (-tau k * ↑(64 * (s / 64))) - gw k * rexp (-tau k * ↑(64 * (s / 64))) * tau k * ↑(s % 64) ≤ gw k * rexp (-tau k * ↑s)
    conv_rhs => rw [← Nat.div_add_mod s 64, Nat.cast_add, mul_add, exp_add]
    --> ⊢ … ≤ gw k * (rexp (-tau k * ↑(64 * (s / 64))) * rexp (-tau k * ↑(s % 64)))
    have := gw_pos H hk
    --> this : 0 < gw k
    grw [← add_one_le_exp (-tau k * (s % 64 : ℕ))]; /-> ⊢ … ≤ gw k * (rexp (-tau k * ↑(64 * (s / 64))) * (-tau k * ↑(s % 64) + 1)) -/ linarith
  have : (0 ≤ x ∧ 0 ≤ y) ∨ (y ≤ 0 ∧ 0 ≤ x + y) ∨ (x + y ≤ 0 ∧ 0 ≤ x) ∨ (x ≤ 0 ∧ y ≤ 0) ∨ (0 ≤ y ∧ x + y ≤ 0) ∨ (0 ≤ x + y ∧ x ≤ 0) := by omega
  change P x y
  rcases this with h | h | h | h | h | h
  --> h : 0 ≤ x ∧ 0 ≤ y
  all_goals iterate 6 first | done | exact b (by omega) | apply r
lemma flat2 (H : FactsL) : IC G2 (fun _ => 1) fun _ => 1 := by simpa using (flat H).t (flat H)
lemma red2 (H : FactsL) : Con (G2.t G2) (fun x => Sg (NQ (x.2.1 - x.1.1 : ℝ) (x.2.2 - x.1.2))) fun x => Wc (x.2.1 - x.1.1) (x.2.2 - x.1.2) := by
  have a : Con (G2.t G2) (fun x => WF (x.2.1 - x.1.1) (x.2.2 - x.1.2)) fun x => ∑ m ∈ range nA, aw m / (aC m +
      ∑ d ∈ range 3, ∑ i ∈ range 6, cE (x.2.1 - x.1.1) (3 * af m + d) i * cE (x.2.2 - x.1.2) (3 * af m + d) (i + 1)) := by
    refine Con.sum fun m hm => ?_
    --> m : ℕ;  hm : m ∈ range nA
    --> ⊢ Con (G2.t G2) (fun x => aw m / (aC m + ∑ d ∈ range 3, Jf (3 * af m + d) (↑x.2.1 - ↑x.1.1) (↑x.2.2 - ↑x.1.2))) fun x => …
    obtain ⟨h1, h2, h3⟩ := H.atoms m (mem_range.1 hm)
    --> h1 : af m < 6;  h2 : 0 < aC m;  h3 : 0 < aw m
    simp only [div_eq_mul_inv]
    --> ⊢ Con (G2.t G2) (fun x => aw m * …⁻¹) fun x => aw m * …⁻¹
    refine Con.smul (IC.add ⟨fun _ => h2, fun _ => h2, ?_⟩ (IC.sum 2 fun d hd => IC.sum 5 fun i hi => ?_)).c h3.le
    --> ⊢ Con (G2.t G2) (fun x => (aC m)⁻¹) fun x => (aC m)⁻¹
    · simpa using ((flat2 H).t (flat2 H)).c.smul (inv_pos.2 h2).le
    --> d : ℕ;  hd : d ≤ 2;  i : ℕ;  hi : i ≤ 5
    --> ⊢ IC (G2.t G2) (fun x => rexp (kap (3 * af m + d) i * (↑x.2.1 - ↑x.1.1)) * rexp (kap (3 * af m + d) (i + 1) * (↑x.2.2 - ↑x.1.2))) fun x => …
    have hf : 3 * af m + d < 19 := by omega
    generalize 3 * af m + d = f at hf
    --> f : ℕ;  hf : f < 19
    --> ⊢ IC (G2.t G2) (fun x => rexp (kap f i * (↑x.2.1 - ↑x.1.1)) * rexp (kap f (i + 1) * (↑x.2.2 - ↑x.1.2))) fun x => cE (↑x.2.1 - ↑x.1.1) f i * cE (↑x.2.2 - ↑x.1.2) f (i + 1)
    have e (i : ℕ) (h : i < 7) : kap f ((i + 3) % 6) = -kap f i := by interval_cases i <;> simp [kap]
    have t := @tilt H f
    --> t : ∀ {i : ℕ}, f < 19 → i < 7 → IC Ga (fun x => rexp (kap f i * ↑x)) fun a => eta f i * rexp (kap f i * (32 * ↑a))
    convert ((@t ((i + 3) % 6) hf (by omega)).t (@t ((i + 1 + 3) % 6) hf (by omega))).t ((@t i hf (by omega)).t (@t (i + 1) hf (by omega))) using 2
    --> x✝ : (ℤ × ℤ) × ℤ × ℤ
    --> ⊢ rexp (kap f i * (↑x✝.2.1 - ↑x✝.1.1)) * rexp (kap f (i + 1) * (↑x✝.2.2 - ↑x✝.1.2)) = rexp (kap f ((i + 3) % 6) * ↑x✝.1.1) * rexp (kap f ((i + 1 + 3) % 6) * ↑x✝.1.2) * (rexp (kap f i * ↑x✝.2.1) * rexp (kap f (i + 1) * ↑x✝.2.2))
    all_goals simp only [cE, e i (by omega), e (i + 1) (by omega), mul_sub, neg_mul, exp_sub, exp_neg]; ring
  refine a.cut (fun x => NQ (x.2.1 - x.1.1 : ℝ) (x.2.2 - x.1.2) ≤ 14400) (fun x => sum_nonneg fun m hm => ?_)
    (fun x => sum_nonneg fun k hk => by have := gw_pos H hk; positivity) ?_
  --> x : (ℤ × ℤ) × ℤ × ℤ;  m : ℕ;  hm : m ∈ range nA
  --> ⊢ 0 ≤ aw m / (aC m + ∑ d ∈ range 3, ∑ i ∈ range 6, cE (↑x.2.1 - ↑x.1.1) (3 * af m + d) i * cE (↑x.2.2 - ↑x.1.2) (3 * af m + d) (i + 1))
  · obtain ⟨h1, h2, h3⟩ := H.atoms m (mem_range.1 hm)
    --> h1 : af m < 6;  h2 : 0 < aC m;  h3 : 0 < aw m
    refine div_nonneg h3.le (add_nonneg h2.le (sum_nonneg fun d hd => sum_nonneg fun i hi => ?_))
    --> d : ℕ;  hd : d ∈ range 3;  i : ℕ;  hi : i ∈ range 6
    --> ⊢ 0 ≤ cE (↑x.2.1 - ↑x.1.1) (3 * af m + d) i * cE (↑x.2.2 - ↑x.1.2) (3 * af m + d) (i + 1)
    rw [mem_range] at hd hi
    --> hd : d < 3;  hi : i < 6
    unfold cE
    --> ⊢ 0 ≤ eta (3 * af m + d) ((i + 3) % 6) * eta (3 * af m + d) i * rexp (kap (3 * af m + d) i * (32 * (↑x.2.1 - ↑x.1.1))) * (eta (3 * af m + d) ((i + 1 + 3) % 6) * eta (3 * af m + d) (i + 1) * rexp (kap (3 * af m + d) (i + 1) * (32 * (↑x.2.2 - ↑x.1.2))))
    repeat' with_reducible apply mul_nonneg
    --> ⊢ 0 ≤ eta (3 * af m + d) ((i + 3) % 6)
    all_goals first | positivity | exact (H.tilt _ (by omega) _ (by omega)).2.le
  --> ⊢ ∀ (a : (ℤ × ℤ) × ℤ × ℤ), NQ (↑a.2.1 - ↑a.1.1) (↑a.2.2 - ↑a.1.2) ≤ 14400 → ∀ j ∈ (G2.t G2).J, WF (↑((G2.t G2).p j a).2.1 - ↑((G2.t G2).p j a).1.1) (↑((G2.t G2).p j a).2.2 - ↑((G2.t G2).p j a).1.2) ≤ Sg (NQ (↑((G2.t G2).p j a).2.1 - ↑((G2.t G2).p j a).1.1) (↑((G2.t G2).p j a).2.2 - ↑((G2.t G2).p j a).1.2))
  · rintro ⟨⟨a, b⟩, c, d⟩ h ⟨⟨i, j⟩, k, l⟩ hj
    --> a b c d : ℤ
    --> h : NQ (↑((a, b), c, d).2.1 - ↑((a, b), c, d).1.1) (↑((a, b), c, d).2.2 - ↑((a, b), c, d).1.2) ≤ 14400
    --> i j k l : Ga.ι;  hj : ((i, j), k, l) ∈ (G2.t G2).J
    --> ⊢ WF (↑((G2.t G2).p ((i, j), k, l) ((a, b), c, d)).2.1 - ↑((G2.t G2).p ((i, j), k, l) ((a, b), c, d)).1.1) (↑((G2.t G2).p ((i, j), k, l) ((a, b), c, d)).2.2 - ↑((G2.t G2).p ((i, j), k, l) ((a, b), c, d)).1.2) ≤ Sg (NQ (↑((G2.t G2).p ((i, j), k, l) ((a, b), c, d)).2.1 - ↑((G2.t G2).p ((i, j), k, l) ((a, b), c, d)).1.1) (↑((G2.t G2).p ((i, j), k, l) ((a, b), c, d)).2.2 - ↑((G2.t G2).p ((i, j), k, l) ((a, b), c, d)).1.2))
    simp only [mem_product, mem_range] at hj
    --> hj : (i < 512 ∧ j < 512) ∧ k < 512 ∧ l < 512
    have h : NQ (c - a) (d - b) ≤ 14400 := by unfold NQ at *; /-> h : … * (↑((a, b), c, d).2.1 - ↑((a, b), c, d).1.1) + (↑((a, b), c, d).2.1 - ↑((a, b), c, d).1.1) * … + (↑((a, b), c, d).2.2 - ↑((a, b), c, d).1.2) * (↑((a, b), c, d).2.2 - ↑((a, b), c, d).1.2) ≤ 14400  ⊢ (c - a) * (c - a) + (c - a) * (d - b) + (d - b) * (d - b) ≤ 14400 -/ exact_mod_cast h
    have e (x y u v : ℤ) (h : NQ x y ≤ 14400) (hu : -511 ≤ u ∧ u ≤ 511) (hv : -511 ≤ v ∧ v ≤ 511) : NQ (32 * x + u) (32 * y + v) ≤ 22350000 := by
      unfold NQ at *
      --> h✝¹ : … * (↑((a, b), c, d).2.1 - ↑((a, b), c, d).1.1) + (↑((a, b), c, d).2.1 - ↑((a, b), c, d).1.1) * … + (↑((a, b), c, d).2.2 - ↑((a, b), c, d).1.2) * (↑((a, b), c, d).2.2 - ↑((a, b), c, d).1.2) ≤ 14400
      --> h✝ : (c - a) * (c - a) + (c - a) * (d - b) + (d - b) * (d - b) ≤ 14400
      --> h : x * x + x * y + y * y ≤ 14400
      --> ⊢ (32 * x + u) * (32 * x + u) + (32 * x + u) * (32 * y + v) + (32 * y + v) * (32 * y + v) ≤ 22350000
      linarith [sq_le_sq' hu.1 hu.2, sq_le_sq' hv.1 hv.2, sq_nonneg (u - v), sq_nonneg (8 * x - u), sq_nonneg (8 * y - v), sq_nonneg (8 * x - u + 8 * y - v)]
    have := fine H _ _ (e _ _ (k - i) (l - j) h (by omega) (by omega))
    --> this : WF ↑(32 * (c - a) + (↑k - ↑i)) ↑(32 * (d - b) + (↑l - ↑j)) ≤ Sg ↑(NQ (32 * (c - a) + (↑k - ↑i)) (32 * (d - b) + (↑l - ↑j)))
    simp only [NQ] at this ⊢; push_cast at this ⊢
    --> this : WF (32 * (↑c - ↑a) + (↑k - ↑i)) (32 * (↑d - ↑b) + (↑l - ↑j)) ≤ Sg ((32 * (↑c - ↑a) + (↑k - ↑i)) * (32 * (↑c - ↑a) + (↑k - ↑i)) + (32 * (↑c - ↑a) + (↑k - ↑i)) * (32 * (↑d - ↑b) + (↑l - ↑j)) + (32 * (↑d - ↑b) + (↑l - ↑j)) * (32 * (↑d - ↑b) + (↑l - ↑j)))
    --> ⊢ WF (32 * ↑c + ↑k - 256 - (32 * ↑a + ↑i - 256)) (32 * ↑d + ↑l - 256 - (32 * ↑b + ↑j - 256)) ≤ Sg ((32 * ↑c + ↑k - 256 - (32 * ↑a + ↑i - 256)) * (32 * ↑c + ↑k - 256 - (32 * ↑a + ↑i - 256)) + (32 * ↑c + ↑k - 256 - (32 * ↑a + ↑i - 256)) * (32 * ↑d + ↑l - 256 - (32 * ↑b + ↑j - 256)) + (32 * ↑d + ↑l - 256 - (32 * ↑b + ↑j - 256)) * (32 * ↑d + ↑l - 256 - (32 * ↑b + ↑j - 256)))
    convert this using 2 <;> ring
end LB
end
end PartB

/-! ## The certificate in one window -/
section PartC
set_option maxRecDepth 10000
noncomputable section
open Finset Function Numerics MB
namespace LB
structure Lin {α : Type} (s : (α → ℝ) → ℝ) : Prop where
  add : ∀ f g : α → ℝ, s (fun x => f x + g x) = s f + s g
  mul : ∀ (c : ℝ) (f : α → ℝ), s (fun x => c * f x) = c * s f
  mono : ∀ {f g : α → ℝ}, (∀ x, f x ≤ g x) → s f ≤ s g
lemma Lin.sum {α β : Type} {s} (h : @Lin α s) (I : Finset β) (f : β → α → ℝ) : s (fun x => ∑ i ∈ I, f i x) = ∑ i ∈ I, s (f i) := by
  induction I using Finset.cons_induction with
  --> ⊢ (s fun x => ∑ i ∈ ∅, f i x) = ∑ i ∈ ∅, s (f i)
  | empty => simpa using h.mul 0 0
  --> a : β;  h✝ : a ∉ I;  ih : (s fun x => ∑ i ∈ I, f i x) = ∑ i ∈ I, s (f i)
  --> ⊢ (s fun x => ∑ i ∈ cons a I h✝, f i x) = ∑ i ∈ cons a I h✝, s (f i)
  | cons a I _ ih => simp [h.add, ih]
def pu {α β : Type} (s : (α → ℝ) → ℝ) (g : α → β) (Q : β → ℝ) := s fun x => Q (g x)
lemma Lin.map {α β : Type} {s} (h : Lin s) (g : α → β) : Lin (pu s g) := ⟨fun _ _ => h.add _ _, fun _ _ => h.mul _ _, fun k => h.mono fun _ => k _⟩
def q2 (n : ℕ) (U : ℕ → ℕ → ℝ) (X : ℕ → ℕ → ℕ → ℕ → ℝ) := ∑ p ∈ range n, ∑ q ∈ range n, ∑ r ∈ range n, ∑ s ∈ range n, X p q r s * (U p q * U r s)
lemma q2_add (n U) (A B : ℕ → ℕ → ℕ → ℕ → ℝ) : q2 n U (fun p q r s => A p q r s + B p q r s) = q2 n U A + q2 n U B := by simp [q2, add_mul, sum_add_distrib]
lemma q2_sum (n U) (I : Finset ℕ) (A : ℕ → ℕ → ℕ → ℕ → ℕ → ℝ) : q2 n U (fun p q r s => ∑ k ∈ I, A k p q r s) = ∑ k ∈ I, q2 n U (A k) := by
  simp only [q2, sum_mul, sum_comm (s := range n) (t := I)]
def GC (n : ℕ) (o : ℕ → ℕ → ℝ) (z : ℝ) (p q : ℕ) := ∑ a ∈ range n, o a p * o a q - 2 * z * o p q
def GX (o : ℕ → ℕ → ℝ) (p q r s : ℕ) := o r p * o q s
def RepN (n : ℕ) (s1 : ((ℕ → ℝ) → ℝ) → ℝ) (s2 : ((ℕ → ℕ → ℝ) → ℝ) → ℝ) (w : ℝ) :=
  MB.Rep (fun p q : Fin n => s1 fun u => u p * u q) (fun p q r s => s2 fun U => U p q * U r s) w
section
variable {s1 : ((ℕ → ℝ) → ℝ) → ℝ} {s2 : ((ℕ → ℕ → ℝ) → ℝ) → ℝ} {w : ℝ} {n : ℕ}
lemma evN (h1 : Lin s1) (h2 : Lin s2) (C X c) : s1 (qf n · C) + s2 (q2 n · X) + c * w =
    Ev (fun p q : Fin n => s1 fun u => u p * u q) (fun p q r s => s2 fun U => U p q * U r s) w (fun p q => C p q, fun p q r s => X p q r s, c) := by
  simp only [qf, q2, h1.sum, h2.sum, mul_comm _ (C _ _), mul_assoc, h1.mul, h2.mul, sum_range]; /-> ⊢ ((∑ x, ∑ x_1, C ↑x ↑x_1 * s1 fun x_2 => x_2 ↑x * x_2 ↑x_1) + ∑ x, ∑ x_1, ∑ x_2, ∑ x_3, X ↑x ↑x_1 ↑x_2 ↑x_3 * s2 fun x_4 => x_4 ↑x ↑x_1 * x_4 ↑x_2 ↑x_3) + c * w = … -/ rfl
lemma repG (h1 : Lin s1) (h2 : Lin s2) (h : RepN n s1 s2 w) (o z) : 0 ≤ s1 (qf n · (GC n o z)) + s2 (q2 n · (GX o)) + z ^ 2 * w := by
  rw [evN h1 h2]; simp only [GC, sum_range]; /-> ⊢ 0 ≤ (Ev (fun p q => s1 fun u => u ↑p * u ↑q) (fun p q r s => s2 fun U => U ↑p ↑q * U ↑r ↑s) w) (fun p q => ∑ i, o ↑i ↑p * o ↑i ↑q - 2 * z * o ↑p ↑q, fun p q r s => GX o ↑p ↑q ↑r ↑s, z ^ 2) -/ exact h.G (fun p q => o p q) z
lemma Tperm {κ : Type} [Fintype κ] (t : κ → κ → κ → ℝ) (l k σ : κ → ℝ) (e : κ ≃ κ) (h : ∀ a, σ a * σ a = 1) :
    Tsq (fun a b c => σ a * σ b * σ c * t (e a) (e b) (e c)) (fun a => σ a * l (e a)) (fun a => σ a * k (e a)) =
    (fun p q => σ p * σ q * (Tsq t l k).1 (e p) (e q), fun p q r s => σ p * σ q * σ r * σ s * (Tsq t l k).2.1 (e p) (e q) (e r) (e s), (Tsq t l k).2.2) := by
  ext <;> simp only [Tsq, mul_add, mul_sub (σ _ * σ _)] <;> simp only [mul_sum]
  --> x✝¹ x✝ : κ  ⊢ (long)
  all_goals repeat' first
    | with_reducible_and_instances refine Fintype.sum_equiv e _ _ fun c => ?_
    | grind only | (rcases mul_self_eq_one_iff.1 (h c) with h | h <;> rw [h] <;> ring1) | with_reducible refine congrArg₂ (· + ·) ?_ ?_ | with_reducible refine congrArg₂ (· - ·) ?_ ?_
lemma repT (H : FactsL) (h1 : Lin s1) (h2 : Lin s2) (h : RepN mu s1 s2 w) (g : ℕ) (hg : g ∈ range 6) :
    0 ≤ s1 (qf mu · fun p q => gs g p * gs g q * CT (gp g p) (gp g q)) +
    s2 (q2 mu · fun p q r s => gs g p * gs g q * gs g r * gs g s * XT (gp g p) (gp g q) (gp g r) (gp g s)) + (∑ m ∈ range nT, 2 * ∑ c ∈ range mu, dK m c ^ 2) * w := by
  have P (p : Fin mu) := H.perm g (mem_range.1 hg) p p.2
  --> P : ∀ (p : Fin mu), gp g ↑p < mu ∧ gs g ↑p * gs g ↑p = 1 ∧ ∀ q < mu, ↑p = q ∨ gp g ↑p ≠ gp g q
  let e : Fin mu ≃ Fin mu := .ofBijective (fun p => ⟨gp g p, (P p).1⟩) <| Finite.injective_iff_bijective.1 fun p q e =>
    Fin.ext <| ((P p).2.2 q q.2).resolve_right (by simpa using e)
  have := sum_nonneg fun m (_ : m ∈ range nT) => (h.T _ _ _).trans_eq <| congrArg _ <|
    Tperm (fun a b c : Fin mu => dT m a b c) (fun a => dL m a) (fun a => dK m a) (fun a => gs g a) e fun a => (P a).2.1
  rw [← map_sum] at this
  rw [evN h1 h2]; refine this.trans_eq (congrArg _ (Eq.symm ?_))
  ext <;> simp only [Prod.fst_sum, Prod.snd_sum, Finset.sum_apply, ← mul_sum, CT, XT, sum_range (n := mu)]
  --> x✝¹ x✝ : Fin mu  ⊢ (long)
  · rfl
  --> x✝³ x✝² x✝¹ x✝ : Fin mu  ⊢ (long)
  · rfl
  --> ⊢ 2 * ∑ i ∈ range nT, ∑ i_1, dK i ↑i_1 ^ 2 = ∑ x ∈ range nT, (Tsq (fun a b c => dT x ↑a ↑b ↑c) (fun a => dL x ↑a) fun a => dK x ↑a).2.2
  · rw [mul_sum]; /-> ⊢ ∑ i ∈ range nT, 2 * ∑ i_1, dK i ↑i_1 ^ 2 = … -/ rfl
def mv (n : ℕ) (o : ℕ → ℕ → ℝ) (u : ℕ → ℝ) (a : ℕ) := lf n u (o a)
def mv2 (n : ℕ) (o U : ℕ → ℕ → ℝ) (a b : ℕ) := mv n o (fun x => mv n o (U x) b) a
lemma qf_GC (o z u) : qf n u (GC n o z) = ∑ a ∈ range n, mv n o u a ^ 2 - 2 * z * ∑ a ∈ range n, u a * mv n o u a := by
  unfold GC; rw [qf_sub, qf_sum, qf_smul]; simp only [qf_mul, sq, mv]; congr 2; /-> ⊢ qf n u o = ∑ a ∈ range n, u a * lf n u (o a) -/ simp only [qf, lf, mul_sum, mul_assoc]
def oo (m : ℕ) (O : ℕ → ℝ) (E a : ℕ → ℕ → ℝ) (x y : ℕ) := O x * dl x y + ∑ p ∈ range m, E p x * ∑ q ∈ range m, a p q * E q y
lemma osq1 (m O E a z u) (h : ∀ y : ℕ → ℝ, ∑ x ∈ range n, lf m y (E · x) ^ 2 ≤ ∑ p ∈ range m, y p ^ 2) :
    qf n u (GC n (oo m O E a) z) ≤ qf m (mv n E u) (GC m a z) + (∑ x ∈ range n, O x * (O x - 2 * z) * u x ^ 2 +
      2 * ∑ x ∈ range n, O x * u x * lf m (mv m a (mv n E u)) (E · x)) := by
  simp only [qf_GC]
  --> ⊢ ∑ a_1 ∈ range n, mv n (oo m O E a) u a_1 ^ 2 - 2 * z * ∑ a_1 ∈ range n, u a_1 * mv n (oo m O E a) u a_1 ≤ ∑ a_1 ∈ range m, mv m a (mv n E u) a_1 ^ 2 - 2 * z * ∑ a_1 ∈ range m, mv n E u a_1 * mv m a (mv n E u) a_1 + …
  have e (x : ℕ) (hx : x ∈ range n) : mv n (oo m O E a) u x = O x * u x + lf m (mv m a (mv n E u)) (E · x) := by
    unfold oo; /-> ⊢ mv n (fun x y => O x * dl x y + ∑ p ∈ range m, E p x * ∑ q ∈ range m, a p q * E q y) u x = … -/ simp [mv, lf, add_mul, sum_add_distrib, dl, mem_range.1 hx, sum_mul, mul_sum, sum_comm (s := range n) (t := range m), mul_assoc]
  simp +contextual only [e]
  --> ⊢ ∑ x ∈ range n, (O x * u x + …) ^ 2 - 2 * z * ∑ x ∈ range n, u x * (O x * u x + lf m (mv m a (mv n E u)) fun x_1 => E x_1 x) ≤ ∑ a_1 ∈ range m, mv m a (mv n E u) a_1 ^ 2 - 2 * z * ∑ a_1 ∈ range m, mv n E u a_1 * mv m a (mv n E u) a_1 + (∑ x ∈ range n, O x * (O x - 2 * z) * u x ^ 2 + 2 * ∑ x ∈ range n, O x * u x * lf m (mv m a (mv n E u)) fun x_1 => E x_1 x)
  generalize mv m a _ = y
  --> y : ℕ → ℝ
  --> ⊢ ∑ x ∈ range n, (O x * u x + lf m y fun x_1 => E x_1 x) ^ 2 - 2 * z * ∑ x ∈ range n, u x * (O x * u x + lf m y fun x_1 => E x_1 x) ≤ ∑ a ∈ range m, y a ^ 2 - 2 * z * ∑ a ∈ range m, mv n E u a * y a + (… + 2 * ∑ x ∈ range n, O x * u x * lf m y fun x_1 => E x_1 x)
  have : ∑ p ∈ range m, mv n E u p * y p = ∑ x ∈ range n, u x * lf m y (E · x) := by
    simp only [mv, lf, sum_mul, mul_sum]; rw [sum_comm]; congr! 2; /-> a✝¹ : x✝¹ ∈ range n;  a✝ : x✝ ∈ range m  ⊢ E x✝ x✝¹ * u x✝¹ * y x✝ = u x✝¹ * (E x✝ x✝¹ * y x✝) -/ ring
  grw [this, ← h y]
  --> ⊢ … ≤ (∑ x ∈ range n, (lf m y fun x_1 => E x_1 x) ^ 2 - 2 * z * ∑ x ∈ range n, u x * lf m y fun x_1 => E x_1 x) + …
  simp only [mul_sum, ← sum_sub_distrib, ← sum_add_distrib]
  --> ⊢ ∑ x ∈ range n, (… - 2 * z * (u x * …)) ≤ ∑ x ∈ range n, ((lf m y fun x_1 => E x_1 x) ^ 2 - 2 * z * (u x * lf m y fun x_1 => E x_1 x) + (O x * (O x - 2 * z) * u x ^ 2 + 2 * (O x * u x * lf m y fun x_1 => E x_1 x)))
  exact sum_le_sum fun _ _ => by linarith
open Matrix in
lemma osqM {κ ι : Type} [Fintype κ] [Fintype ι] [DecidableEq κ] (O : κ → ℝ) (E : Matrix ι κ ℝ) (a : Matrix ι ι ℝ) (h : aᵀ = -a) (U o : Matrix κ κ ℝ) (V)
    (ho : o = diagonal O + Eᵀ * (a * E)) (hV : V = E * (U * Eᵀ)) : ∑ p, ∑ q, ∑ r, ∑ s, o r p * o q s * (U p q * U r s) =
    ∑ p, ∑ q, ∑ r, ∑ s, a r p * a q s * (V p q * V r s) + ∑ p, ∑ q, O p * O q * U p q ^ 2 := by
  have t {κ : Type} [Fintype κ] (o U : Matrix κ κ ℝ) : ∑ p, ∑ q, ∑ r, ∑ s, o r p * o q s * (U p q * U r s) = trace (U * (o * Uᵀ * o)) := by
    simp only [trace, Matrix.diag_apply, Matrix.mul_apply, transpose_apply, Finset.mul_sum, Finset.sum_mul]; congr! 4; /-> x✝³ : κ;  a✝³ : x✝³ ∈ univ;  x✝² : κ;  a✝² : x✝² ∈ univ;  x✝¹ : κ;  a✝¹ : x✝¹ ∈ univ;  x✝ : κ;  a✝ : x✝ ∈ univ  ⊢ o x✝¹ x✝³ * o x✝² x✝ * (U x✝³ x✝² * U x✝¹ x✝) = U x✝³ x✝² * (o x✝² x✝ * U x✝¹ x✝ * o x✝¹ x✝³) -/ ring
  set k := Eᵀ * (a * E) with hk
  have z (W : Matrix κ κ ℝ) : trace (W * k * Wᵀ * diagonal O) = 0 := by
    have := trace_transpose (W * k * Wᵀ * diagonal O)
    --> this : (W * k * Wᵀ * diagonal O)ᵀ.trace = (W * k * Wᵀ * diagonal O).trace
    rw [transpose_mul, trace_mul_comm] at this
    --> this : ((W * k * Wᵀ)ᵀ * (diagonal O)ᵀ).trace = (W * k * Wᵀ * diagonal O).trace
    simp [k, h, Matrix.mul_assoc] at this ⊢; /-> this : -(W * (Eᵀ * (a * (E * (Wᵀ * diagonal O))))).trace = (W * (Eᵀ * (a * (E * (Wᵀ * diagonal O))))).trace  ⊢ (W * (Eᵀ * (a * (E * (Wᵀ * diagonal O))))).trace = 0 -/ linarith
  have z1 := z U
  --> z1 : (U * k * Uᵀ * diagonal O).trace = 0
  have z2 := z Uᵀ
  --> z2 : (Uᵀ * k * Uᵀᵀ * diagonal O).trace = 0
  rw [Matrix.mul_assoc, trace_mul_comm] at z2
  --> z2 : (Uᵀᵀ * diagonal O * (Uᵀ * k)).trace = 0
  have z3 : trace (U * (k * Uᵀ * k)) = trace (V * (a * Vᵀ * a)) := by
    rw [hV, Matrix.mul_assoc E, trace_mul_comm E]; /-> ⊢ (U * (k * Uᵀ * k)).trace = (U * Eᵀ * (a * (E * (U * Eᵀ))ᵀ * a) * E).trace -/ simp [k, Matrix.mul_assoc]
  have z4 : trace (U * (diagonal O * Uᵀ * diagonal O)) = ∑ p, ∑ q, O p * O q * U p q ^ 2 := by
    rw [← t]; /-> ⊢ ∑ p, ∑ q, ∑ r, ∑ s, diagonal O r p * diagonal O q s * (U p q * U r s) = ∑ p, ∑ q, O p * O q * U p q ^ 2 -/ simp [diagonal_apply, sq]
  rw [t, t, ← z3, ← z4, ho]
  --> ⊢ (U * ((diagonal O + k) * Uᵀ * (diagonal O + k))).trace = (U * (k * Uᵀ * k)).trace + (U * (diagonal O * Uᵀ * diagonal O)).trace
  simp only [Matrix.mul_add, Matrix.add_mul, trace_add, Matrix.mul_assoc, transpose_transpose] at z1 z2 ⊢
  --> z1 : (U * (k * (Uᵀ * diagonal O))).trace = 0;  z2 : (U * (diagonal O * (Uᵀ * k))).trace = 0
  --> ⊢ (U * (diagonal O * (Uᵀ * diagonal O))).trace + (U * (k * (Uᵀ * diagonal O))).trace + ((U * (diagonal O * (Uᵀ * k))).trace + (U * (k * (Uᵀ * k))).trace) = (U * (k * (Uᵀ * k))).trace + (U * (diagonal O * (Uᵀ * diagonal O))).trace
  rw [z1, z2]; /-> ⊢ … + 0 + (0 + (U * (k * (Uᵀ * k))).trace) = … -/ ring
lemma osq2 (m O E) (a U : ℕ → ℕ → ℝ) (h : ∀ p < m, ∀ q < m, a q p = -a p q) :
    q2 n U (GX (oo m O E a)) = q2 m (mv2 n E U) (GX a) + ∑ x ∈ range n, ∑ y ∈ range n, O x * O y * U x y ^ 2 := by
  simp only [q2, GX, sum_range]
  --> ⊢ ∑ i, ∑ i_1, ∑ i_2, ∑ i_3, oo m O E a ↑i_2 ↑i * oo m O E a ↑i_1 ↑i_3 * (U ↑i ↑i_1 * U ↑i_2 ↑i_3) = ∑ i, ∑ i_1, ∑ i_2, ∑ i_3, a ↑i_2 ↑i * a ↑i_1 ↑i_3 * (mv2 n E U ↑i ↑i_1 * mv2 n E U ↑i_2 ↑i_3) + ∑ i, ∑ i_1, O ↑i * O ↑i_1 * U ↑i ↑i_1 ^ 2
  refine osqM (κ := Fin n) (ι := Fin m) (O ·) (.of (E · ·)) (.of (a · ·)) ?_ (.of (U · ·)) (.of (oo m O E a · ·)) (.of (mv2 n E U · ·)) ?_ ?_ <;> ext p q
  --> p q : Fin m
  --> ⊢ (Matrix.of fun x1 x2 => a ↑x1 ↑x2).transpose p q = (-Matrix.of fun x1 x2 => a ↑x1 ↑x2) p q
  · exact h _ p.2 _ q.2
  --> p q : Fin n
  --> ⊢ Matrix.of (fun x1 x2 => oo m O E a ↑x1 ↑x2) p q = ((Matrix.diagonal fun x => O ↑x) + (Matrix.of fun x1 x2 => E ↑x1 ↑x2).transpose * ((Matrix.of fun x1 x2 => a ↑x1 ↑x2) * Matrix.of fun x1 x2 => E ↑x1 ↑x2)) p q
  · simp [oo, Matrix.mul_apply, sum_range, dl, Matrix.diagonal_apply, Fin.ext_iff]
  --> p q : Fin m
  --> ⊢ Matrix.of (fun x1 x2 => mv2 n E U ↑x1 ↑x2) p q = ((Matrix.of fun x1 x2 => E ↑x1 ↑x2) * ((Matrix.of fun x1 x2 => U ↑x1 ↑x2) * (Matrix.of fun x1 x2 => E ↑x1 ↑x2).transpose)) p q
  · simp [mv2, mv, lf, Matrix.mul_apply, sum_range, mul_comm]
def Et (p x : ℕ) := dE x p
def Ez (p x : ℕ) := if x < nw then dE x p else 0
lemma cutw (H : FactsL) (f : ℕ → ℝ) : ∑ x ∈ range (49 * nC), (if x < nw then f x else 0) = ∑ x ∈ range nw, f x := by
  rw [← sum_filter]; congr 1; ext; have := H.sizes.1; simp only [mem_filter, mem_range]; unfold nw; /-> a✝ : ℕ;  this : nW ≤ nC  ⊢ a✝ < 49 * nC ∧ a✝ < 49 * nW ↔ a✝ < 49 * nW -/ omega
lemma mvE (H : FactsL) : mv (49 * nC) Ez = mv nw Et := by ext; /-> x✝¹ : ℕ → ℝ;  x✝ : ℕ  ⊢ mv (49 * nC) Ez x✝¹ x✝ = mv nw Et x✝¹ x✝ -/ simp only [mv, lf, Ez, ite_mul, zero_mul, cutw H, Et]
lemma contr1 (H : FactsL) (y : ℕ → ℝ) : ∑ x ∈ range (49 * nC), lf mu y (Ez · x) ^ 2 ≤ ∑ p ∈ range mu, y p ^ 2 := by
  have h : 0 ≤ qf _ y _ := H.contr y
  --> h : 0 ≤ qf mu y fun p q => ∑ x ∈ range mu, dl x p * dl x q - ∑ x ∈ range nw, dE x p * dE x q
  simp only [qf_sub, qf_sum, qf_mul, sub_nonneg] at h
  --> h : ∑ x ∈ range nw, lf mu y (dE x) * lf mu y (dE x) ≤ ∑ x ∈ range mu, lf mu y (dl x) * lf mu y (dl x)
  refine le_of_eq_of_le ?_ (h.trans_eq (sum_congr rfl (by simp +contextual [lf_dl, sq])))
  --> ⊢ ∑ x ∈ range (49 * nC), (lf mu y fun x_1 => Ez x_1 x) ^ 2 = ∑ x ∈ range nw, lf mu y (dE x) * lf mu y (dE x)
  rw [← cutw H]; congr! 1; /-> x✝ : ℕ;  a✝ : x✝ ∈ range (49 * nC)  ⊢ (lf mu y fun x => Ez x x✝) ^ 2 = if x✝ < nw then lf mu y (dE x✝) * lf mu y (dE x✝) else 0 -/ split_ifs <;> simp [*, lf, Ez, sq]
lemma contr2 (H : FactsL) (u : ℕ → ℝ) : ∑ p ∈ range mu, mv nw Et u p ^ 2 ≤ ∑ x ∈ range (49 * nC), u x ^ 2 := by
  have a (y : ℕ → ℝ) : ∑ p ∈ range mu, mv nw Et u p * y p = ∑ x ∈ range (49 * nC), u x * lf mu y (Ez · x) := by
    rw [← mvE H]; simp only [mv, lf, sum_mul, mul_sum]; rw [sum_comm]; congr! 2; /-> x✝¹ : ℕ;  a✝¹ : x✝¹ ∈ range (49 * nC);  x✝ : ℕ;  a✝ : x✝ ∈ range mu  ⊢ Ez x✝ x✝¹ * u x✝¹ * y x✝ = u x✝¹ * (Ez x✝ x✝¹ * y x✝) -/ ring
  have c := sum_le_sum fun x (_ : x ∈ range (49 * nC)) => two_mul_le_add_sq (u x) (lf mu (mv nw Et u) (Ez · x))
  --> c : (∑ i ∈ range (49 * nC), 2 * u i * lf mu (mv nw Et u) fun x => Ez x i) ≤ ∑ i ∈ range (49 * nC), (u i ^ 2 + (lf mu (mv nw Et u) fun x => Ez x i) ^ 2)
  simp only [mul_assoc, ← mul_sum, sum_add_distrib, ← a, ← sq] at c
  --> c : 2 * ∑ x ∈ range mu, mv nw Et u x ^ 2 ≤ ∑ x ∈ range (49 * nC), u x ^ 2 + ∑ x ∈ range (49 * nC), (lf mu (mv nw Et u) fun x_1 => Ez x_1 x) ^ 2
  linarith [contr1 H (mv nw Et u)]
lemma gram {α : Type} (I : Finset α) (t U : α → ℝ) (φ : ℕ → α → ℝ) (G X : ℕ → ℕ → ℝ) (ht : ∀ a ∈ I, 0 < t a)
    (hG : ∀ k ∈ range n, ∀ l ∈ range n, G k l = ∑ a ∈ I, t a * (φ k a * φ l a)) (h1 : psd n fun i j => G i j - 0.001 * dl i j)
    (h2 : psd n fun i j => 4 * G i j - ∑ k ∈ range n, G i k * ∑ l ∈ range n, X k l * G j l) :
    qf n (fun k => ∑ a ∈ I, φ k a * U a) X ≤ 4 * ∑ a ∈ I, 1 / t a * U a ^ 2 := by
  have sy (k l : ℕ) (hk : k ∈ range n) (hl : l ∈ range n) : G k l = G l k := by simp only [hG k hk l hl, hG l hl k hk, mul_comm]
  have ex : Surjective fun (f : ℕ → ℝ) (i : Fin n) => f i := Fin.val_injective.surjective_comp_right
  have : Injective (Matrix.vecMulLinear (.of fun i j : Fin n => G i j)) := by
    rw [injective_iff_map_eq_zero]; intro x hx
    --> x : Fin n → ℝ;  hx : (Matrix.of fun i j => G ↑i ↑j).vecMulLinear x = 0  ⊢ x = 0
    obtain ⟨x, rfl⟩ := ex x
    --> x : ℕ → ℝ;  hx : (Matrix.of fun i j => G ↑i ↑j).vecMulLinear ((fun f i => f ↑i) x) = 0
    --> ⊢ (fun f i => f ↑i) x = 0
    have a := h1 x
    have b (j : Fin n) : ∑ i : Fin n, x i * G i j = 0 := congrFun hx j
    rw [sum_comm] at a
    --> a : 0 ≤ ∑ y ∈ range n, ∑ x_1 ∈ range n, x x_1 * (fun i j => G i j - 1e-3 * dl i j) x_1 y * x y
    simp [sum_range, ← sum_mul, mul_sub, b, dl, Fin.val_inj, mul_right_comm _ (0.001 : ℝ)] at a
    --> a : (∑ i, x ↑i * x ↑i) * 1e-3 ≤ 0
    exact dotProduct_self_eq_zero.1 (le_antisymm (by unfold dotProduct; linarith) (sum_nonneg fun _ _ => mul_self_nonneg _))
  obtain ⟨x, hx⟩ := (LinearMap.injective_iff_surjective.1 this).comp ex fun k => ∑ a ∈ I, φ k a * U a
  --> x : ℕ → ℝ
  --> hx : (⇑(Matrix.of fun i j => G ↑i ↑j).vecMulLinear ∘ fun f i => f ↑i) x = fun k => ∑ a ∈ I, φ (↑k) a * U a
  have hx (k : ℕ) (hk : k ∈ range n) : lf n x (G · k) = ∑ a ∈ I, φ k a * U a := by
    refine Eq.trans ?_ (congrFun hx ⟨k, mem_range.1 hk⟩)
    --> ⊢ (lf n x fun x => G x k) = (⇑(Matrix.of fun i j => G ↑i ↑j).vecMulLinear ∘ fun f i => f ↑i) x ⟨k, ⋯⟩
    simp only [lf, sum_range, mul_comm (G _ _)]; /-> ⊢ ∑ i, x ↑i * G (↑i) k = (⇑(Matrix.of fun i j => G ↑i ↑j).vecMulLinear ∘ fun f i => f ↑i) x ⟨k, ⋯⟩ -/ rfl
  have a : 0 ≤ qf n x _ := h2 x
  --> a : 0 ≤ qf n x fun i j => 4 * G i j - ∑ k ∈ range n, G i k * ∑ l ∈ range n, X k l * G j l
  simp only [qf_sub, qf_smul, qf_sum, qf_mul, lf_sum, lf_smul, sub_nonneg] at a
  --> a : (∑ x_1 ∈ range n, (lf n x fun i => G i x_1) * ∑ x_2 ∈ range n, X x_1 x_2 * lf n x fun i => G i x_2) ≤ 4 * qf n x G
  refine le_of_eq_of_le (by simp +contextual only [hx, qf, mul_sum (range n), mul_assoc]) (a.trans ?_)
  --> ⊢ 4 * qf n x G ≤ 4 * ∑ a ∈ I, 1 / t a * U a ^ 2
  have b : qf n x G = ∑ a ∈ I, lf n x (φ · a) * U a := by
    trans ∑ k ∈ range n, lf n x (G · k) * x k
    --> ⊢ qf n x G = ∑ k ∈ range n, (lf n x fun x => G x k) * x k
    · rw [qf, sum_comm]; /-> ⊢ ∑ y ∈ range n, ∑ x_1 ∈ range n, x x_1 * G x_1 y * x y = ∑ k ∈ range n, (lf n x fun x => G x k) * x k -/ simp only [lf, sum_mul, mul_comm (x _)]
    --> ⊢ ∑ k ∈ range n, (lf n x fun x => G x k) * x k = ∑ a ∈ I, (lf n x fun x => φ x a) * U a
    · simp +contextual only [hx]; simp only [lf, sum_mul]; rw [sum_comm]; congr! 2; /-> x✝¹ : α;  a✝¹ : x✝¹ ∈ I;  a✝ : x✝ ∈ range n  ⊢ φ x✝ x✝¹ * U x✝¹ * x x✝ = φ x✝ x✝¹ * x x✝ * U x✝¹ -/ ring
  have c : qf n x G = ∑ a ∈ I, t a * lf n x (φ · a) ^ 2 := by
    simp +contextual only [qf, hG, lf, sq, mul_sum, sum_mul, sum_comm (s := I)]; congr! 3; /-> a✝² : x✝² ∈ range n;  a✝¹ : x✝¹ ∈ range n;  x✝ : α;  a✝ : x✝ ∈ I  ⊢ x x✝² * (t x✝ * (φ x✝² x✝ * φ x✝¹ x✝)) * x x✝¹ = t x✝ * (φ x✝¹ x✝ * x x✝¹ * (φ x✝² x✝ * x x✝²)) -/ ring
  have d : ∑ a ∈ I, 2 * (lf n x (φ · a) * U a) ≤ ∑ a ∈ I, (t a * lf n x (φ · a) ^ 2 + 1 / t a * U a ^ 2) :=
    sum_le_sum fun a ha => by have := ht a ha; field_simp; /-> a : α;  ha : a ∈ I;  this : 0 < t a  ⊢ (2 * lf n x fun x => φ x a) * U a * t a ≤ (lf n x fun x => φ x a) ^ 2 * t a ^ 2 + U a ^ 2 -/ linarith [sq_nonneg (t a * lf n x (φ · a) - U a)]
  rw [← mul_sum, sum_add_distrib] at d; /-> d : 2 * ∑ i ∈ I, (lf n x fun x => φ x i) * U i ≤ ∑ x_1 ∈ I, t x_1 * (lf n x fun x => φ x x_1) ^ 2 + ∑ x ∈ I, 1 / t x * U x ^ 2 -/ linarith
lemma cover (H : FactsL) {s} (hs : s < 2) (V f : ℕ → ℕ → ℝ) : ∑ p ∈ range mu, ∑ q ∈ range mu, (V p q + sgn s * V q p) * f p q =
    ∑ k ∈ range (nP s), pw k * (V (pP k) (pQ k) + sgn s * V (pQ k) (pP k)) * (f (pP k) (pQ k) + sgn s * f (pQ k) (pP k)) := by
  trans ∑ p ∈ range mu, ∑ q ∈ range mu, ∑ k ∈ range (nP s), pw k * (dl (pP k) p * dl (pQ k) q + dl (pQ k) p * dl (pP k) q) * ((V p q + sgn s * V q p) * f p q)
  --> ⊢ … = ∑ p ∈ range mu, ∑ q ∈ range mu, ∑ k ∈ range (nP s), pw k * (dl (pP k) p * dl (pQ k) q + dl (pQ k) p * dl (pP k) q) * ((V p q + sgn s * V q p) * f p q)
  · congr! 2 with p hp q hq
    --> p : ℕ;  hp : p ∈ range mu;  q : ℕ;  hq : q ∈ range mu  ⊢ (V p q + sgn s * V q p) * f p q = …
    rw [← sum_mul, H.pcover s hs p (mem_range.1 hp) q (mem_range.1 hq)]; /-> ⊢ (V p q + sgn s * V q p) * f p q = (if s = 1 ∧ p = q then 0 else 1) * ((V p q + sgn s * V q p) * f p q) -/ split_ifs with h <;> simp [h, sgn]
  --> ⊢ ∑ p ∈ range mu, ∑ q ∈ range mu, ∑ k ∈ range (nP s), pw k * (dl (pP k) p * dl (pQ k) q + dl (pQ k) p * dl (pP k) q) * ((V p q + sgn s * V q p) * f p q) = …
  simp only [sum_comm (s := range mu) (t := range (nP s))]
  --> ⊢ ∑ y ∈ range (nP s), ∑ x ∈ range mu, ∑ x_1 ∈ range mu, pw y * (dl (pP y) x * dl (pQ y) x_1 + dl (pQ y) x * dl (pP y) x_1) * ((V x x_1 + sgn s * V x_1 x) * f x x_1) = …
  congr! 1 with k hk
  --> k : ℕ;  hk : k ∈ range (nP s)
  --> ⊢ ∑ x ∈ range mu, ∑ x_1 ∈ range mu, pw k * (dl (pP k) x * dl (pQ k) x_1 + dl (pQ k) x * dl (pP k) x_1) * … = …
  have := H.prange s hs k (mem_range.1 hk)
  --> this : pP k < mu ∧ pQ k < mu
  simp only [mul_add (pw k), add_mul (pw k * _), sum_add_distrib]
  --> ⊢ ∑ x ∈ range mu, ∑ x_1 ∈ range mu, pw k * (dl (pP k) x * dl (pQ k) x_1) * … + ∑ x ∈ range mu, ∑ x_1 ∈ range mu, pw k * (dl (pQ k) x * dl (pP k) x_1) * ((V x x_1 + sgn s * V x_1 x) * f x x_1) = pw k * V (pP k) (pQ k) * … + pw k * (sgn s * V (pQ k) (pP k)) * (f (pP k) (pQ k) + sgn s * f (pQ k) (pP k))
  interval_cases s <;> simp [dl, this, sgn] <;> ring
lemma two1 (H : FactsL) {s} (hs : s < 2) (U) : q2 mu (fun p q => mv2 nw Et U p q + sgn s * mv2 nw Et U q p) XX ≤ 4 * ∑ x ∈ range nw, ∑ y ∈ range nw, 1 / iP x y * U x y ^ 2 := by
  rw [← sum_product']
  --> ⊢ … ≤ 4 * ∑ x ∈ range nw ×ˢ range nw, 1 / iP x.1 x.2 * U x.1 x.2 ^ 2
  refine le_of_eq_of_le ?_ (gram (α := ℕ × ℕ) _ (fun a => iP a.1 a.2) (fun a => U a.1 a.2) (fun k a => pw k * (dE a.1 (pP k) * dE a.2 (pQ k) + sgn s * (dE a.1 (pQ k) * dE a.2 (pP k))))
    (Gs s) (Xs s) (fun a ha => H.ppos _ (by simp_all) _ (by simp_all)) (fun k hk l hl => ?_) (H.two s hs).1 (H.two s hs).2)
  --> ⊢ … = qf (nP s) (fun k => ∑ a ∈ range nw ×ˢ range nw, pw k * (dE a.1 (pP k) * dE a.2 (pQ k) + sgn s * (dE a.1 (pQ k) * dE a.2 (pP k))) * U a.1 a.2) (Xs s)
  · have e (V X) : q2 mu V X = ∑ p ∈ range mu, ∑ q ∈ range mu, V p q * ∑ r ∈ range mu, ∑ s ∈ range mu, V r s * X p q r s := by
      simp only [q2, mul_sum]; congr! 4; /-> a✝³ : x✝³ ∈ range mu;  a✝² : x✝² ∈ range mu;  a✝¹ : x✝¹ ∈ range mu;  a✝ : x✝ ∈ range mu  ⊢ X x✝³ x✝² x✝¹ x✝ * (V x✝³ x✝² * V x✝¹ x✝) = V x✝³ x✝² * (V x✝¹ x✝ * X x✝³ x✝² x✝¹ x✝) -/ ring
    trans qf (nP s) (fun k => pw k * (mv2 nw Et U (pP k) (pQ k) + sgn s * mv2 nw Et U (pQ k) (pP k))) (Xs s)
    --> ⊢ … = qf (nP s) (fun k => pw k * (mv2 nw Et U (pP k) (pQ k) + sgn s * mv2 nw Et U (pQ k) (pP k))) (Xs s)
    · simp only [e, cover H hs]; simp only [qf, Xs, mul_sum, ← sum_add_distrib]; congr! 2; /-> a✝¹ : x✝¹ ∈ range (nP s);  a✝ : x✝ ∈ range (nP s)  ⊢ (long) -/ ring
    --> ⊢ qf (nP s) (fun k => pw k * (mv2 nw Et U (pP k) (pQ k) + sgn s * mv2 nw Et U (pQ k) (pP k))) (Xs s) = …
    · congr 1; ext k; simp only [mv2, mv, lf, Et, mul_sum, ← sum_add_distrib, sum_product]; congr! 2; /-> k : ℕ;  a✝¹ : x✝¹ ∈ range nw;  a✝ : x✝ ∈ range nw  ⊢ pw k * (dE x✝¹ (pP k) * (dE x✝ (pQ k) * U x✝¹ x✝) + sgn s * (dE x✝¹ (pQ k) * (dE x✝ (pP k) * U x✝¹ x✝))) = pw k * (dE x✝¹ (pP k) * dE x✝ (pQ k) + sgn s * (dE x✝¹ (pQ k) * dE x✝ (pP k))) * U x✝¹ x✝ -/ ring
  --> k : ℕ;  hk : k ∈ range (nP s);  l : ℕ;  hl : l ∈ range (nP s)
  --> ⊢ Gs s k l = ∑ a ∈ range nw ×ˢ range nw, iP a.1 a.2 * (pw k * (dE a.1 (pP k) * dE a.2 (pQ k) + sgn s * (dE a.1 (pQ k) * dE a.2 (pP k))) * (pw l * (dE a.1 (pP l) * dE a.2 (pQ l) + sgn s * (dE a.1 (pQ l) * dE a.2 (pP l)))))
  · have e (p q x) (hp : p < mu) (hq : q < mu) : EE (pI p q) x = dE x p * dE x q := by
      rcases H.pindex p hp q hq with h | h <;> simp [EE, h, mul_comm]
    simp only [Gs, Gm, Gt, PE, iPt, e, H.prange s hs k (mem_range.1 hk), H.prange s hs l (mem_range.1 hl), mul_sum, ← sum_add_distrib, sum_product]
    congr! 2; /-> a✝¹ : x✝¹ ∈ range nw;  a✝ : x✝ ∈ range nw  ⊢ (long) -/ ring
def K1 (u : ℕ → ℝ) := qf mu (mv nw Et u) CC + ∑ a ∈ range nO, (∑ x ∈ range (49 * nC), dO x a * (dO x a - 2 * dz a) * u x ^ 2 +
      2 * ∑ x ∈ range (49 * nC), dO x a * u x * lf mu (mv mu (dB · · a) (mv nw Et u)) (Ez · x))
def K2 (U : ℕ → ℕ → ℝ) := ∑ x ∈ range (49 * nC), ∑ y ∈ range (49 * nC), A2 x y * U x y ^ 2
lemma window (H : FactsL) (h1 : Lin s1) (h2 : Lin s2) (r : RepN (49 * nC) s1 s2 w) (r' : RepN mu (pu s1 (mv nw Et)) (pu s2 (mv2 nw Et)) w) :
    0 ≤ s1 K1 + s2 K2 + c0 * w := by
  have k1 := h1.map (mv nw Et)
  --> k1 : Lin (pu s1 (mv nw Et))
  have k2 := h2.map (mv2 nw Et)
  --> k2 : Lin (pu s2 (mv2 nw Et))
  have t := sum_nonneg (repT H k1 k2 r')
  --> t : 0 ≤ ∑ i ∈ range 6, (((pu s1 (mv nw Et) fun x => qf mu x fun p q => gs i p * gs i q * CT (gp i p) (gp i q)) + pu s2 (mv2 nw Et) fun x => q2 mu x fun p q r s => gs i p * gs i q * gs i r * gs i s * XT (gp i p) (gp i q) (gp i r) (gp i s)) + (∑ m ∈ range nT, 2 * ∑ c ∈ range mu, dK m c ^ 2) * w)
  have b := sum_le_sum_of_subset_of_nonneg (range_mono H.sizes.2.1) fun a _ _ => repG k1 k2 r' (dB · · a) (dz a)
  --> b : ∑ i ∈ range nO, (((pu s1 (mv nw Et) fun x => qf mu x (GC mu (fun x1 x2 => dB x1 x2 i) (dz i))) + pu s2 (mv2 nw Et) fun x => q2 mu x (GX fun x1 x2 => dB x1 x2 i)) + dz i ^ 2 * w) ≤ ∑ i ∈ range nB, (((pu s1 (mv nw Et) fun x => qf mu x (GC mu (fun x1 x2 => dB x1 x2 i) (dz i))) + pu s2 (mv2 nw Et) fun x => q2 mu x (GX fun x1 x2 => dB x1 x2 i)) + dz i ^ 2 * w)
  have o := sum_nonneg fun a (ha : a ∈ range nO) => (repG h1 h2 r (oo mu (dO · a) Ez (dB · · a)) (dz a)).trans <|
    add_le_add (add_le_add (h1.mono fun u => osq1 _ _ _ _ _ u (contr1 H)) (h2.mono fun U => (osq2 _ _ _ _ U (H.skew a (mem_range.1 ha))).le)) le_rfl
  have p : s2 (fun U => q2 mu (mv2 nw Et U) XX + q2 mu (fun p q => mv2 nw Et U q p) XX) ≤ s2 fun U => 2 * ∑ x ∈ range nw, ∑ y ∈ range nw, 1 / iP x y * U x y ^ 2 := by
    refine h2.mono fun U => ?_
    --> U : ℕ → ℕ → ℝ
    --> ⊢ q2 mu (mv2 nw Et U) XX + q2 mu (fun p q => mv2 nw Et U q p) XX ≤ 2 * ∑ x ∈ range nw, ∑ y ∈ range nw, 1 / iP x y * U x y ^ 2
    have e (V : ℕ → ℕ → ℝ) : q2 mu (fun p q => V p q + sgn 0 * V q p) XX + q2 mu (fun p q => V p q + sgn 1 * V q p) XX = 2 * (q2 mu V XX + q2 mu (fun p q => V q p) XX) := by
      simp only [q2, ← sum_add_distrib, mul_sum]; congr! 4; simp [sgn]; /-> x✝³ : ℕ;  a✝³ : x✝³ ∈ range mu;  x✝² : ℕ;  a✝² : x✝² ∈ range mu;  x✝¹ : ℕ;  a✝¹ : x✝¹ ∈ range mu;  x✝ : ℕ;  a✝ : x✝ ∈ range mu  ⊢ XX x✝³ x✝² x✝¹ x✝ * ((V x✝³ x✝² + V x✝² x✝³) * (V x✝¹ x✝ + V x✝ x✝¹)) + XX x✝³ x✝² x✝¹ x✝ * ((V x✝³ x✝² + -V x✝² x✝³) * (V x✝¹ x✝ + -V x✝ x✝¹)) = 2 * (XX x✝³ x✝² x✝¹ x✝ * (V x✝³ x✝² * V x✝¹ x✝) + XX x✝³ x✝² x✝¹ x✝ * (V x✝² x✝³ * V x✝ x✝¹)) -/ ring
    have k {s} (hs : s < 2) : q2 mu (fun p q => mv2 nw Et U p q + sgn s * mv2 nw Et U q p) XX ≤ ∑ x ∈ range nw, ∑ y ∈ range nw, 1 / iP x y * (U x y + sgn s * U y x) ^ 2 := by
      have e (p q : ℕ) : mv2 nw Et (fun x y => (U x y + sgn s * U y x) / 2) p q = 1 / 2 * (mv2 nw Et U p q + sgn s * mv2 nw Et U q p) := by
        simp only [mv2, mv, lf, mul_sum]
        --> ⊢ ∑ x ∈ range nw, ∑ i ∈ range nw, Et p x * (Et q i * ((U x i + sgn s * U i x) / 2)) = 1 / 2 * (∑ i ∈ range nw, ∑ i_1 ∈ range nw, Et p i * (Et q i_1 * U i i_1) + ∑ x ∈ range nw, ∑ i ∈ range nw, sgn s * (Et q x * (Et p i * U x i)))
        conv_rhs => enter [2, 2]; rw [sum_comm]
        --> ⊢ … = 1 / 2 * (… + ∑ y ∈ range nw, ∑ x ∈ range nw, sgn s * (Et q x * (Et p y * U x y)))
        simp only [← sum_add_distrib, mul_sum]; congr! 2; /-> a✝¹ : x✝¹ ∈ range nw;  a✝ : x✝ ∈ range nw  ⊢ Et p x✝¹ * (Et q x✝ * ((U x✝¹ x✝ + sgn s * U x✝ x✝¹) / 2)) = 1 / 2 * (Et p x✝¹ * (Et q x✝ * U x✝¹ x✝) + sgn s * (Et q x✝ * (Et p x✝¹ * U x✝ x✝¹))) -/ ring
      refine le_of_eq_of_le ?_ ((two1 H hs fun x y => (U x y + sgn s * U y x) / 2).trans_eq ?_)
      --> ⊢ … = q2 mu (fun p q => mv2 nw Et (fun x y => (U x y + sgn s * U y x) / 2) p q + sgn s * mv2 nw Et (fun x y => (U x y + sgn s * U y x) / 2) q p) XX
      · congr 1; ext; rw [e, e]; unfold sgn; /-> ⊢ mv2 nw Et U x✝¹ x✝ + (if s = 0 then 1 else -1) * mv2 nw Et U x✝ x✝¹ = 1 / 2 * (mv2 nw Et U x✝¹ x✝ + (if s = 0 then 1 else -1) * mv2 nw Et U x✝ x✝¹) + (if s = 0 then 1 else -1) * (1 / 2 * (mv2 nw Et U x✝ x✝¹ + (if s = 0 then 1 else -1) * mv2 nw Et U x✝¹ x✝)) -/ split_ifs <;> ring
      --> ⊢ 4 * ∑ x ∈ range nw, ∑ y ∈ range nw, 1 / iP x y * ((U x y + sgn s * U y x) / 2) ^ 2 = …
      · simp only [mul_sum]; congr! 2; /-> a✝¹ : x✝¹ ∈ range nw;  a✝ : x✝ ∈ range nw  ⊢ 4 * (1 / iP x✝¹ x✝ * ((U x✝¹ x✝ + sgn s * U x✝ x✝¹) / 2) ^ 2) = 1 / iP x✝¹ x✝ * (U x✝¹ x✝ + sgn s * U x✝ x✝¹) ^ 2 -/ ring
    have a : ∑ x ∈ range nw, ∑ y ∈ range nw, 1 / iP x y * U y x ^ 2 = ∑ x ∈ range nw, ∑ y ∈ range nw, 1 / iP x y * U x y ^ 2 := by
      rw [sum_comm]; /-> ⊢ ∑ y ∈ range nw, ∑ x ∈ range nw, 1 / iP x y * U y x ^ 2 = … -/ simp only [iP, max_comm, min_comm]
    have b (t u v : ℝ) : t * (u + sgn 0 * v) ^ 2 + t * (u + sgn 1 * v) ^ 2 = 2 * (t * u ^ 2 + t * v ^ 2) := by simp [sgn]; /-> ⊢ t * (u + v) ^ 2 + t * (u + -v) ^ 2 = 2 * (t * u ^ 2 + t * v ^ 2) -/ ring
    have c := add_le_add (k two_pos) (k one_lt_two)
    --> c : q2 mu (fun p q => mv2 nw Et U p q + sgn 0 * mv2 nw Et U q p) XX + q2 mu (fun p q => mv2 nw Et U p q + sgn 1 * mv2 nw Et U q p) XX ≤ ∑ x ∈ range nw, ∑ y ∈ range nw, 1 / iP x y * (U x y + sgn 0 * U y x) ^ 2 + ∑ x ∈ range nw, ∑ y ∈ range nw, 1 / iP x y * (U x y + sgn 1 * U y x) ^ 2
    simp only [← sum_add_distrib, b] at c
    --> c : … ≤ ∑ x ∈ range nw, ∑ x_1 ∈ range nw, 2 * (1 / iP x x_1 * U x x_1 ^ 2 + 1 / iP x x_1 * U x_1 x ^ 2)
    simp only [← mul_sum, sum_add_distrib] at c
    --> c : … ≤ 2 * (∑ x ∈ range nw, ∑ x_1 ∈ range nw, 1 / iP x x_1 * U x x_1 ^ 2 + ∑ x ∈ range nw, ∑ x_1 ∈ range nw, 1 / iP x x_1 * U x_1 x ^ 2)
    linarith [e (mv2 nw Et U)]
  have s : pu s2 (mv2 nw Et) (fun V => q2 mu (fun p q => V q p) XX) = pu s2 (mv2 nw Et) (q2 mu · XX) := by
    simp only [q2, k2.sum, k2.mul, sum_range]
    --> ⊢ (∑ x, ∑ x_1, ∑ x_2, ∑ x_3, XX ↑x ↑x_1 ↑x_2 ↑x_3 * pu s2 (mv2 nw Et) fun x_4 => x_4 ↑x_1 ↑x * x_4 ↑x_3 ↑x_2) = ∑ x, ∑ x_1, ∑ x_2, ∑ x_3, XX ↑x ↑x_1 ↑x_2 ↑x_3 * pu s2 (mv2 nw Et) fun x_4 => x_4 ↑x ↑x_1 * x_4 ↑x_2 ↑x_3
    exact sum_congr rfl fun _ _ => sum_congr rfl fun _ _ => sum_congr rfl fun _ _ => sum_congr rfl fun _ _ => congrArg _ (r'.S.b _ _ _ _)
  have e : K2 = fun U => ∑ a ∈ range nO, ∑ x ∈ range (49 * nC), ∑ y ∈ range (49 * nC), dO x a * dO y a * U x y ^ 2 + ∑ x ∈ range nw, ∑ y ∈ range nw, 1 / iP x y * U x y ^ 2 := by
    ext U; /-> U : ℕ → ℕ → ℝ  ⊢ K2 U = ∑ a ∈ range nO, ∑ x ∈ range (49 * nC), ∑ y ∈ range (49 * nC), dO x a * dO y a * U x y ^ 2 + ∑ x ∈ range nw, ∑ y ∈ range nw, 1 / iP x y * U x y ^ 2 -/ simp only [K2, A2, add_mul, sum_add_distrib, sum_mul, sum_comm (t := range nO), ite_and, ite_mul, zero_mul, sum_ite_irrel, sum_const_zero, cutw H]
  have e2 : mv2 (49 * nC) Ez = mv2 nw Et := by unfold mv2; /-> ⊢ (fun U a b => mv (49 * nC) Ez (fun x => mv (49 * nC) Ez (U x) b) a) = fun U a b => mv nw Et (fun x => mv nw Et (U x) b) a -/ rw [mvE H]
  simp only [pu] at s t b
  --> t : 0 ≤ ∑ i ∈ range 6, (((s1 fun x => qf mu (mv nw Et x) …) + s2 fun x => q2 mu (mv2 nw Et x) …) + …)
  --> b : ∑ i ∈ range nO, (((s1 fun x => qf mu (mv nw Et x) …) + s2 fun x => q2 mu (mv2 nw Et x) (GX fun x1 x2 => dB x1 x2 i)) + dz i ^ 2 * w) ≤ ∑ i ∈ range nB, (((s1 fun x => qf mu (mv nw Et x) …) + s2 fun x => q2 mu (mv2 nw Et x) (GX fun x1 x2 => dB x1 x2 i)) + dz i ^ 2 * w)
  --> s : (s2 fun x => q2 mu (fun p q => mv2 nw Et x q p) XX) = s2 fun x => q2 mu (mv2 nw Et x) XX
  rw [h2.add, s, h2.mul] at p
  --> p : ((s2 fun U => q2 mu (mv2 nw Et U) XX) + s2 fun x => q2 mu (mv2 nw Et x) XX) ≤ 2 * s2 fun U => …
  rw [e]; unfold K1 CC c0; unfold XX at p; unfold GC GX at o b
  --> p : ((s2 fun U => q2 mu (mv2 nw Et U) fun p q r s => ∑ a ∈ range nB, dB r p a * dB q s a + ∑ g ∈ range 6, gs g p * gs g q * gs g r * gs g s * XT (gp g p) (gp g q) (gp g r) (gp g s)) + s2 fun x => q2 mu (mv2 nw Et x) fun p q r s => ∑ a ∈ range nB, dB r p a * dB q s a + ∑ g ∈ range 6, gs g p * gs g q * gs g r * gs g s * XT (gp g p) (gp g q) (gp g r) (gp g s)) ≤ …
  --> ⊢ (long)
  simp only [qf_add, qf_sum, q2_add, q2_sum, h1.add, h2.add, h1.sum, h2.sum, sum_add_distrib, ← sum_mul, mvE H, e2] at p t b o ⊢
  --> t : 0 ≤ ((∑ x ∈ range 6, s1 fun x_1 => qf mu (mv nw Et x_1) fun p q => gs x p * gs x q * CT (gp x p) (gp x q)) + ∑ x ∈ range 6, s2 fun x_1 => q2 mu (mv2 nw Et x_1) fun p q r s => gs x p * gs x q * gs x r * gs x s * XT (gp x p) (gp x q) (gp x r) (gp x s)) + (∑ i ∈ range 6, ∑ m ∈ range nT, 2 * ∑ c ∈ range mu, dK m c ^ 2) * w
  --> ⊢ (long)
  linarith
end
lemma K1_eq (H : FactsL) (u) : K1 u = qf nw u (fun x y => ∑ q ∈ range mu, FF x q * dE y q) + ∑ x ∈ range (49 * nC), (∑ a ∈ range nO, dO x a * (dO x a - 2 * dz a)) * (u x * u x) := by
  rw [K1, sum_add_distrib, add_left_comm, add_comm]; congr 1
  swap; rw [sum_comm]; /-> ⊢ ∑ y ∈ range (49 * nC), ∑ x ∈ range nO, dO y x * (dO y x - 2 * dz x) * u y ^ 2 = … -/ simp only [sum_mul, sq]
  --> ⊢ (qf mu (mv nw Et u) CC + ∑ x ∈ range nO, 2 * ∑ x_1 ∈ range (49 * nC), dO x_1 x * u x_1 * lf mu (mv mu (fun x1 x2 => dB x1 x2 x) (mv nw Et u)) fun x => Ez x x_1) = qf nw u …
  simp only [qf_sum, qf_mul]
  --> ⊢ … = ∑ x ∈ range mu, (lf nw u fun i => FF i x) * lf nw u fun j => dE j x
  change _ = ∑ q ∈ _, _ * mv nw Et u q
  --> ⊢ … = ∑ q ∈ range mu, (lf nw u fun i => FF i q) * mv nw Et u q
  rw [show qf mu (mv nw Et u) CC = ∑ p ∈ range mu, ∑ q ∈ range mu, lf nw u (dE · p) * CC p q * mv nw Et u q from rfl]
  --> ⊢ (∑ p ∈ range mu, ∑ q ∈ range mu, (lf nw u fun x => dE x p) * CC p q * mv nw Et u q + …) = …
  generalize mv nw Et u = v
  --> v : ℕ → ℝ
  --> ⊢ (∑ p ∈ range mu, ∑ q ∈ range mu, (lf nw u fun x => dE x p) * CC p q * v q + ∑ x ∈ range nO, 2 * ∑ x_1 ∈ range (49 * nC), dO x_1 x * u x_1 * lf mu (mv mu (fun x1 x2 => dB x1 x2 x) v) fun x => Ez x x_1) = ∑ q ∈ range mu, (lf nw u fun i => FF i q) * v q
  simp only [lf, Ez, ite_mul, zero_mul, sum_ite_irrel, sum_const_zero, mul_ite, mul_zero, cutw H]
  --> ⊢ ∑ x ∈ range mu, ∑ x_1 ∈ range mu, (∑ x_2 ∈ range nw, dE x_2 x * u x_2) * CC x x_1 * v x_1 + ∑ x ∈ range nO, 2 * ∑ x_1 ∈ range nw, dO x_1 x * u x_1 * ∑ x_2 ∈ range mu, dE x_1 x_2 * mv mu (fun x1 x2 => dB x1 x2 x) v x_2 = ∑ x ∈ range mu, (∑ x_1 ∈ range nw, FF x_1 x * u x_1) * v x
  simp only [FF, mv, lf, mul_add, add_mul, sum_add_distrib, mul_sum, sum_mul, sum_comm (s := range nw) (t := range mu), sum_comm (s := range nO)]
  --> ⊢ ∑ x ∈ range mu, ∑ x_1 ∈ range mu, ∑ i ∈ range nw, dE i x * u i * CC x x_1 * v x_1 + ∑ x ∈ range mu, ∑ x_1 ∈ range mu, ∑ y ∈ range nw, ∑ x_2 ∈ range nO, 2 * (dO y x_2 * u y * (dE y x * (dB x x_1 x_2 * v x_1))) = ∑ x ∈ range mu, ∑ x_1 ∈ range mu, ∑ i ∈ range nw, dE i x_1 * CC x_1 x * u i * v x + ∑ x ∈ range mu, ∑ x_1 ∈ range mu, ∑ x_2 ∈ range nw, ∑ i ∈ range nO, dE x_2 x_1 * (2 * (dO x_2 i * dB x_1 x i)) * u x_2 * v x
  congr 1 <;> rw [sum_comm]
  --> ⊢ ∑ y ∈ range mu, ∑ x ∈ range mu, ∑ i ∈ range nw, dE i x * u i * CC x y * v y = …
  · congr! 3; /-> x✝² : ℕ;  a✝² : x✝² ∈ range mu;  x✝¹ : ℕ;  a✝¹ : x✝¹ ∈ range mu;  x✝ : ℕ;  a✝ : x✝ ∈ range nw  ⊢ dE x✝ x✝¹ * u x✝ * CC x✝¹ x✝² * v x✝² = dE x✝ x✝¹ * CC x✝¹ x✝² * u x✝ * v x✝² -/ ring
  --> ⊢ ∑ y ∈ range mu, ∑ x ∈ range mu, ∑ y_1 ∈ range nw, ∑ x_1 ∈ range nO, 2 * (dO y_1 x_1 * u y_1 * (dE y_1 x * (dB x y x_1 * v y))) = …
  · congr! 4; /-> x✝³ : ℕ;  a✝³ : x✝³ ∈ range mu;  x✝² : ℕ;  a✝² : x✝² ∈ range mu;  x✝¹ : ℕ;  a✝¹ : x✝¹ ∈ range nw;  x✝ : ℕ;  a✝ : x✝ ∈ range nO  ⊢ 2 * (dO x✝¹ x✝ * u x✝¹ * (dE x✝¹ x✝² * (dB x✝² x✝³ x✝ * v x✝³))) = dE x✝¹ x✝² * (2 * (dO x✝¹ x✝ * dB x✝² x✝³ x✝)) * u x✝¹ * v x✝³ -/ ring
end LB
end
end PartC

/-! ## Summing over windows: the lattice bound -/
section PartD
set_option maxRecDepth 10000
noncomputable section
open Finset Function Numerics MB Real
namespace LB
macro "sc" x:term:max h:term:max : tactic => `(tactic| with_reducible_and_instances refine sum_congr rfl fun $x $h => ?_)
def sh (c x : Z2) : Z2 := (7 * c.1 + x.1, 7 * c.2 + x.2)
def sb (a : ℕ) : Z2 := ((a / 7 : ℕ), (a % 7 : ℕ))
def ps (x : ℕ) : Z2 := (px x, py x)
lemma sh_inj (x) : Injective (sh · x) := fun a b => by simp [sh, Prod.ext_iff]
lemma ps_eq (c) {a} (h : a ∈ range 49) : ps (49 * c + a) = sh (cx c, cy c) (sb a) := by
  rw [mem_range] at h
  --> h : a < 49
  simp only [ps, px, py, sh, sb, show (49 * c + a) / 49 = c by omega, Prod.ext_iff]; /-> ⊢ ↑(7 * cx c + (49 * c + a) % 49 / 7) = 7 * ↑(cx c) + ↑(a / 7) ∧ ↑(7 * cy c + (49 * c + a) % 7) = 7 * ↑(cy c) + ↑(a % 7) -/ omega
def per (F : Z2 × Z2 → ℝ) (x y : Z2) := ∑' c, F (sh c x, sh c y)
lemma per_has {F} (h : FS F) (x y) : HasSum (fun c => F (sh c x, sh c y)) (per F x y) :=
  (h.comp (p := fun c => (sh c x, sh c y)) fun _ _ e => sh_inj x (congrArg Prod.fst e)).sm.hasSum
lemma per_sh (F c d x y) : per F (sh c x) (sh d y) = per F x (sh (d - c) y) := by
  refine Eq.trans (tsum_congr fun e => ?_) ((Equiv.addRight c).tsum_eq _)
  --> e : Z2
  --> ⊢ F (sh e (sh c x), sh e (sh d y)) = F (sh ((Equiv.addRight c) e) x, sh ((Equiv.addRight c) e) (sh (d - c) y))
  simp [sh]; /-> ⊢ F ((7 * e.1 + (7 * c.1 + x.1), 7 * e.2 + (7 * c.2 + x.2)), 7 * e.1 + (7 * d.1 + y.1), 7 * e.2 + (7 * d.2 + y.2)) = F ((7 * (e.1 + c.1) + x.1, 7 * (e.2 + c.2) + x.2), 7 * (e.1 + c.1) + (7 * (d.1 - c.1) + y.1), 7 * (e.2 + c.2) + (7 * (d.2 - c.2) + y.2)) -/ ring_nf
lemma regroup (H : FactsL) (F) (n K : ℕ) (hn : n ≤ nC) (hK : K < 20) (h : ∀ c < n, ∀ d < n, cx c ≤ cx d + K ∧ cy c ≤ cy d + K) (A : ℕ → ℕ → ℝ) :
    ∑ x ∈ range (49 * n), ∑ y ∈ range (49 * n), A x y * per F (ps x) (ps y) = ∑ a ∈ range 49, ∑ b ∈ range 49, ∑ i ∈ range (2 * K + 1), ∑ j ∈ range (2 * K + 1),
    (∑ c ∈ range n, if ci (cx c + i + 20 - K) (cy c + j + 20 - K) < n then A (49 * c + a) (49 * ci (cx c + i + 20 - K) (cy c + j + 20 - K) + b) else 0) * per F (sb a) (sh (i - K, j - K) (sb b)) := by
  simp only [sum_rm, sum_mul, sum_comm (s := range 49) (t := range n), sum_comm (s := range (2 * K + 1)) (t := range n)]
  sc c hc; simp only [sum_comm (s := range n)]; sc a ha; sc b hb
  --> c : ℕ;  hc : c ∈ range n;  a : ℕ;  ha : a ∈ range 49;  b : ℕ;  hb : b ∈ range 49
  --> ⊢ ∑ x ∈ range n, A (49 * c + a) (49 * x + b) * per F (ps (49 * c + a)) (ps (49 * x + b)) = ∑ x ∈ range (2 * K + 1), ∑ x_1 ∈ range (2 * K + 1), (if ci (cx c + x + 20 - K) (cy c + x_1 + 20 - K) < n then A (49 * c + a) (49 * ci (cx c + x + 20 - K) (cy c + x_1 + 20 - K) + b) else 0) * per F (sb a) (sh (↑x - ↑K, ↑x_1 - ↑K) (sb b))
  rw [mem_range] at hc
  --> hc : c < n
  trans ∑ d ∈ range n, ∑ i ∈ range (2 * K + 1), ∑ j ∈ range (2 * K + 1), if ci (cx c + i + 20 - K) (cy c + j + 20 - K) = d then A (49 * c + a) (49 * d + b) * per F (sb a) (sh (i - K, j - K) (sb b)) else 0
  swap; /-> ⊢ (∑ d ∈ range n, ∑ i ∈ range (2 * K + 1), ∑ j ∈ range (2 * K + 1), if ci (cx c + i + 20 - K) (cy c + j + 20 - K) = d then A (49 * c + a) (49 * d + b) * per F (sb a) (sh (↑i - ↑K, ↑j - ↑K) (sb b)) else 0) = … -/ simp only [sum_comm (s := range n), sum_ite_eq, mem_range, ite_mul, zero_mul]
  --> ⊢ … = ∑ d ∈ range n, ∑ i ∈ range (2 * K + 1), ∑ j ∈ range (2 * K + 1), if ci (cx c + i + 20 - K) (cy c + j + 20 - K) = d then A (49 * c + a) (49 * d + b) * per F (sb a) (sh (↑i - ↑K, ↑j - ↑K) (sb b)) else 0
  sc d hd; rw [mem_range] at hd
  --> d : ℕ;  hd : d < n  ⊢ A (49 * c + a) (49 * d + b) * per F (ps (49 * c + a)) (ps (49 * d + b)) = …
  have := h c hc d hd; have := h d hd c hc; have := H.cells c (by omega)
  --> this✝¹ : cx c ≤ cx d + K ∧ cy c ≤ cy d + K;  this✝ : cx d ≤ cx c + K ∧ cy d ≤ cy c + K
  --> this : cx c < 20 ∧ cy c < 20
  have l (i j : ℕ) (hi : i < 60) (hj : j < 60) : ci i j = d ↔ j = cy d + 20 ∧ i = cx d + 20 := by
    have := H.look d (by omega) i hi j hj; /-> this : if j = cy d + 20 ∧ i = cx d + 20 then ci i j = d else ci i j ≠ d -/ split_ifs at this <;> tauto
  rw [← sum_product', sum_eq_single_of_mem (cx d + K - cx c, cy d + K - cy c) (by simp; /-> ⊢ cx d + K ≤ 2 * K + cx c ∧ cy d + K ≤ 2 * K + cy c -/ omega)]
  --> ⊢ … = if ci (cx c + (cx d + K - cx c, cy d + K - cy c).1 + 20 - K) (cy c + (cx d + K - cx c, cy d + K - cy c).2 + 20 - K) = d then A (49 * c + a) (49 * d + b) * per F (sb a) (sh (↑(cx d + K - cx c, cy d + K - cy c).1 - ↑K, ↑(cx d + K - cx c, cy d + K - cy c).2 - ↑K) (sb b)) else 0
  · dsimp only; rw [if_pos (by rw [l] <;> omega), ps_eq c ha, ps_eq d hb, per_sh, Prod.mk_sub_mk]; /-> ⊢ A (49 * c + a) (49 * d + b) * per F (sb a) (sh (↑(cx d) - ↑(cx c), ↑(cy d) - ↑(cy c)) (sb b)) = A (49 * c + a) (49 * d + b) * per F (sb a) (sh (↑(cx d + K - cx c) - ↑K, ↑(cy d + K - cy c) - ↑K) (sb b)) -/ congr 4 <;> omega
  --> ⊢ ∀ b_1 ∈ range (2 * K + 1) ×ˢ range (2 * K + 1), b_1 ≠ (cx d + K - cx c, cy d + K - cy c) → (if ci (cx c + b_1.1 + 20 - K) (cy c + b_1.2 + 20 - K) = d then A (49 * c + a) (49 * d + b) * per F (sb a) (sh (↑b_1.1 - ↑K, ↑b_1.2 - ↑K) (sb b)) else 0) = 0
  · rintro ⟨i, j⟩ m e; simp at m e; dsimp only; rw [if_neg]; /-> i j : ℕ;  m : i ≤ 2 * K ∧ j ≤ 2 * K;  e : i = cx d + K - cx c → ¬j = cy d + K - cy c  ⊢ ¬ci (cx c + i + 20 - K) (cy c + j + 20 - K) = d -/ rw [l] <;> omega
lemma Wc_pos (H : FactsL) (x y) : 0 ≤ Wc x y := by
  refine ite_nonneg (sum_nonneg fun m hm => ?_) le_rfl
  --> m : ℕ;  hm : m ∈ range nA
  --> ⊢ 0 ≤ aw m / (aC m + ∑ d ∈ range 3, ∑ i ∈ range 6, cE x (3 * af m + d) i * cE y (3 * af m + d) (i + 1))
  obtain ⟨h1, h2, h3⟩ := H.atoms m (mem_range.1 hm)
  --> h1 : af m < 6;  h2 : 0 < aC m;  h3 : 0 < aw m
  refine div_nonneg h3.le (add_nonneg h2.le (sum_nonneg fun d hd => sum_nonneg fun i hi => ?_))
  --> d : ℕ;  hd : d ∈ range 3;  i : ℕ;  hi : i ∈ range 6
  --> ⊢ 0 ≤ cE x (3 * af m + d) i * cE y (3 * af m + d) (i + 1)
  rw [mem_range] at hd hi
  --> hd : d < 3;  hi : i < 6
  unfold cE
  --> ⊢ 0 ≤ eta (3 * af m + d) ((i + 3) % 6) * eta (3 * af m + d) i * rexp (kap (3 * af m + d) i * (32 * x)) * (eta (3 * af m + d) ((i + 1 + 3) % 6) * eta (3 * af m + d) (i + 1) * rexp (kap (3 * af m + d) (i + 1) * (32 * y)))
  repeat' with_reducible apply mul_nonneg
  --> ⊢ 0 ≤ eta (3 * af m + d) ((i + 3) % 6)
  all_goals first | positivity | exact (H.tilt _ (by omega) _ (by omega)).2.le
lemma pairs (H : FactsL) {U : Z2 × Z2 → ℝ} (h : FS U) : ∃ v, HasSum (fun c => K2 fun x y => U (sh c (ps x), sh c (ps y))) v ∧
    2 * v ≤ ∑' x : Z2 × Z2, Wc (x.2.1 - x.1.1) (x.2.2 - x.1.2) * U x ^ 2 := by
  refine ⟨_, hasSum_sum fun x _ => hasSum_sum fun y _ => (per_has h.sq _ _).mul_left _, ?_⟩
  --> ⊢ 2 * ∑ i ∈ range (49 * nC), ∑ i_1 ∈ range (49 * nC), A2 i i_1 * per (fun x => U x ^ 2) (ps i) (ps i_1) ≤ …
  rw [regroup H _ nC 19 le_rfl (by omega) fun c hc d _ => by have := H.cells c hc; /-> c : ℕ;  hc : c < nC;  d : ℕ;  x✝ : d < nC;  this : cx c < 20 ∧ cy c < 20  ⊢ cx c ≤ cx d + 19 ∧ cy c ≤ cy d + 19 -/ omega]
  --> ⊢ 2 * ∑ a ∈ range 49, ∑ b ∈ range 49, ∑ i ∈ range (2 * 19 + 1), ∑ j ∈ range (2 * 19 + 1), (∑ c ∈ range nC, if ci (cx c + i + 20 - 19) (cy c + j + 20 - 19) < nC then A2 (49 * c + a) (49 * ci (cx c + i + 20 - 19) (cy c + j + 20 - 19) + b) else 0) * per (fun x => U x ^ 2) (sb a) (sh (↑i - ↑19, ↑j - ↑19) (sb b)) ≤ …
  let e (k : Z2 × Fin 49 × Fin 49 × Fin 39 × Fin 39) : Z2 × Z2 := (sh k.1 (sb k.2.1), sh k.1 (sh (k.2.2.2.1 - 19, k.2.2.2.2 - 19) (sb k.2.2.1)))
  have ie : Injective e := fun a b => by simp only [e, sb, sh, Prod.ext_iff]; /-> a b : Z2 × Fin 49 × Fin 49 × Fin 39 × Fin 39  ⊢ (long) -/ omega
  have f : FS fun x : Z2 × Z2 => Wc (x.2.1 - x.1.1) (x.2.2 - x.1.2) * U x ^ 2 := by fs
  refine le_trans ?_ (tsum_comp_le_tsum_of_inj f.sm (fun x => mul_nonneg (Wc_pos H _ _) (sq_nonneg _)) ie)
  --> ⊢ … ≤ tsum ((fun x => …) ∘ e)
  refine hasSum_le (fun c => ?_) (.mul_left _ <| hasSum_sum fun _ _ => hasSum_sum fun _ _ => hasSum_sum fun _ _ => hasSum_sum fun _ _ => (per_has h.sq _ _).mul_left _)
    ((f.comp ie).sm.hasSum.prod_fiberwise fun _ => hasSum_fintype _)
  --> c : Z2  ⊢ (long)
  simp only [Fintype.sum_prod_type]
  rw [sum_range, mul_sum]; refine sum_le_sum fun a _ => ?_
  --> a : Fin 49;  x✝ : a ∈ univ  ⊢ (long)
  rw [sum_range, mul_sum]; refine sum_le_sum fun b _ => ?_
  --> b : Fin 49;  x✝ : b ∈ univ  ⊢ (long)
  rw [sum_range, mul_sum]; refine sum_le_sum fun i _ => ?_
  --> i : Fin (2 * 19 + 1);  x✝ : i ∈ univ
  --> ⊢ 2 * ∑ i_1 ∈ range (2 * 19 + 1), (∑ c ∈ range nC, if ci (cx c + ↑i + 20 - 19) (cy c + i_1 + 20 - 19) < nC then A2 (49 * c + ↑a) (49 * ci (cx c + ↑i + 20 - 19) (cy c + i_1 + 20 - 19) + ↑b) else 0) * U (sh c (sb ↑a), sh c (sh (↑↑i - ↑19, ↑i_1 - ↑19) (sb ↑b))) ^ 2 ≤ ∑ y, Wc (↑(e (c, a, b, i, y)).2.1 - ↑(e (c, a, b, i, y)).1.1) (↑(e (c, a, b, i, y)).2.2 - ↑(e (c, a, b, i, y)).1.2) * U (e (c, a, b, i, y)) ^ 2
  rw [sum_range, mul_sum]; refine sum_le_sum fun j _ => ?_
  --> j : Fin (2 * 19 + 1);  x✝ : j ∈ univ
  --> ⊢ 2 * ((∑ c ∈ range nC, if ci (cx c + ↑i + 20 - 19) (cy c + ↑j + 20 - 19) < nC then A2 (49 * c + ↑a) (49 * ci (cx c + ↑i + 20 - 19) (cy c + ↑j + 20 - 19) + ↑b) else 0) * U (sh c (sb ↑a), sh c (sh (↑↑i - ↑19, ↑↑j - ↑19) (sb ↑b))) ^ 2) ≤ Wc (↑(e (c, a, b, i, j)).2.1 - ↑(e (c, a, b, i, j)).1.1) (↑(e (c, a, b, i, j)).2.2 - ↑(e (c, a, b, i, j)).1.2) * U (e (c, a, b, i, j)) ^ 2
  rw [← mul_assoc]
  --> ⊢ (2 * ∑ c ∈ range nC, …) * … ≤ …
  refine mul_le_mul_of_nonneg_right ((H.pair i i.2 j j.2 a a.2 b b.2).trans_eq ?_) (sq_nonneg _)
  --> ⊢ Wt (7 * ↑i + 7 + ↑b / 7 - ↑a / 7) (7 * ↑j + 7 + ↑b % 7 - ↑a % 7) = …
  have z (n : ℕ) (x y : ℤ) (h : (n : ℤ) - 140 = x - y) : (n : ℝ) - 140 = x - y := by simpa using congrArg (Int.cast (R := ℝ)) h
  refine congrArg₂ Wc (z _ _ _ ?_) (z _ _ _ ?_) <;> simp only [e, sh, sb] <;> omega

lemma dft (m : ℤ) (h : -96 < m ∧ m < 96) (φ : ℝ) : ∑ k ∈ range 96, cos (φ + π / 48 * k * m) = if m = 0 then 96 * cos φ else 0 := by
  split_ifs with e
  --> e : m = 0  ⊢ ∑ k ∈ range 96, cos (φ + π / 48 * ↑k * ↑m) = 96 * cos φ
  · simp [e]
  --> e : ¬m = 0  ⊢ ∑ k ∈ range 96, cos (φ + π / 48 * ↑k * ↑m) = 0
  have p := Complex.isPrimitiveRoot_exp 96 (by omega)
  --> p : IsPrimitiveRoot (Complex.exp (2 * ↑π * Complex.I / ↑96)) 96
  have a := mt (p.zpow_eq_one_iff_dvd m).1 (by omega)
  --> a : ¬Complex.exp (2 * ↑π * Complex.I / ↑96) ^ m = 1
  have b := geom_sum_eq a 96
  --> b : ∑ i ∈ range 96, (Complex.exp (2 * ↑π * Complex.I / ↑96) ^ m) ^ i = ((Complex.exp (2 * ↑π * Complex.I / ↑96) ^ m) ^ 96 - 1) / (Complex.exp (2 * ↑π * Complex.I / ↑96) ^ m - 1)
  rw [← zpow_natCast, ← zpow_mul, (p.zpow_eq_one_iff_dvd (m * (96:ℕ))).2 (by omega), sub_self, zero_div] at b
  --> b : ∑ i ∈ range 96, (Complex.exp (2 * ↑π * Complex.I / ↑96) ^ m) ^ i = 0
  have := congrArg (fun z => (Complex.exp (φ * Complex.I) * z).re) b
  --> this : (Complex.exp (↑φ * Complex.I) * ∑ i ∈ range 96, (Complex.exp (2 * ↑π * Complex.I / ↑96) ^ m) ^ i).re = (Complex.exp (↑φ * Complex.I) * 0).re
  simp only [mul_sum, Complex.re_sum, mul_zero, Complex.zero_re] at this
  --> this : ∑ i ∈ range 96, (Complex.exp (↑φ * Complex.I) * (Complex.exp (2 * ↑π * Complex.I / ↑96) ^ m) ^ i).re = 0
  rw [← this]; sc k _
  --> k : ℕ;  x✝ : k ∈ range 96
  --> ⊢ cos (φ + π / 48 * ↑k * ↑m) = (Complex.exp (↑φ * Complex.I) * (Complex.exp (2 * ↑π * Complex.I / ↑96) ^ m) ^ k).re
  rw [← Complex.exp_ofReal_mul_I_re, ← Complex.exp_int_mul, ← Complex.exp_nat_mul, ← Complex.exp_add]; push_cast; /-> ⊢ (Complex.exp ((↑φ + ↑π / 48 * ↑k * ↑m) * Complex.I)).re = (Complex.exp (↑φ * Complex.I + ↑k * (↑m * (2 * ↑π * Complex.I / 96)))).re -/ ring_nf
abbrev sq2 (n : ℕ) := range n ×ˢ range n
lemma bl1 (A B : ℕ → ℕ → ℝ) (n : ℕ) (h : psd (n + n) fun a b => if a < n then if b < n then A a b else B a (b - n) else if b < n then -B (a - n) b else A (a - n) (b - n))
    (I : Finset (ℕ × ℕ)) (θ : ℕ × ℕ → ℝ) (g : ℕ × ℕ → ℕ → ℝ) :
    0 ≤ ∑ a ∈ range n, ∑ b ∈ range n, ∑ U ∈ I, ∑ V ∈ I, g U a * g V b * (A a b * cos (θ U - θ V) - B a b * sin (θ U - θ V)) := by
  refine (h fun a => if a < n then ∑ U ∈ I, g U a * cos (θ U) else ∑ U ∈ I, g U (a - n) * sin (θ U)).trans_eq ?_
  --> ⊢ (∑ i ∈ range (n + n), ∑ j ∈ range (n + n), (if i < n then ∑ U ∈ I, g U i * cos (θ U) else ∑ U ∈ I, g U (i - n) * sin (θ U)) * (fun a b => if a < n then if b < n then A a b else B a (b - n) else if b < n then -B (a - n) b else A (a - n) (b - n)) i j * if j < n then ∑ U ∈ I, g U j * cos (θ U) else ∑ U ∈ I, g U (j - n) * sin (θ U)) = …
  simp only [sum_range_add, ← sum_add_distrib]; sc a ha; sc b hb
  --> a : ℕ;  ha : a ∈ range n;  b : ℕ;  hb : b ∈ range n  ⊢ (long)
  simp only [mem_range.1 ha, mem_range.1 hb, if_true, add_lt_iff_neg_left, Nat.not_lt_zero, if_false, Nat.add_sub_cancel_left, sum_mul]
  --> ⊢ ∑ i ∈ I, g i a * cos (θ i) * A a b * ∑ U ∈ I, g U b * cos (θ U) + ∑ i ∈ I, g i a * cos (θ i) * B a b * ∑ x ∈ I, g x b * sin (θ x) + (∑ i ∈ I, g i a * sin (θ i) * -B a b * ∑ U ∈ I, g U b * cos (θ U) + ∑ i ∈ I, g i a * sin (θ i) * A a b * ∑ x ∈ I, g x b * sin (θ x)) = …
  simp only [mul_sum, ← sum_add_distrib, cos_sub, sin_sub]; sc _ _; sc _ _; ring
lemma bloch (H : FactsL) {u : Z2 → ℝ} (h : FS fun x : Z2 × Z2 => u x.1 * u x.2) :
    0 ≤ ∑ a ∈ range 49, ∑ b ∈ range 49, ∑ i ∈ range 11, ∑ j ∈ range 11, M1 i j a b * per (fun x => u x.1 * u x.2) (sb a) (sh (i - 5, j - 5) (sb b)) := by
  have A (g : ℕ × ℕ → ℕ → ℝ) : 0 ≤ ∑ a ∈ range 49, ∑ b ∈ range 49, ∑ U ∈ sq2 91, ∑ V ∈ sq2 91, 9216 * (g U a * g V b) *
      ∑ R ∈ sq2 11, Mt R.1 R.2 a b * (dl (U.1 + R.1) (V.1 + 5) * dl (U.2 + R.2) (V.2 + 5)) := by
    refine (sum_nonneg fun k hk => sum_nonneg fun l hl => bl1 (Mre k l) (Mim k l) 49 (H.bloch k (mem_range.1 hk) l (mem_range.1 hl)) (sq2 91) (fun U => π / 48 * (k * U.1 + l * U.2)) g).trans_eq ?_
    --> ⊢ ∑ i ∈ range 96, ∑ i_1 ∈ range 96, ∑ a ∈ range 49, ∑ b ∈ range 49, ∑ U ∈ sq2 91, ∑ V ∈ sq2 91, g U a * g V b * (Mre i i_1 a b * cos (π / 48 * (↑i * ↑U.1 + ↑i_1 * ↑U.2) - π / 48 * (↑i * ↑V.1 + ↑i_1 * ↑V.2)) - Mim i i_1 a b * sin (π / 48 * (↑i * ↑U.1 + ↑i_1 * ↑U.2) - π / 48 * (↑i * ↑V.1 + ↑i_1 * ↑V.2))) = …
    rw [sum4]; sc a _; sc b _; rw [sum4]; sc U hU; sc V hV
    --> a : ℕ;  x✝¹ : a ∈ range 49;  b : ℕ;  x✝ : b ∈ range 49;  U : ℕ × ℕ;  hU : U ∈ sq2 91;  V : ℕ × ℕ
    --> hV : V ∈ sq2 91
    --> ⊢ ∑ p ∈ range 96, ∑ q ∈ range 96, g U a * g V b * (Mre p q a b * cos (π / 48 * (↑p * ↑U.1 + ↑q * ↑U.2) - π / 48 * (↑p * ↑V.1 + ↑q * ↑V.2)) - Mim p q a b * sin (π / 48 * (↑p * ↑U.1 + ↑q * ↑U.2) - π / 48 * (↑p * ↑V.1 + ↑q * ↑V.2))) = …
    simp only [← mul_sum]; rw [mul_comm (9216 : ℝ), mul_assoc _ (9216 : ℝ)]; refine congrArg _ ?_
    --> ⊢ ∑ i ∈ range 96, ∑ i_1 ∈ range 96, (Mre i i_1 a b * cos (π / 48 * (↑i * ↑U.1 + ↑i_1 * ↑U.2) - π / 48 * (↑i * ↑V.1 + ↑i_1 * ↑V.2)) - Mim i i_1 a b * sin (π / 48 * (↑i * ↑U.1 + ↑i_1 * ↑U.2) - π / 48 * (↑i * ↑V.1 + ↑i_1 * ↑V.2))) = 9216 * …
    have e (k l : ℕ) (t : ℝ) : Mre k l a b * cos t - Mim k l a b * sin t = ∑ R ∈ sq2 11, Mt R.1 R.2 a b * cos (π / 48 * k * (R.1 - 5) + π / 48 * l * (R.2 - 5) + t) := by
      simp only [Mre, Mim, Mc, Ms, co, si, sum_mul, ← sum_add_distrib, ← sum_sub_distrib, sum_product_right, cos_add, sin_add]; sc _ _; sc _ _; /-> x✝² : x✝³ ∈ range 11;  x✝ : x✝¹ ∈ range 11  ⊢ (long) -/ ring
    simp only [e, sum_comm (t := sq2 11)]; rw [mul_sum]; sc R hR
    --> R : ℕ × ℕ;  hR : R ∈ sq2 11
    --> ⊢ ∑ x ∈ range 96, ∑ x_1 ∈ range 96, Mt R.1 R.2 a b * cos (π / 48 * ↑x * (↑R.1 - 5) + π / 48 * ↑x_1 * (↑R.2 - 5) + (π / 48 * (↑x * ↑U.1 + ↑x_1 * ↑U.2) - π / 48 * (↑x * ↑V.1 + ↑x_1 * ↑V.2))) = 9216 * (Mt R.1 R.2 a b * …)
    simp only [mem_product, mem_range] at hU hV hR
    --> hU : U.1 < 91 ∧ U.2 < 91;  hV : V.1 < 91 ∧ V.2 < 91;  hR : R.1 < 11 ∧ R.2 < 11
    trans Mt R.1 R.2 a b * ∑ k ∈ range 96, ∑ l ∈ range 96, cos (0 + π / 48 * k * ((U.1 + R.1 : ℕ) - (V.1 + 5 : ℕ) : ℤ) + π / 48 * l * ((U.2 + R.2 : ℕ) - (V.2 + 5 : ℕ) : ℤ))
    --> ⊢ … = Mt R.1 R.2 a b * ∑ k ∈ range 96, ∑ l ∈ range 96, cos (0 + π / 48 * ↑k * ↑(↑(U.1 + R.1) - ↑(V.1 + 5)) + π / 48 * ↑l * ↑(↑(U.2 + R.2) - ↑(V.2 + 5)))
    · simp only [mul_sum]; sc _ _; sc _ _; push_cast; /-> x✝² : x✝³ ∈ range 96;  x✝ : x✝¹ ∈ range 96  ⊢ Mt R.1 R.2 a b * cos (π / 48 * ↑x✝³ * (↑R.1 - 5) + π / 48 * ↑x✝¹ * (↑R.2 - 5) + (π / 48 * (↑x✝³ * ↑U.1 + ↑x✝¹ * ↑U.2) - π / 48 * (↑x✝³ * ↑V.1 + ↑x✝¹ * ↑V.2))) = Mt R.1 R.2 a b * cos (0 + π / 48 * ↑x✝³ * (↑U.1 + ↑R.1 - (↑V.1 + 5)) + π / 48 * ↑x✝¹ * (↑U.2 + ↑R.2 - (↑V.2 + 5))) -/ ring_nf
    --> ⊢ Mt R.1 R.2 a b * ∑ k ∈ range 96, ∑ l ∈ range 96, cos (0 + π / 48 * ↑k * ↑(↑(U.1 + R.1) - ↑(V.1 + 5)) + π / 48 * ↑l * ↑(↑(U.2 + R.2) - ↑(V.2 + 5))) = …
    simp (disch := omega) only [dft, sum_ite_irrel, ← mul_sum, sum_const_zero, sub_eq_zero, Nat.cast_inj, dl, cos_zero]
    --> ⊢ (Mt R.1 R.2 a b * if U.2 + R.2 = V.2 + 5 then 96 * if U.1 + R.1 = V.1 + 5 then 96 * 1 else 0 else 0) = 9216 * (Mt R.1 R.2 a b * ((if U.1 + R.1 = V.1 + 5 then 1 else 0) * if U.2 + R.2 = V.2 + 5 then 1 else 0))
    split_ifs <;> ring
  let w (U : ℕ × ℕ) (a : ℕ) := win U.1 (a / 7) * win U.2 (a % 7)
  have B := hasSum_sum fun a (_ : a ∈ range 49) => hasSum_sum fun b (_ : b ∈ range 49) => hasSum_sum fun U (_ : U ∈ sq2 91) => hasSum_sum fun V (_ : V ∈ sq2 91) =>
    (per_has h (sh (U.1, U.2) (sb a)) (sh (V.1, V.2) (sb b))).mul_left (w U a * w V b * ∑ R ∈ sq2 11, Mt R.1 R.2 a b * (dl (U.1 + R.1) (V.1 + 5) * dl (U.2 + R.2) (V.2 + 5)))
  refine (B.nonneg fun c => (A fun U a => w U a / 96 * u (sh c (sh (U.1, U.2) (sb a)))).trans_eq ?_).trans_eq ?_
  --> c : Z2  ⊢ (long)
  · sc _ _; sc _ _; sc _ _; sc _ _; /-> x✝⁷ : ℕ;  x✝⁶ : x✝⁷ ∈ range 49;  x✝⁵ : ℕ;  x✝⁴ : x✝⁵ ∈ range 49;  x✝³ : ℕ × ℕ;  x✝² : x✝³ ∈ sq2 91;  x✝¹ : ℕ × ℕ;  x✝ : x✝¹ ∈ sq2 91  ⊢ (long) -/ ring
  --> ⊢ ∑ i ∈ range 49, ∑ i_1 ∈ range 49, ∑ i_2 ∈ sq2 91, ∑ i_3 ∈ sq2 91, (w i_2 i * w i_3 i_1 * ∑ R ∈ sq2 11, Mt R.1 R.2 i i_1 * (dl (i_2.1 + R.1) (i_3.1 + 5) * dl (i_2.2 + R.2) (i_3.2 + 5))) * per (fun x => u x.1 * u x.2) (sh (↑i_2.1, ↑i_2.2) (sb i)) (sh (↑i_3.1, ↑i_3.2) (sb i_1)) = …
  clear A B; sc a ha; sc b hb; rw [mem_range] at ha hb
  --> a : ℕ;  ha : a < 49;  b : ℕ;  hb : b < 49
  --> ⊢ ∑ i ∈ sq2 91, ∑ i_1 ∈ sq2 91, (w i a * w i_1 b * ∑ R ∈ sq2 11, Mt R.1 R.2 a b * (dl (i.1 + R.1) (i_1.1 + 5) * dl (i.2 + R.2) (i_1.2 + 5))) * per (fun x => u x.1 * u x.2) (sh (↑i.1, ↑i.2) (sb a)) (sh (↑i_1.1, ↑i_1.2) (sb b)) = …
  simp only [sum_product (range 11) (range 11), mul_sum, sum_mul]; rw [sum4]; sc i _; sc j _
  --> i : ℕ;  x✝¹ : i ∈ range 11;  j : ℕ;  x✝ : j ∈ range 11
  --> ⊢ ∑ p ∈ sq2 91, ∑ q ∈ sq2 91, w p a * w q b * (Mt i j a b * (dl (p.1 + i) (q.1 + 5) * dl (p.2 + j) (q.2 + 5))) * per (fun x => u x.1 * u x.2) (sh (↑p.1, ↑p.2) (sb a)) (sh (↑q.1, ↑q.2) (sb b)) = …
  have : M1 i j a b = Mt i j a b * (ac i (a / 7) (b / 7) * ac j (a % 7) (b % 7)) :=
    (div_mul_cancel₀ _ (mul_pos (H.acpos i (mem_range.1 ‹_›) _ (by omega) _ (by omega)) (H.acpos j (mem_range.1 ‹_›) _ (by omega) _ (by omega))).ne').symm
  rw [this]; simp only [ac, sum_mul_sum]; simp only [sum_product, mul_sum, sum_mul, per_sh, dl, w]
  sc p _; sc q _; sc r _; sc s _
  --> p : ℕ;  x✝³ : p ∈ range 91;  q : ℕ;  x✝² : q ∈ range 91;  r : ℕ;  x✝¹ : r ∈ range 91;  s : ℕ
  --> x✝ : s ∈ range 91
  --> ⊢ win p (a / 7) * win q (a % 7) * (win r (b / 7) * win s (b % 7)) * (Mt i j a b * ((if p + i = r + 5 then 1 else 0) * if q + j = s + 5 then 1 else 0)) * per (fun x => u x.1 * u x.2) (sb a) (sh ((↑r, ↑s) - (↑p, ↑q)) (sb b)) = Mt i j a b * ((if p + i = r + 5 then 1 else 0) * (win p (a / 7) * win r (b / 7)) * ((if q + j = s + 5 then 1 else 0) * (win q (a % 7) * win s (b % 7)))) * …
  split_ifs
  --> h✝¹ : p + i = r + 5;  h✝ : q + j = s + 5
  --> ⊢ … * (Mt i j a b * (1 * 1)) * … = Mt i j a b * (1 * (win p (a / 7) * win r (b / 7)) * (1 * (win q (a % 7) * win s (b % 7)))) * …
  · rw [show (((r : ℤ), (s : ℤ)) - ((p : ℤ), (q : ℤ))) = ((i - 5 : ℤ), (j - 5 : ℤ)) by simp; omega]; /-> ⊢ … * … = Mt i j a b * (1 * (win p (a / 7) * win r (b / 7)) * (1 * (win q (a % 7) * win s (b % 7)))) * per (fun x => u x.1 * u x.2) (sb a) (sh (↑i - 5, ↑j - 5) (sb b)) -/ ring
  --> h✝¹ : p + i = r + 5;  h✝ : ¬q + j = s + 5
  --> ⊢ … * (Mt i j a b * (1 * 0)) * … = Mt i j a b * (1 * (win p (a / 7) * win r (b / 7)) * (0 * (win q (a % 7) * win s (b % 7)))) * …
  all_goals ring
lemma blocks2 {f : Z2 → ℝ} (h : FS f) (o : Z2) : HasSum (fun c => ∑ a ∈ range 49, f (sh c (sh o (sb a)))) (∑' x, f x) := by
  have b : Bijective fun k : Z2 × Fin 49 => sh k.1 (sh o (sb k.2)) := by
    refine ⟨fun a b => ?_, fun x => ⟨((x.1 / 7 - o.1, x.2 / 7 - o.2), ⟨(x.1 % 7 * 7 + x.2 % 7).toNat, by omega⟩), ?_⟩⟩ <;> simp only [sh, sb, Prod.ext_iff] <;> omega
  simp only [sum_range]
  --> ⊢ HasSum (fun c => ∑ i, f (sh c (sh o (sb ↑i)))) (∑' (x : Z2), f x)
  exact ((Equiv.ofBijective _ b).hasSum_iff.2 h.sm.hasSum).prod_fiberwise fun _ => hasSum_fintype _
lemma singles (H : FactsL) {u : Z2 → ℝ} (hu : FS u) : ∃ v, HasSum (fun c => K1 fun x => u (sh c (ps x))) v ∧ v ≤ ∑' x, hC u x := by
  have h : FS fun x : Z2 × Z2 => u x.1 * u x.2 := (Set.Finite.prod hu hu).subset fun x => by simp
  have A := ((blocks2 (f := hC u) (by unfold hC kinC; fs) (10, 10)).sub
    (hasSum_sum fun a (_ : a ∈ range 49) => (per_has h (sh (10, 10) (sb a)) (sh (10, 10) (sb a))).mul_left (Vm (32 * (a / 7 : ℕ)) (32 * (a % 7 : ℕ)) - lev - 0.000012))).sub
    (hasSum_sum fun x (_ : x ∈ range nw) => hasSum_sum fun y (_ : y ∈ range nw) => (per_has h (ps x) (ps y)).mul_left (A1 x y)) |>.add
    (hasSum_sum fun x (_ : x ∈ range (49 * nC)) => (per_has h (ps x) (ps x)).mul_left (∑ a ∈ range nO, dO x a * (dO x a - 2 * dz a)))
  refine ⟨_, A.congr_fun fun c => ?_, ?_⟩ <;> clear A
  --> c : Z2  ⊢ (long)
  · rw [K1_eq H, add_left_inj, eq_sub_iff_add_eq', ← sum_sub_distrib, ← eq_sub_iff_add_eq]
    trans qf nw (fun x => u (sh c (ps x))) A1
    --> ⊢ ∑ i ∈ range nw, ∑ i_1 ∈ range nw, A1 i i_1 * (u (sh c (ps i), sh c (ps i_1)).1 * u (sh c (ps i), sh c (ps i_1)).2) = qf nw (fun x => u (sh c (ps x))) A1
    · unfold qf; sc _ _; sc _ _; /-> x✝³ : ℕ;  x✝² : x✝³ ∈ range nw;  x✝¹ : ℕ;  x✝ : x✝¹ ∈ range nw  ⊢ A1 x✝³ x✝¹ * (u (sh c (ps x✝³), sh c (ps x✝¹)).1 * u (sh c (ps x✝³), sh c (ps x✝¹)).2) = (fun x => u (sh c (ps x))) x✝³ * A1 x✝³ x✝¹ * (fun x => u (sh c (ps x))) x✝¹ -/ ring
    --> ⊢ qf nw (fun x => u (sh c (ps x))) A1 = ∑ x ∈ range 49, (hC u (sh c (sh (10, 10) (sb x))) - (Vm (32 * ↑(x / 7)) (32 * ↑(x % 7)) - lev - 12e-6) * (u (sh c (sh (10, 10) (sb x)), sh c (sh (10, 10) (sb x))).1 * u (sh c (sh (10, 10) (sb x)), sh c (sh (10, 10) (sb x))).2)) - qf nw (fun x => u (sh c (ps x))) fun x y => ∑ q ∈ range mu, FF x q * dE y q
    unfold A1; rw [qf_sub, sub_left_inj]
    --> ⊢ (qf nw (fun x => u (sh c (ps x))) fun x y => 1 / 3 * ∑ a ∈ range 49, ((Dx x 0 a - Dy x 0 a) * (Dx y 0 a - Dy y 0 a) + 0.9991 * (Dx x 0 a * Dx y 0 a) + 0.9992 * (Dy x 0 a * Dy y 0 a)) + ∑ a ∈ range 49, (Dx x 1 a * Dx y 1 a + Dy x 1 a * Dy y 1 a)) = …
    simp only [qf_add, qf_smul, qf_sum]; simp only [qf_mul, lf_sub]
    rw [mul_sum, ← sum_add_distrib]; sc a ha; rw [mem_range] at ha
    --> a : ℕ;  ha : a < 49  ⊢ (long)
    have e (i j : ℕ) (hi : i < 23) (hj : j < 23) : lf nw (fun x => u (sh c (ps x))) (dl (ix i j)) = u (sh c (62 + i, 62 + j)) := by
      simp [lf_dl, H.centre i hi j hj, ps]
    have d (s : ℕ) : lf nw (fun x => u (sh c (ps x))) (Dx · s a) = (Df s).l u (sh c (sh (10, 10) (sb a))) ∧
        lf nw (fun x => u (sh c (ps x))) (Dy · s a) = (Df s).r u (sh c (sh (10, 10) (sb a))) := by
      simp only [Dx, Dy, lf_sum, lf_smul, Flt.l, Flt.r, Flt.ap]
      --> ⊢ ∑ x ∈ range 17, fd s x * lf nw (fun x => u (sh c (ps x))) (dl (ix (a / 7 + x) (a % 7 + 8))) = ∑ x ∈ range 17, fd s x * u ((sh c (sh (10, 10) (sb a))).1 + ↑x - 8, (sh c (sh (10, 10) (sb a))).2) ∧ ∑ x ∈ range 17, fd s x * lf nw (fun x => u (sh c (ps x))) (dl (ix (a / 7 + 8) (a % 7 + x))) = ∑ x ∈ range 17, fd s x * u ((sh c (sh (10, 10) (sb a))).1, (sh c (sh (10, 10) (sb a))).2 + ↑x - 8)
      constructor <;> sc j hj <;> rw [mem_range] at hj <;> rw [e _ _ (by omega) (by omega)] <;> congr 2 <;> simp only [sh, sb, Prod.ext_iff] <;> omega
    have v (x y : ℝ) (p q : ℤ) : Vm (x + 224 * p) (y + 224 * q) = Vm x y := by
      conv_rhs => rw [Vm, ← cos_add_int_mul_two_pi _ p, ← cos_add_int_mul_two_pi (π / 112 * y + _) q, ← cos_add_int_mul_two_pi (π / 112 * (-x - y) + _) (-p - q)]
      --> ⊢ Vm (x + 224 * ↑p) (y + 224 * ↑q) = -788e-4 * (cos (π / 112 * x + π / 4 + ↑p * (2 * π)) + cos (π / 112 * y + π / 4 + ↑q * (2 * π)) + cos (π / 112 * (-x - y) + π / 4 + ↑(-p - q) * (2 * π)))
      rw [Vm]; push_cast; /-> ⊢ -788e-4 * (cos (π / 112 * (x + 224 * ↑p) + π / 4) + cos (π / 112 * (y + 224 * ↑q) + π / 4) + cos (π / 112 * (-(x + 224 * ↑p) - (y + 224 * ↑q)) + π / 4)) = -788e-4 * (… + cos (π / 112 * (-x - y) + π / 4 + (-↑p - ↑q) * (2 * π))) -/ ring_nf
    rw [← v _ _ (c.1 + 10) (c.2 + 10)]
    simp only [d, hC, kinC, kk]; simp only [sh, sb, Int.cast_add, Int.cast_mul, Int.cast_natCast, Int.cast_ofNat]; ring_nf
  --> ⊢ ∑' (x : Z2), hC u x - ∑ i ∈ range 49, (Vm (32 * ↑(i / 7)) (32 * ↑(i % 7)) - lev - 12e-6) * per (fun x => u x.1 * u x.2) (sh (10, 10) (sb i)) (sh (10, 10) (sb i)) - ∑ i ∈ range nw, ∑ i_1 ∈ range nw, A1 i i_1 * per (fun x => u x.1 * u x.2) (ps i) (ps i_1) + ∑ i ∈ range (49 * nC), (∑ a ∈ range nO, dO i a * (dO i a - 2 * dz a)) * per (fun x => u x.1 * u x.2) (ps i) (ps i) ≤ ∑' (x : Z2), hC u x
  · have b := bloch H h
    --> b : 0 ≤ ∑ a ∈ range 49, ∑ b ∈ range 49, ∑ i ∈ range 11, ∑ j ∈ range 11, M1 i j a b * per (fun x => u x.1 * u x.2) (sb a) (sh (↑i - 5, ↑j - 5) (sb b))
    have z (c x : Z2) : sh (c - c) x = x := by simp [sh]
    rw [nw, regroup H _ nW 5 H.sizes.1 (by omega) H.near, sum_rm 49 nC, sum_comm (s := range nC)]
    simp +contextual only [ps_eq, per_sh, z]
    generalize per _ = P at b ⊢
    --> P : Z2 → Z2 → ℝ
    --> b : 0 ≤ ∑ a ∈ range 49, ∑ b ∈ range 49, ∑ i ∈ range 11, ∑ j ∈ range 11, M1 i j a b * P (sb a) (sh (↑i - 5, ↑j - 5) (sb b))
    --> ⊢ (long)
    have e : ∑ a ∈ range 49, ∑ b ∈ range 49, ∑ i ∈ range 11, ∑ j ∈ range 11, (if a = b ∧ j = 5 ∧ i = 5 then dg a else 0) * P (sb a) (sh (i - 5, j - 5) (sb b)) = ∑ a ∈ range 49, dg a * P (sb a) (sb a) := by
      sc a ha; /-> a : ℕ;  ha : a ∈ range 49  ⊢ … = dg a * P (sb a) (sb a) -/ simp [ite_and, mem_range.1 ha, sh]
    simp only [M1, add_mul, sum_add_distrib] at b
    rw [e] at b
    --> b : 0 ≤ ∑ x ∈ range 49, ∑ x_1 ∈ range 49, ∑ x_2 ∈ range 11, ∑ x_3 ∈ range 11, (∑ c ∈ range nW, if ci (cx c + x_2 + 20 - 5) (cy c + x_3 + 20 - 5) < nW then A1 (49 * c + x) (49 * ci (cx c + x_2 + 20 - 5) (cy c + x_3 + 20 - 5) + x_1) else 0) * P (sb x) (sh (↑x_2 - 5, ↑x_3 - 5) (sb x_1)) + ∑ a ∈ range 49, dg a * P (sb a) (sb a)
    --> ⊢ (long)
    simp only [dg, sub_mul _ (∑ _ ∈ _, _), sum_sub_distrib] at b
    --> b : 0 ≤ … + (∑ x ∈ range 49, (Vm (32 * ↑(x / 7)) (32 * ↑(x % 7)) - lev - 12e-6) * P (sb x) (sb x) - ∑ x ∈ range 49, (∑ c ∈ range nC, ∑ m ∈ range nO, dO (49 * c + x) m * (dO (49 * c + x) m - 2 * dz m)) * P (sb x) (sb x))
    --> ⊢ (long)
    simp only [← sum_mul, Nat.cast_ofNat, Nat.reduceMul, Nat.reduceAdd]; linarith

lemma ps_inj (H : FactsL) (c) : Injective fun x : Fin (49 * nC) => sh c (ps x) := by
  rintro ⟨x, hx⟩ ⟨y, hy⟩ e
  --> x : ℕ;  hx : x < 49 * nC;  y : ℕ;  hy : y < 49 * nC
  --> e : (fun x => sh c (ps ↑x)) ⟨x, hx⟩ = (fun x => sh c (ps ↑x)) ⟨y, hy⟩  ⊢ ⟨x, hx⟩ = ⟨y, hy⟩
  simp only [sh, ps, px, py, Prod.ext_iff] at e
  --> e : 7 * c.1 + ↑(7 * cx (x / 49) + x % 49 / 7) = 7 * c.1 + ↑(7 * cx (y / 49) + y % 49 / 7) ∧ 7 * c.2 + ↑(7 * cy (x / 49) + x % 7) = 7 * c.2 + ↑(7 * cy (y / 49) + y % 7)
  have l (c : ℕ) (h : c < nC) : ci (cx c + 20) (cy c + 20) = c := by
    have := H.cells c h; /-> this : cx c < 20 ∧ cy c < 20 -/ simpa using H.look c h (cx c + 20) (by omega) (cy c + 20) (by omega)
  have := l (x / 49) (by omega)
  --> this : ci (cx (x / 49) + 20) (cy (x / 49) + 20) = x / 49
  rw [show cx (x / 49) = cx (y / 49) by omega, show cy (x / 49) = cy (y / 49) by omega, l _ (by omega)] at this
  --> this : y / 49 = x / 49
  simp; /-> ⊢ x = y -/ omega
def wn (x : Z2) : Finset Z2 := Icc (x.1 / 224 - 20) (x.1 / 224 + 2) ×ˢ Icc (x.2 / 224 - 20) (x.2 / 224 + 2)
def Wn {N} (X : Fin N → Z2) := univ.biUnion fun i => wn (X i)
def co1 (B : Flt Z2) (c : Z2) (f : Z2 → ℝ) (x : ℕ) := G2.ap (B.ap f) (sh c (ps x))
def tw (L : (Z2 → ℝ) → ℕ → ℝ) (F : Z2 → Z2 → ℝ) (a b : ℕ) := L (fun x => L (F x) b) a
section
variable (K : ℕ) [NeZero K] {N up : ℕ} {ψ : (Fin N → Z2) → ℝ} {Λ Λ0 : Finset Z2}
lemma lin1 : Lin (Sl1 Λ ψ) := ⟨(Sl1 Λ ψ).map_add, (Sl1 Λ ψ).map_smul, fun h => by dsimp [Sl1]; gcongr; /-> i : Fin N;  a✝¹ : i ∈ univ;  X : Fin N → Z2;  a✝ : X ∈ Cf Λ N  ⊢ (f✝ fun x => ψ (update X i x)) ≤ g✝ fun x => ψ (update X i x) -/ apply h⟩
lemma lin2 : Lin (Sl2 Λ ψ) := ⟨(Sl2 Λ ψ).map_add, (Sl2 Λ ψ).map_smul, fun h => by dsimp [Sl2]; gcongr; apply h⟩
lemma rep3 (h0 : Λ0 ⊆ Λ) {n} (hc : n ≤ (Λ \ Λ0).card) (hψ : ψ ∈ Anti up) (hs : ∀ X i, X i ∉ Λ0 → ψ X = 0) (c) (L : (Z2 → ℝ) → ℕ → ℝ)
    (hl : ∀ a, IsLinearMap ℝ (L · a)) (hB : ∀ f, FS f → ∑ a ∈ range n, L f a ^ 2 ≤ ∑' x, f x ^ 2) (hR : ∀ a < n, ∀ y, c ∉ wn (dv K y) → L (Pi.single y 1) a = 0) :
    RepN n (pu (Sl1 Λ ψ) L) (pu (Sl2 Λ ψ) (tw L)) (∑ X ∈ Cf Λ N, if c ∈ Wn (fun i => dv K (X i)) then ψ X ^ 2 else 0) := by
  let u (a : Fin n) (y) := L (Pi.single y 1) a
  have e (a : Fin n) (f : Z2 → ℝ) : dot Λ0 (u a) f = L (fun y => if y ∈ Λ0 then f y else 0) a := by
    trans (hl a).mk' _ (∑ y ∈ Λ0, f y • Pi.single y 1)
    --> ⊢ dot Λ0 (u a) f = (IsLinearMap.mk' (fun x => L x ↑a) ⋯) (∑ y ∈ Λ0, f y • Pi.single y 1)
    · simp only [map_sum, map_smul]; /-> ⊢ dot Λ0 (u a) f = ∑ x ∈ Λ0, f x • (IsLinearMap.mk' (fun x => L x ↑a) ⋯) (Pi.single x 1) -/ simp [dot, u, mul_comm]
    --> ⊢ (IsLinearMap.mk' (fun x => L x ↑a) ⋯) (∑ y ∈ Λ0, f y • Pi.single y 1) = …
    · rw [IsLinearMap.mk'_apply]; congr 1; ext; /-> ⊢ (∑ y ∈ Λ0, f y • Pi.single y 1) x✝ = if x✝ ∈ Λ0 then f x✝ else 0 -/ simp [Pi.single_apply]
  have k (a : Fin n) (f : Z2 → ℝ) (hf : ∀ y ∉ Λ0, f y = 0) : L f a = dot Λ0 (u a) f := by
    rw [e]; congr 1; ext y; split_ifs with h; rfl; /-> y : Z2;  h : y ∉ Λ0  ⊢ f y = 0 -/ exact hf y h
  have k1 (a X i) := k a (fun x => ψ (update X i x)) fun y hy => hs _ i (by simpa)
  --> k1 : ∀ (a : Fin n) (X : Fin N → Z2) (i : Fin N), L (fun x => ψ (update X i x)) ↑a = dot Λ0 (u a) fun x => ψ (update X i x)
  have k2 (a b : Fin n) (X i j) (h : j ≠ i) : tw L (fun x y => ψ (update (update X i x) j y)) a b = dot2 Λ0 (u a) (u b) (fun x y => ψ (update (update X i x) j y)) := by
    simp only [dot2, tw, k1]
    --> ⊢ L (fun x => dot Λ0 (u b) fun y => ψ (update (update X i x) j y)) ↑a = dot Λ0 (u a) fun x => dot Λ0 (u b) fun y => ψ (update (update X i x) j y)
    exact k _ _ fun x hx => sum_eq_zero fun y _ => mul_eq_zero_of_right _ (hs _ i (by simpa [h.symm]))
  unfold RepN pu
  --> ⊢ MB.Rep (fun p q => (Sl1 Λ ψ) fun x => (fun u => u ↑p * u ↑q) (L x)) (fun p q r s => (Sl2 Λ ψ) fun x => (fun U => U ↑p ↑q * U ↑r ↑s) (tw L x)) …
  convert rep2 Λ u Λ0 h0 (by simpa) (fun f => ?_) hψ hs (fun y => c ∈ wn (dv K y)) (fun a => hR a a.2) using 1
  --> ⊢ … = fun p q => (Sl1 Λ ψ) fun f => dot Λ0 (u p) f * dot Λ0 (u q) f
  · simp [Sl1, k1]
  --> ⊢ … = fun p q r s => (Sl2 Λ ψ) fun F => dot2 Λ0 (u p) (u q) F * dot2 Λ0 (u r) (u s) F
  · ext; dsimp only [Sl2, LinearMap.coe_mk, AddHom.coe_mk]; sc i _; sc j hj
    --> x✝⁴ x✝³ x✝² x✝¹ : Fin n;  i : Fin N;  x✝ : i ∈ univ;  j : Fin N;  hj : j ∈ univ.erase i
    --> ⊢ (↑(#Λ))⁻¹ * ((↑(#Λ))⁻¹ * ∑ X ∈ Cf Λ N, tw L (fun x y => ψ (update (update X i x) j y)) ↑x✝⁴ ↑x✝³ * tw L (fun x y => ψ (update (update X i x) j y)) ↑x✝² ↑x✝¹) = (↑(#Λ))⁻¹ * ((↑(#Λ))⁻¹ * ∑ X ∈ Cf Λ N, (dot2 Λ0 (u x✝⁴) (u x✝³) fun x y => ψ (update (update X i x) j y)) * dot2 Λ0 (u x✝²) (u x✝¹) fun x y => ψ (update (update X i x) j y))
    simp only [k2 _ _ _ _ _ (ne_of_mem_erase hj)]
  --> ⊢ … = ∑ X ∈ Cf Λ N, if ∃ i, c ∈ wn (dv K (X i)) then ψ X ^ 2 else 0
  · simp [Wn]
  --> f : Z2 → ℝ  ⊢ ∑ a, dot Λ0 (u a) f ^ 2 ≤ ∑ y ∈ Λ0, f y ^ 2
  · simp only [e]; rw [← sum_range fun a => L _ a ^ 2]
    --> ⊢ ∑ i ∈ range n, L (fun y => if y ∈ Λ0 then f y else 0) i ^ 2 ≤ ∑ y ∈ Λ0, f y ^ 2
    refine (hB _ (Λ0.finite_toSet.subset (by simp +contextual))).trans_eq ?_
    --> ⊢ ∑' (x : Z2), (if x ∈ Λ0 then f x else 0) ^ 2 = ∑ y ∈ Λ0, f y ^ 2
    rw [tsum_eq_sum (s := Λ0) (by simp +contextual)]; /-> ⊢ ∑ b ∈ Λ0, (if b ∈ Λ0 then f b else 0) ^ 2 = ∑ y ∈ Λ0, f y ^ 2 -/ simp
def SP (x y : Z2) := Sg (NQ (y.1 - x.1 : ℝ) (y.2 - x.2))
lemma SP_pos (H : FactsL) (x y) : 0 ≤ SP x y := by unfold SP Sg; /-> ⊢ 0 ≤ ∑ k ∈ range 197, gw k * rexp (-tau k * NQ (↑y.1 - ↑x.1) (↑y.2 - ↑x.2)) -/ exact sum_nonneg fun k hk => by have := gw_pos H hk; /-> k : ℕ;  hk : k ∈ range 197;  this : 0 < gw k  ⊢ 0 ≤ gw k * rexp (-tau k * NQ (↑y.1 - ↑x.1) (↑y.2 - ↑x.2)) -/ positivity
lemma lat0 (H : FactsL) (h0 : Λ0 ⊆ Λ) (hc : 49 * nC ≤ (Λ \ Λ0).card) (hψ : ψ ∈ Anti up) (hs : ∀ X i, X i ∉ Λ0 → ψ X = 0) (hf : FS ψ) :
    0 ≤ Sl1 Λ ψ (fun f => ∑' x, hK K f x) + Sl2 Λ ψ (fun F => 1 / 2 * ∑' x : Z2 × Z2, SP (dv K x.1) (dv K x.2) * F x.1 x.2 ^ 2) + c0 * ∑ X ∈ Cf Λ N, (Wn (fun i => dv K (X i))).card * ψ X ^ 2 := by
  have B (c) (f) (h : FS f) : ∑ a ∈ range (49 * nC), co1 (B2 K) c f a ^ 2 ≤ ∑' x, f x ^ 2 := by
    rw [sum_range, ← tsum_fintype (L := .unconditional _)]
    --> ⊢ ∑' (b : Fin (49 * nC)), co1 (B2 K) c f ↑b ^ 2 ≤ ∑' (x : Z2), f x ^ 2
    exact (tsum_comp_le_tsum_of_inj ((h.ap (A := B2 K)).ap (A := G2)).sq.sm (fun _ => sq_nonneg _) (ps_inj H c)).trans
      (le_trans (by simpa using (flat2 H).c _ (h.ap (A := B2 K))) ((bc2 K).le h))
  have L (c a) : IsLinearMap ℝ (co1 (B2 K) c · a) := by
    unfold co1; generalize G2 = A; generalize B2 K = B
    --> A B : Flt (ℤ × ℤ)  ⊢ IsLinearMap ℝ fun x => A.ap (B.ap x) (sh c (ps a))
    constructor <;> simp [Flt.ap, mul_add, sum_add_distrib, mul_sum, mul_left_comm]
  have R (c a) (h : a < 49 * nC) (y) (hy : c ∉ wn (dv K y)) : co1 (B2 K) c (Pi.single y 1) a = 0 := by
    unfold co1 Flt.ap
    --> ⊢ ∑ j ∈ G2.J, G2.c j * ∑ j_1 ∈ (B2 K).J, (B2 K).c j_1 * Pi.single y 1 ((B2 K).p j_1 (G2.p j (sh c (ps a)))) = 0
    refine sum_eq_zero fun j hj => mul_eq_zero_of_right _ <| sum_eq_zero fun i hi => mul_eq_zero_of_right _ (Pi.single_eq_of_ne (M := fun _ => ℝ) ?_ _)
    --> j : G2.ι;  hj : j ∈ G2.J;  i : (B2 K).ι;  hi : i ∈ (B2 K).J  ⊢ (B2 K).p i (G2.p j (sh c (ps a))) ≠ y
    have := H.cells (a / 49) (by omega)
    --> this : cx (a / 49) < 20 ∧ cy (a / 49) < 20
    rintro rfl
    --> hy : c ∉ wn (dv K ((B2 K).p i (G2.p j (sh c (ps a)))))  ⊢ False
    have e (a : ℤ) (j : ℕ) (h : j < K) : (K * a + j) / K = a := by rw [Int.ediv_eq_iff_of_pos (by omega), mul_comm]; simpa using h
    simp only [mem_product, mem_range] at hi hj
    --> hi : i.1 < K ∧ i.2 < K;  hj : j.1 < 512 ∧ j.2 < 512
    simp only [wn, mem_product, mem_Icc, dv, e _ _ hi.1, e _ _ hi.2, sh, ps, px, py] at hy; /-> hy : ¬(((32 * (7 * c.1 + ↑(7 * cx (a / 49) + a % 49 / 7)) + ↑j.1 - 256) / 224 - 20 ≤ c.1 ∧ c.1 ≤ (32 * (7 * c.1 + ↑(7 * cx (a / 49) + a % 49 / 7)) + ↑j.1 - 256) / 224 + 2) ∧ (32 * (7 * c.2 + ↑(7 * cy (a / 49) + a % 7)) + ↑j.2 - 256) / 224 - 20 ≤ c.2 ∧ c.2 ≤ (32 * (7 * c.2 + ↑(7 * cy (a / 49) + a % 7)) + ↑j.2 - 256) / 224 + 2) -/ omega
  have W (c : Z2) := window H (lin1.map (co1 (B2 K) c)) (lin2.map (tw (co1 (B2 K) c))) (rep3 K h0 hc hψ hs c _ (L c) (B c) (R c)) <| by
    --> c : Z2
    --> ⊢ RepN mu (pu (pu (⇑(Sl1 Λ ψ)) (co1 (B2 K) c)) (mv nw Et)) (pu (pu (⇑(Sl2 Λ ψ)) (tw (co1 (B2 K) c))) (mv2 nw Et)) (∑ X ∈ Cf Λ N, if c ∈ Wn fun i => dv K (X i) then ψ X ^ 2 else 0)
    have e : tw (fun f => mv nw Et (co1 (B2 K) c f)) = fun F => mv2 nw Et (tw (co1 (B2 K) c) F) := by
      ext; unfold tw co1; generalize G2 = A; generalize B2 K = B
      --> x✝² : Z2 → Z2 → ℝ;  A B : Flt (ℤ × ℤ)
      --> ⊢ (fun f => mv nw Et fun x => A.ap (B.ap f) (sh c (ps x))) (fun x => (fun f => mv nw Et fun x => A.ap (B.ap f) (sh c (ps x))) (x✝² x) x✝) x✝¹ = mv2 nw Et (fun a b => A.ap (B.ap fun x => A.ap (B.ap (x✝² x)) (sh c (ps b))) (sh c (ps a))) x✝¹ x✝
      simp only [mv2, mv, lf, Flt.ap, mul_sum]; simp only [sum_comm (s := A.J) (t := range nw), sum_comm (s := B.J) (t := range nw)]; congr! 6; ring
    have := rep3 K h0 (H.sizes.2.2.1.trans hc) hψ hs c (fun f => mv nw Et (co1 (B2 K) c f)) (fun a => by
        --> a : ℕ  ⊢ IsLinearMap ℝ fun x => mv nw Et (co1 (B2 K) c x) a
        constructor <;> simp [mv, lf, (L c _).1, (L c _).2, mul_add, sum_add_distrib, mul_sum, mul_left_comm])
      (fun f h => (contr2 H _).trans (B c f h)) fun a _ y hy => by
        --> a : ℕ;  x✝ : a < mu;  y : Z2;  hy : c ∉ wn (dv K y)  ⊢ mv nw Et (co1 (B2 K) c (Pi.single y 1)) a = 0
        unfold mv lf; refine sum_eq_zero fun x hx => ?_
        --> x : ℕ;  hx : x ∈ range nw  ⊢ Et a x * co1 (B2 K) c (Pi.single y 1) x = 0
        have := H.sizes.1; rw [mem_range, nw] at hx; /-> hx : x < 49 * nW;  this : nW ≤ nC -/ rw [R c x (by omega) y hy, mul_zero]
    --> this : RepN mu (pu ⇑(Sl1 Λ ψ) fun f => mv nw Et (co1 (B2 K) c f)) (pu (⇑(Sl2 Λ ψ)) (tw fun f => mv nw Et (co1 (B2 K) c f))) (∑ X ∈ Cf Λ N, if c ∈ Wn fun i => dv K (X i) then ψ X ^ 2 else 0)
    rwa [e] at this
  --> W : ∀ (c : Z2), 0 ≤ pu (⇑(Sl1 Λ ψ)) (co1 (B2 K) c) K1 + pu (⇑(Sl2 Λ ψ)) (tw (co1 (B2 K) c)) K2 + c0 * ∑ X ∈ Cf Λ N, if c ∈ Wn fun i => dv K (X i) then ψ X ^ 2 else 0
  let P (f : Z2 → ℝ) (v : ℝ) := ∃ s, HasSum f s ∧ s ≤ v
  have Pa {f g v w} : P f v → P g w → P (fun c => f c + g c) (v + w) := fun ⟨_, a, b⟩ ⟨_, c, d⟩ => ⟨_, a.add c, add_le_add b d⟩
  have Pm {f v} {k : ℝ} (h : 0 ≤ k) : P f v → P (fun c => k * f c) (k * v) := fun ⟨_, a, b⟩ => ⟨_, a.mul_left k, by gcongr⟩
  have Ps {α : Type} {I : Finset α} {f : α → Z2 → ℝ} {v : α → ℝ} (h : ∀ i ∈ I, P (f i) (v i)) : P (fun c => ∑ i ∈ I, f i c) (∑ i ∈ I, v i) := by
    choose! s a b using h; /-> s : α → ℝ;  a : ∀ i ∈ I, HasSum (f i) (s i);  b : ∀ i ∈ I, s i ≤ v i -/ exact ⟨_, hasSum_sum a, sum_le_sum b⟩
  have Pn {f : Z2 → ℝ} {v : ℝ} (h : ∀ c, 0 ≤ f c) : P f v → 0 ≤ v := fun ⟨_, a, b⟩ => (a.nonneg h).trans b
  refine Pn W ?_
  --> ⊢ P (fun c => pu (⇑(Sl1 Λ ψ)) (co1 (B2 K) c) K1 + pu (⇑(Sl2 Λ ψ)) (tw (co1 (B2 K) c)) K2 + c0 * ∑ X ∈ Cf Λ N, if c ∈ Wn fun i => dv K (X i) then ψ X ^ 2 else 0) (… + …)
  dsimp only [pu, Sl1, Sl2, LinearMap.coe_mk, AddHom.coe_mk]
  have p : 0 ≤ (Λ.card : ℝ)⁻¹ := by positivity
  refine Pa (Pa (Ps fun i _ => Pm p <| Ps fun X _ => ?_) (Ps fun i _ => Ps fun j hj => Pm p <| Pm p <| Ps fun X _ => ?_)) (Pm (by unfold c0; positivity) <| Ps fun X _ => ?_)
  --> i : Fin N;  x✝¹ : i ∈ univ;  X : Fin N → Z2;  x✝ : X ∈ Cf Λ N
  --> ⊢ P (fun c => K1 (co1 (B2 K) c fun x => ψ (update X i x))) (∑' (x : Z2), hK K (fun x => ψ (update X i x)) x)
  · have f := hf.comp (update_injective X i)
    --> f : FS fun x => ψ (update X i x)
    obtain ⟨v, a, b⟩ := singles H ((f.ap (A := B2 K)).ap (A := G2))
    --> v : ℝ;  a : HasSum (fun c => K1 fun x => G2.ap ((B2 K).ap fun x => ψ (update X i x)) (sh c (ps x))) v
    --> b : v ≤ ∑' (x : Z2), hC (G2.ap ((B2 K).ap fun x => ψ (update X i x))) x
    exact ⟨v, a, b.trans ((red1 H f.ap).trans (red0 K H f))⟩
  --> i : Fin N;  x✝¹ : i ∈ univ;  j : Fin N;  hj : j ∈ univ.erase i;  X : Fin N → Z2;  x✝ : X ∈ Cf Λ N
  --> ⊢ P (fun c => K2 (tw (co1 (B2 K) c) fun x y => ψ (update (update X i x) j y))) (1 / 2 * ∑' (x : Z2 × Z2), SP (dv K x.1) (dv K x.2) * ψ (update (update X i x.1) j x.2) ^ 2)
  · have f : FS fun x : Z2 × Z2 => ψ (update (update X i x.1) j x.2) := hf.comp fun a b e =>
      Prod.ext (by simpa [(ne_of_mem_erase hj).symm] using congrFun e i) (by simpa using congrFun e j)
    obtain ⟨v, a, b⟩ := pairs H ((f.ap (A := (B2 K).t (B2 K))).ap (A := G2.t G2))
    --> v : ℝ
    --> a : HasSum (fun c => K2 fun x y => (G2.t G2).ap (((B2 K).t (B2 K)).ap fun x => ψ (update (update X i x.1) j x.2)) (sh c (ps x), sh c (ps y))) v
    --> b : 2 * v ≤ ∑' (x : Z2 × Z2), Wc (↑x.2.1 - ↑x.1.1) (↑x.2.2 - ↑x.1.2) * (G2.t G2).ap (((B2 K).t (B2 K)).ap fun x => ψ (update (update X i x.1) j x.2)) x ^ 2
    rw [Flt.t_ap, Flt.t_ap, ← Flt.comm (B2 K)] at a
    --> a : HasSum (fun c => K2 fun x y => G2.l ((B2 K).l (G2.r ((B2 K).r …))) (sh c (ps x), sh c (ps y))) v
    exact ⟨v, a, by have := (b.trans (red2 H _ f.ap)).trans ((bc2 K).t (bc2 K) (fun x => SP x.1 x.2) (fun _ => SP_pos H _ _) _ f); /-> this : 2 * v ≤ ∑' (a : (ℤ × ℤ) × ℤ × ℤ), (fun x => SP ((fun x => (dv K x.1, dv K x.2)) x).1 ((fun x => (dv K x.1, dv K x.2)) x).2) a * ψ (update (update X i a.1) j a.2) ^ 2  ⊢ v ≤ 1 / 2 * ∑' (x : Z2 × Z2), SP (dv K x.1) (dv K x.2) * ψ (update (update X i x.1) j x.2) ^ 2 -/ linarith⟩
  --> X : Fin N → Z2;  x✝ : X ∈ Cf Λ N
  --> ⊢ P (fun c => if c ∈ Wn fun i => dv K (X i) then ψ X ^ 2 else 0) (↑(#(Wn fun i => dv K (X i))) * ψ X ^ 2)
  · exact ⟨_, hasSum_sum_of_ne_finset_zero (s := Wn (fun i => dv K (X i))) fun _ h => if_neg h, by simp⟩
def VL (X : Fin N → Z2) := ∑ i, (Vm (X i).1 (X i).2 - lev) + ∑ i, ∑ j ∈ univ.erase i, 1 / 2 * SP (X i) (X j) + c0 * (Wn X).card
def KL (ψ : (Fin N → Z2) → ℝ) (X : Fin N → Z2) (i : Fin N) := 1 / 3 * k3 1 1 (224 / 10.85 * K * (ψ (update X i (X i + (1, 0))) - ψ X)) (224 / 10.85 * K * (ψ (update X i (X i + (0, 1))) - ψ X))
theorem lattice (H : FactsL) (hψ : ψ ∈ Anti up) (hf : FS ψ) : 0 ≤ ∑' X, (∑ i, KL K ψ X i + VL (fun i => dv K (X i)) * ψ X ^ 2) := by
  obtain ⟨Λ0, hs⟩ : ∃ Λ0 : Finset Z2, ∀ X i, X i ∉ Λ0 → ψ X = 0 :=
    ⟨(Set.Finite.toFinset hf).biUnion fun X => univ.image X, fun X i => not_imp_comm.1 fun h => mem_biUnion.2 ⟨X, (Set.Finite.mem_toFinset _).2 h, by simp⟩⟩
  obtain ⟨Λ, h, hc⟩ := Infinite.exists_superset_card_eq (Λ0 ∪ Λ0.image (· - (1, 0)) ∪ Λ0.image (· - (0, 1))) _ (Nat.le_add_right _ (Λ0.card + 49 * nC))
  --> Λ : Finset Z2;  h : Λ0 ∪ image (fun x => x - (1, 0)) Λ0 ∪ image (fun x => x - (0, 1)) Λ0 ⊆ Λ
  --> hc : #Λ = #(Λ0 ∪ image (fun x => x - (1, 0)) Λ0 ∪ image (fun x => x - (0, 1)) Λ0) + (#Λ0 + 49 * nC)
  simp only [union_subset_iff, image_subset_iff] at h
  --> h : (Λ0 ⊆ Λ ∧ ∀ x ∈ Λ0, x - (1, 0) ∈ Λ) ∧ ∀ x ∈ Λ0, x - (0, 1) ∈ Λ
  have z (X i) (e : X i ∉ Λ) : ψ X = 0 := hs X i fun k => e (h.1.1 k)
  have z1 (X i k) (e : X k ∉ Λ) (d) (hd : ∀ x ∈ Λ0, x - d ∈ Λ) : ψ (update X i (X i + d)) = 0 := by
    by_cases q : k = i
    --> q : k = i
    · subst q; /-> ⊢ ψ (update X k (X k + d)) = 0 -/ exact hs _ k fun m => e (by simpa using hd _ m)
    --> q : ¬k = i
    · exact z _ k (by simpa [q])
  have z2 (X i k) (e : X k ∉ Λ) : KL K ψ X i = 0 := by simp [KL, z X k e, z1 X i k e _ h.2, z1 X i k e _ h.1.2, k3]
  refine (lat0 K H h.1.1 (by rw [card_sdiff_of_subset h.1.1]; omega) hψ hs hf).trans_eq ?_
  --> ⊢ (((Sl1 Λ ψ) fun f => ∑' (x : Z2), hK K f x) + (Sl2 Λ ψ) fun F => 1 / 2 * ∑' (x : Z2 × Z2), SP (dv K x.1) (dv K x.2) * F x.1 x.2 ^ 2) + c0 * ∑ X ∈ Cf Λ N, ↑(#(Wn fun i => dv K (X i))) * ψ X ^ 2 = …
  rw [tsum_eq_sum (s := Cf Λ N) fun X hX => by obtain ⟨k, e⟩ := not_forall.1 (mt Fintype.mem_piFinset.2 hX); /-> X : Fin N → Z2;  hX : X ∉ Cf Λ N;  k : Fin N;  e : X k ∉ Λ  ⊢ ∑ i, KL K ψ X i + (VL fun i => dv K (X i)) * ψ X ^ 2 = 0 -/ simp [z X k e, z2 X _ k e]]
  --> ⊢ … = ∑ b ∈ Cf Λ N, (∑ i, KL K ψ b i + (VL fun i => dv K (b i)) * ψ b ^ 2)
  simp only [VL, add_mul, ← add_assoc, sum_mul]
  --> ⊢ … = ∑ x ∈ Cf Λ N, (∑ i, KL K ψ x i + ∑ i, (Vm ↑(dv K (x i)).1 ↑(dv K (x i)).2 - lev) * ψ x ^ 2 + ∑ x_1, ∑ i ∈ univ.erase x_1, 1 / 2 * SP (dv K (x x_1)) (dv K (x i)) * ψ x ^ 2 + c0 * ↑(#(Wn fun i => dv K (x i))) * ψ x ^ 2)
  rw [sum_add_distrib, sum_add_distrib]
  --> ⊢ … = ∑ x ∈ Cf Λ N, (∑ i, KL K ψ x i + …) + ∑ x ∈ Cf Λ N, … + ∑ x ∈ Cf Λ N, …
  dsimp only [Sl1, Sl2, LinearMap.coe_mk, AddHom.coe_mk]
  --> ⊢ ∑ i, (↑(#Λ))⁻¹ * ∑ X ∈ Cf Λ N, ∑' (x : Z2), hK K (fun x => ψ (update X i x)) x + ∑ i, ∑ j ∈ univ.erase i, (↑(#Λ))⁻¹ * ((↑(#Λ))⁻¹ * ∑ X ∈ Cf Λ N, 1 / 2 * ∑' (x : Z2 × Z2), SP (dv K x.1) (dv K x.2) * ψ (update (update X i x.1) j x.2) ^ 2) + … = …
  refine congrArg₂ _ (congrArg₂ _ ?_ ?_) (by simp only [mul_sum, mul_assoc])
  --> ⊢ ∑ i, (↑(#Λ))⁻¹ * ∑ X ∈ Cf Λ N, ∑' (x : Z2), hK K (fun x => ψ (update X i x)) x = ∑ x ∈ Cf Λ N, (∑ i, KL K ψ x i + ∑ i, (Vm ↑(dv K (x i)).1 ↑(dv K (x i)).2 - lev) * ψ x ^ 2)
  · simp only [← sum_add_distrib]; rw [sum_comm]; sc i _
    --> i : Fin N;  x✝ : i ∈ univ  ⊢ … = ∑ x ∈ Cf Λ N, (KL K ψ x i + …)
    conv_rhs => rw [avg Λ i]
    --> ⊢ … = (↑(#Λ))⁻¹ * ∑ X ∈ Cf Λ N, ∑ y ∈ Λ, (KL K ψ (update X i y) i + (Vm ↑(dv K (update X i y i)).1 ↑(dv K (update X i y i)).2 - lev) * ψ (update X i y) ^ 2)
    congr 1; sc X _
    --> X : Fin N → Z2;  x✝ : X ∈ Cf Λ N
    --> ⊢ ∑' (x : Z2), hK K (fun x => ψ (update X i x)) x = ∑ y ∈ Λ, (KL K ψ (update X i y) i + (Vm ↑(dv K (update X i y i)).1 ↑(dv K (update X i y i)).2 - lev) * ψ (update X i y) ^ 2)
    refine Eq.trans (tsum_congr fun x => ?_) (tsum_eq_sum (L := .unconditional _) fun y hy => by rw [z2 _ i i (by simpa), z _ i (by simpa)]; /-> y : Z2;  hy : y ∉ Λ  ⊢ 0 + (Vm ↑(dv K (update X i y i)).1 ↑(dv K (update X i y i)).2 - lev) * 0 ^ 2 = 0 -/ ring)
    --> x : Z2
    --> ⊢ hK K (fun x => ψ (update X i x)) x = KL K ψ (update X i x) i + (Vm ↑(dv K (update X i x i)).1 ↑(dv K (update X i x i)).2 - lev) * ψ (update X i x) ^ 2
    simp [hK, KL]
  --> ⊢ ∑ i, ∑ j ∈ univ.erase i, (↑(#Λ))⁻¹ * ((↑(#Λ))⁻¹ * ∑ X ∈ Cf Λ N, 1 / 2 * ∑' (x : Z2 × Z2), SP (dv K x.1) (dv K x.2) * ψ (update (update X i x.1) j x.2) ^ 2) = ∑ x ∈ Cf Λ N, ∑ x_1, ∑ i ∈ univ.erase x_1, 1 / 2 * SP (dv K (x x_1)) (dv K (x i)) * ψ x ^ 2
  · rw [sum_comm (s := Cf Λ N)]; sc i _; rw [sum_comm]; sc j hj
    --> i : Fin N;  x✝ : i ∈ univ;  j : Fin N;  hj : j ∈ univ.erase i
    --> ⊢ … = ∑ x ∈ Cf Λ N, 1 / 2 * SP (dv K (x i)) (dv K (x j)) * ψ x ^ 2
    conv_rhs => rw [avg Λ j, avg Λ i]
    --> ⊢ … = (↑(#Λ))⁻¹ * ((↑(#Λ))⁻¹ * ∑ X ∈ Cf Λ N, ∑ y ∈ Λ, ∑ y_1 ∈ Λ, 1 / 2 * SP (dv K (update (update X i y) j y_1 i)) (dv K (update (update X i y) j y_1 j)) * ψ (update (update X i y) j y_1) ^ 2)
    congr 2; sc X _
    --> X : Fin N → Z2;  x✝ : X ∈ Cf Λ N
    --> ⊢ 1 / 2 * ∑' (x : Z2 × Z2), SP (dv K x.1) (dv K x.2) * ψ (update (update X i x.1) j x.2) ^ 2 = ∑ y ∈ Λ, ∑ y_1 ∈ Λ, 1 / 2 * SP (dv K (update (update X i y) j y_1 i)) (dv K (update (update X i y) j y_1 j)) * ψ (update (update X i y) j y_1) ^ 2
    have e := (ne_of_mem_erase hj).symm
    --> e : i ≠ j
    rw [tsum_eq_sum (s := Λ ×ˢ Λ), sum_product]
    --> ⊢ 1 / 2 * ∑ x ∈ Λ, ∑ y ∈ Λ, SP (dv K (x, y).1) (dv K (x, y).2) * ψ (update (update X i (x, y).1) j (x, y).2) ^ 2 = …
    · simp [e, mul_sum, mul_assoc]
    --> ⊢ ∀ b ∉ Λ ×ˢ Λ, SP (dv K b.1) (dv K b.2) * ψ (update (update X i b.1) j b.2) ^ 2 = 0
    · intro x hx; rcases not_and_or.1 (mt mem_product.2 hx) with k | k
      --> x : Z2 × Z2;  hx : x ∉ Λ ×ˢ Λ;  k : x.1 ∉ Λ
      --> ⊢ SP (dv K x.1) (dv K x.2) * ψ (update (update X i x.1) j x.2) ^ 2 = 0
      · rw [z _ i (by simpa [e])]; /-> ⊢ SP (dv K x.1) (dv K x.2) * 0 ^ 2 = 0 -/ ring
      --> x : Z2 × Z2;  hx : x ∉ Λ ×ˢ Λ;  k : x.2 ∉ Λ
      --> ⊢ SP (dv K x.1) (dv K x.2) * ψ (update (update X i x.1) j x.2) ^ 2 = 0
      · rw [z _ j (by simpa)]; ring
end
end LB
end
end PartD

/-! ## Coulomb kernels, the background, and the long-range part -/
section PartE
noncomputable section
open Finset Function Real MeasureTheory Filter Topology
namespace CB
def ga (t : ℝ) (r : Space) := exp (-t ^ 2 * ‖r‖ ^ 2)
@[fun_prop] lemma ga_cont {X} [TopologicalSpace X] {t : X → ℝ} {r : X → Space} (h : Continuous t) (k : Continuous r) : Continuous fun x => ga (t x) (r x) := by unfold ga; /-> ⊢ Continuous[inst✝, _] fun x => rexp (-t x ^ 2 * ‖r x‖ ^ 2) -/ fun_prop
lemma ga_pos (t r) : 0 < ga t r := exp_pos _
lemma ga_int {t : ℝ} (h : 0 < t) : ∫ r, ga t r = π / t ^ 2 := by
  unfold ga; rw [GaussianFourier.integral_rexp_neg_mul_sq_norm (by positivity)]; simp
def kI (s : Set ℝ) (r : Space) := 2 / √π * ∫ t in s, ga t r
lemma kI_pos (s r) : 0 ≤ kI s r := by unfold kI ga; /-> ⊢ 0 ≤ 2 / √π * ∫ (t : ℝ) in s, rexp (-t ^ 2 * ‖r‖ ^ 2) -/ positivity
lemma kI_sym (s x y) : kI s (x - y) = kI s (y - x) := by simp only [kI, ga, norm_sub_rev]
@[fun_prop] lemma kI_cont (a b : ℝ) : Continuous (kI (.Ioc a b)) := by
  unfold kI; simp only [← integral_Icc_eq_integral_Ioc]
  --> ⊢ Continuous fun r => 2 / √π * ∫ (t : ℝ) in Set.Icc a b, ga t r
  exact continuous_const.mul (continuous_parametric_integral_of_continuous (by fun_prop) isCompact_Icc)
lemma kI_eq {a b : ℝ} (h : a ≤ b) (r) : kI (.Ioc a b) r = 2 / √π * ∫ t in a..b, ga t r := by rw [intervalIntegral.integral_of_le h, kI]
lemma kI_split {a b : ℝ} (h : a ≤ b) {r} (hr : r ≠ 0) : kI (.Ioi a) r = kI (.Ioc a b) r + kI (.Ioi b) r := by
  have : Integrable (ga · r) := by convert integrable_exp_neg_mul_sq (b := ‖r‖ ^ 2) (by positivity) using 2; unfold ga; /-> ⊢ rexp (-x✝ ^ 2 * ‖r‖ ^ 2) = rexp (-‖r‖ ^ 2 * x✝ ^ 2) -/ ring_nf
  unfold kI; /-> ⊢ 2 / √π * ∫ (t : ℝ) in Set.Ioi a, ga t r = (2 / √π * ∫ (t : ℝ) in Set.Ioc a b, ga t r) + 2 / √π * ∫ (t : ℝ) in Set.Ioi b, ga t r -/ rw [← mul_add, ← setIntegral_union Set.Ioc_disjoint_Ioi_same measurableSet_Ioi this.integrableOn this.integrableOn, Set.Ioc_union_Ioi_eq_Ioi h]
macro "ii" : tactic => `(tactic| exact Continuous.intervalIntegrable (by fun_prop) _ _)
lemma kI_add {a b c : ℝ} (h : a ≤ b) (k : b ≤ c) (r) : kI (.Ioc a c) r = kI (.Ioc a b) r + kI (.Ioc b c) r := by
  rw [kI_eq h, kI_eq k, kI_eq (h.trans k), ← mul_add, intervalIntegral.integral_add_adjacent_intervals] <;> ii
lemma kI_zero (r : Space) : 1 / ‖r‖ = kI (.Ioi 0) r := by
  simp only [kI, ga, show ∀ t : ℝ, -t ^ 2 * ‖r‖ ^ 2 = -‖r‖ ^ 2 * t ^ 2 from fun _ => by ring, integral_gaussian_Ioi]
  --> ⊢ 1 / ‖r‖ = 2 / √π * (√(π / ‖r‖ ^ 2) / 2)
  rw [sqrt_div pi_pos.le, sqrt_sq (norm_nonneg _)]; /-> ⊢ 1 / ‖r‖ = 2 / √π * (√π / ‖r‖ / 2) -/ field_simp
lemma kI_int {a : ℝ} (h : 0 < a) : ∫ r, kI (.Ioi a) r = 2 / √π * (π / a) := by
  have e : ∫ t in .Ioi a, ∫ r, ga t r = π / a := by
    rw [setIntegral_congr_fun measurableSet_Ioi (g := fun t => π * t ^ (-2 : ℝ)), integral_const_mul, integral_Ioi_rpow_of_lt (by norm_num) h]
    --> ⊢ π * (-a ^ (-2 + 1) / (-2 + 1)) = π / a
    · norm_num [rpow_neg_one]; /-> ⊢ π * a⁻¹ = π / a -/ rfl
    --> ⊢ Set.EqOn (fun t => ∫ (r : Space), ga t r) (fun t => π * t ^ (-2)) (Set.Ioi a)
    · intro t ht; /-> t : ℝ;  ht : t ∈ Set.Ioi a  ⊢ (fun t => ∫ (r : Space), ga t r) t = (fun t => π * t ^ (-2)) t -/ simp [ga_int (h.trans ht), div_eq_mul_inv, zpow_ofNat]
  unfold kI; rw [integral_const_mul, ← integral_integral_swap, e]
  --> ⊢ Integrable (uncurry ga) ((volume.restrict (Set.Ioi a)).prod volume)
  refine (integrable_prod_iff (Continuous.aestronglyMeasurable (by fun_prop))).2 ⟨?_, .of_integral_ne_zero ?_⟩
  --> ⊢ ∀ᵐ (x : ℝ) ∂volume.restrict (Set.Ioi a), Integrable (fun y => uncurry ga (x, y)) volume
  · filter_upwards [ae_restrict_mem measurableSet_Ioi] with t ht
    --> t : ℝ;  ht : t ∈ Set.Ioi a  ⊢ Integrable (fun y => uncurry ga (t, y)) volume
    have := h.trans ht
    --> this : 0 < t
    exact .of_integral_ne_zero ((ga_int this).trans_ne (by positivity))
  --> ⊢ ∫ (a : ℝ) in Set.Ioi a, ∫ (y : Space), ‖uncurry ga (a, y)‖ ≠ 0
  · simp only [uncurry, norm_of_nonneg (ga_pos _ _).le, e]; /-> ⊢ π / a ≠ 0 -/ positivity
lemma kI_L1 {a : ℝ} (h : 0 < a) : Integrable (kI (.Ioi a)) := .of_integral_ne_zero (by rw [kI_int h]; /-> ⊢ 2 / √π * (π / a) ≠ 0 -/ positivity)
lemma kI_ae {a b : ℝ} (h : a ≤ b) : kI (.Ioi a) =ᵐ[volume] fun r => kI (.Ioc a b) r + kI (.Ioi b) r := (volume.ae_ne 0).mono fun _ => kI_split h
lemma kI_loc : LocallyIntegrable (kI (.Ioi 0)) := ((kI_cont 0 1).locallyIntegrable.add (kI_L1 one_pos).locallyIntegrable).congr (kI_ae zero_le_one).symm
lemma kI_nodes (t : ℕ → ℝ) (n) (h : ∀ k < n, t k ≤ t (k + 1)) {r} (hr : r ≠ 0) : kI (.Ioi (t 0)) r = ∑ k ∈ range n, kI (.Ioc (t k) (t (k + 1))) r + kI (.Ioi (t n)) r := by
  induction n with
  --> h : ∀ k < 0, t k ≤ t (k + 1)
  --> ⊢ kI (Set.Ioi (t 0)) r = ∑ k ∈ range 0, kI (Set.Ioc (t k) (t (k + 1))) r + kI (Set.Ioi (t 0)) r
  | zero => simp
  --> ih : (∀ k < n, t k ≤ t (k + 1)) → kI (Set.Ioi (t 0)) r = ∑ k ∈ range n, kI (Set.Ioc (t k) (t (k + 1))) r + kI (Set.Ioi (t n)) r
  --> h : ∀ k < n + 1, t k ≤ t (k + 1)
  --> ⊢ kI (Set.Ioi (t 0)) r = ∑ k ∈ range (n + 1), kI (Set.Ioc (t k) (t (k + 1))) r + kI (Set.Ioi (t (n + 1))) r
  | succ n ih => rw [ih fun k _ => h k (by omega), kI_split (h n (by omega)) hr, sum_range_succ, add_assoc]

structure Nb (f : Space → ℝ) : Prop where
  m : Measurable f
  b : ∃ C, ∀ x, ‖f x‖ ≤ C
  c : HasCompactSupport f
section
variable {f g k : Space → ℝ}
lemma Nb.i (h : Nb f) : Integrable f := by
  obtain ⟨C, b⟩ := h.b
  --> C : ℝ;  b : ∀ (x : Space), ‖f x‖ ≤ C
  exact (integrableOn_iff_integrable_of_support_subset (subset_tsupport f)).1 (.of_bound (IsCompact.measure_lt_top h.c) h.m.aestronglyMeasurable C (.of_forall b))
lemma Nb.tr (h : Nb f) (R) : Nb fun x => f (x - R) := ⟨h.m.comp (by fun_prop), h.b.imp fun _ b _ => b _, h.c.comp_homeomorph (.subRight R)⟩
lemma Nb.of (h : Continuous f) (c : HasCompactSupport f) : Nb f := ⟨h.measurable, h.bounded_above_of_compact_support c, c⟩
lemma shear (hf : Integrable f) (hk : Integrable k) : Integrable fun p : Space × Space => f p.1 * k (p.1 - p.2) := by
  simpa [comp_def, Measure.volume_eq_prod] using (hf.convolution_integrand (.mul ℝ ℝ) hk.comp_neg).swap
lemma J_int (hf : Nb f) (hg : Nb g) (hk : LocallyIntegrable k) : Integrable fun p : Space × Space => f p.1 * g p.2 * k (p.1 - p.2) := by
  have c := (IsCompact.prod hf.c hg.c).image continuous_sub
  --> c : IsCompact ((fun p => p.1 - p.2) '' tsupport f ×ˢ tsupport g)
  obtain ⟨C, b⟩ := hg.b
  --> C : ℝ;  b : ∀ (x : Space), ‖g x‖ ≤ C
  refine ((shear hf.i ((hk.integrableOn_isCompact c).integrable_indicator c.measurableSet)).bdd_mul (hg.m.comp measurable_snd).aestronglyMeasurable (.of_forall fun _ => b _)).congr (.of_forall fun p => ?_)
  --> p : Space × Space
  --> ⊢ (fun x => (g ∘ Prod.snd) x * (f x.1 * ((fun p => p.1 - p.2) '' tsupport f ×ˢ tsupport g).indicator k (x.1 - x.2))) p = … p
  by_cases a : f p.1 = 0; /-> a : f p.1 = 0 -/ simp [a]
  --> a : ¬f p.1 = 0
  by_cases b : g p.2 = 0; /-> b : g p.2 = 0 -/ simp [b]
  --> b : ¬g p.2 = 0
  dsimp; rw [Set.indicator_of_mem]; /-> ⊢ g p.2 * (f p.1 * k (p.1 - p.2)) = f p.1 * g p.2 * k (p.1 - p.2) -/ ring
  --> ⊢ p.1 - p.2 ∈ (fun p => p.1 - p.2) '' tsupport f ×ˢ tsupport g
  exact ⟨p, ⟨subset_tsupport _ a, subset_tsupport _ b⟩, rfl⟩
def J (f g k : Space → ℝ) := ∫ p : Space × Space, f p.1 * g p.2 * k (p.1 - p.2)
lemma J_tr (f g k) (a b) : J (fun x => f (x - a)) (fun x => g (x - b)) k = J f g fun r => k (r + (a - b)) := by
  unfold J; rw [Measure.volume_eq_prod, ← integral_add_right_eq_self _ (a, b)]; /-> ⊢ ∫ (x : Space × Space), (fun x => f (x - a)) (x + (a, b)).1 * (fun x => g (x - b)) (x + (a, b)).2 * k ((x + (a, b)).1 - (x + (a, b)).2) ∂volume.prod volume = ∫ (p : Space × Space), f p.1 * g p.2 * (fun r => k (r + (a - b))) (p.1 - p.2) ∂volume.prod volume -/ simp [add_sub_add_comm]
lemma J_it (hf : Nb f) (hg : Nb g) (hk : LocallyIntegrable k) : J f g k = ∫ x, f x * ∫ y, g y * k (x - y) := by
  refine (integral_prod _ (J_int hf hg hk)).trans ?_; /-> ⊢ ∫ (x : Space) (y : Space), f (x, y).1 * g (x, y).2 * k ((x, y).1 - (x, y).2) = … -/ simp only [mul_assoc, integral_const_mul]
lemma ae_sub {P : Space → Prop} (h : ∀ᵐ r, P r) : ∀ᵐ p : Space × Space, P (p.1 - p.2) := (quasiMeasurePreserving_sub_of_right_invariant volume volume).ae h
lemma J_add {l} (hf : Nb f) (hg : Nb g) (hk : LocallyIntegrable k) (hl : LocallyIntegrable l) : J f g (fun r => k r + l r) = J f g k + J f g l := by
  simp only [J, mul_add]; /-> ⊢ ∫ (p : Space × Space), f p.1 * g p.2 * k (p.1 - p.2) + f p.1 * g p.2 * l (p.1 - p.2) = (∫ (p : Space × Space), f p.1 * g p.2 * k (p.1 - p.2)) + ∫ (p : Space × Space), f p.1 * g p.2 * l (p.1 - p.2) -/ exact integral_add (J_int hf hg hk) (J_int hf hg hl)
lemma J_split (hf : Nb f) (hg : Nb g) {a : ℝ} (h : 0 < a) : J f g (kI (.Ioi 0)) = J f g (kI (.Ioc 0 a)) + J f g (kI (.Ioi a)) := by
  rw [← J_add hf hg (kI_cont _ _).locallyIntegrable (kI_L1 h).locallyIntegrable]
  --> ⊢ J f g (kI (Set.Ioi 0)) = J f g fun r => kI (Set.Ioc 0 a) r + kI (Set.Ioi a) r
  exact integral_congr_ae ((ae_sub (kI_ae h.le)).mono fun _ e => congrArg _ e)
end
def AA := 10.85 * √3 * 16.275
lemma AA_pos : 0 < AA := by unfold AA; /-> ⊢ 0 < 10.85 * √3 * 16.275 -/ positivity
def La (R : ℤ × ℤ) : Space := (R.1 : ℝ) • edge 0 + (R.2 : ℝ) • edge 1
lemma La_sub (a b) : La a - La b = La (a - b) := by simp [La]; /-> ⊢ ↑a.1 • edge 0 + ↑a.2 • edge 1 - (↑b.1 • edge 0 + ↑b.2 • edge 1) = (↑a.1 - ↑b.1) • edge 0 + (↑a.2 - ↑b.2) • edge 1 -/ module
lemma La0 (R) : La R 0 = 5.425 * √3 * (2 * R.1 + R.2) := by simp [La, edge]; /-> ⊢ ↑R.1 * (10.85 * √3) + ↑R.2 * (5.425 * √3) = 5.425 * √3 * (2 * ↑R.1 + ↑R.2) -/ ring
lemma La1 (R) : La R 1 = 16.275 * R.2 := by simp [La, edge]; /-> ⊢ ↑R.2 * 16.275 = 16.275 * ↑R.2 -/ ring
def pr (φ : Space → ℝ) (R : ℤ × ℤ) (r : Space) := φ r * φ (r + La R)
def fl (r : Space) : ℤ × ℤ := (⌊r 0 / (10.85 * √3) - r 1 / 32.55⌋, ⌊r 1 / 16.275⌋)
lemma fl_m : Measurable fl := by unfold fl; /-> ⊢ Measurable fun r => (⌊r.ofLp 0 / (10.85 * √3) - r.ofLp 1 / 32.55⌋, ⌊r.ofLp 1 / 16.275⌋) -/ fun_prop
lemma fl_sub (r R) : fl (r - La R) = fl r - R := by
  ext <;> simp only [fl, Prod.fst_sub, Prod.snd_sub, ← Int.floor_sub_intCast, PiLp.sub_apply, La0, La1] <;> congr 1 <;> field_simp
  --> ⊢ (r.ofLp 0 - 5.425 * √3 * (2 * ↑R.1 + ↑R.2)) * 32.55 - √3 * 10.85 * (r.ofLp 1 - ↑R.2 * 16.275) = r.ofLp 0 * 32.55 - √3 * 10.85 * r.ofLp 1 - √3 * ↑R.1 * 10.85 * 32.55
  ring
def bx (n : ℕ) : Finset (ℤ × ℤ) := Ico (0:ℤ) n ×ˢ Ico (0:ℤ) n
lemma bx_card (n) : (bx n).card = n ^ 2 := by simp [bx, sq]
def bg (n : ℕ) (r : Space) := if fl r ∈ bx n then AA⁻¹ else 0
lemma bg1 (r R) : bg 1 (r - La R) = if fl r = R then AA⁻¹ else 0 := by
  simp only [bg, fl_sub, show bx 1 = {0} by decide, mem_singleton, sub_eq_zero]
def Pe (n : ℕ) (f : Space → ℝ) (r : Space) := ∑ R ∈ bx n, f (r - La R)
lemma Pe_bg (n) : Pe n (bg 1) = bg n := by ext; simp only [Pe, bg1, sum_ite_eq]; /-> x✝ : Space  ⊢ (if fl x✝ ∈ bx n then AA⁻¹ else 0) = bg n x✝ -/ rfl
lemma Nb.pe {f} (h : Nb f) (n) : Nb (Pe n f) := by
  obtain ⟨C, b⟩ := h.b
  --> C : ℝ;  b : ∀ (x : Space), ‖f x‖ ≤ C
  refine ⟨Finset.measurable_sum _ fun _ _ => (h.tr _).m, ⟨_, fun _ => norm_sum_le_of_le _ fun _ _ => b _⟩, ?_⟩
  --> ⊢ HasCompactSupport (Pe n f)
  unfold Pe; rw [← sum_fn]; /-> ⊢ HasCompactSupport (∑ c ∈ bx n, fun r => f (r - La c)) -/ exact sum_induction _ _ (fun _ _ => .add) .zero fun _ _ => (h.tr _).c
lemma nsq (r : Space) : ‖r‖ ^ 2 = r 0 ^ 2 + r 1 ^ 2 := by simp [EuclideanSpace.norm_sq_eq]
lemma s3 : 1.73 < √3 ∧ √3 < 1.74 := ⟨lt_sqrt_of_sq_lt (by norm_num), (sqrt_lt' (by norm_num)).2 (by norm_num)⟩
def Sm (f : Space → ℝ) := ∀ r, f r ≠ 0 → |r 0| ≤ 29 ∧ |r 1| ≤ 29
lemma Sm.n {f} (h : Sm f) {r} (k : f r ≠ 0) : ‖r‖ ≤ 42 := by
  obtain ⟨a, b⟩ := h r k; rw [abs_le] at a b
  --> a : -29 ≤ r.ofLp 0 ∧ r.ofLp 0 ≤ 29;  b : -29 ≤ r.ofLp 1 ∧ r.ofLp 1 ≤ 29
  apply abs_le_of_sq_le_sq' _ (by norm_num) |>.2; /-> ⊢ ‖r‖ ^ 2 ≤ 42 ^ 2 -/ linarith [nsq r, sq_le_sq' a.1 a.2, sq_le_sq' b.1 b.2]
lemma Sm.c {f} (h : Sm f) : HasCompactSupport f := .of_support_subset_isCompact (isCompact_closedBall 0 42) fun _ k => by simpa using h.n k
lemma bg_sm : Sm (bg 1) := fun r h => by
  --> ⊢ |r.ofLp 0| ≤ 29 ∧ |r.ofLp 1| ≤ 29
  have h := (ite_ne_right_iff.1 h).1
  --> h : fl r ∈ bx 1
  simp [show bx 1 = {0} by decide, fl, Int.floor_eq_zero_iff] at h
  --> h : (r.ofLp 1 / 32.55 ≤ r.ofLp 0 / (10.85 * √3) ∧ r.ofLp 0 / (10.85 * √3) - r.ofLp 1 / 32.55 < 1) ∧ 0 ≤ r.ofLp 1 / 16.275 ∧ r.ofLp 1 / 16.275 < 1
  obtain ⟨⟨a, b⟩, c, d⟩ := h
  --> h : bg 1 r ≠ 0;  a : r.ofLp 1 / 32.55 ≤ r.ofLp 0 / (10.85 * √3)
  --> b : r.ofLp 0 / (10.85 * √3) - r.ofLp 1 / 32.55 < 1;  c : 0 ≤ r.ofLp 1 / 16.275
  --> d : r.ofLp 1 / 16.275 < 1
  rw [div_lt_one (by norm_num)] at d; rw [le_div_iff₀ (by norm_num)] at c
  --> c : 0 * 16.275 ≤ r.ofLp 1;  d : r.ofLp 1 < 16.275
  have e : r 0 = r 0 / (10.85 * √3) * (10.85 * √3) := by field_simp
  generalize r 0 / (10.85 * √3) = u at *
  --> u : ℝ;  a : r.ofLp 1 / 32.55 ≤ u;  b : u - r.ofLp 1 / 32.55 < 1;  e : r.ofLp 0 = u * (10.85 * √3)
  norm_num at a b c d
  --> a : r.ofLp 1 / (651 / 20) ≤ u;  b : u - r.ofLp 1 / (651 / 20) < 1;  c : 0 ≤ r.ofLp 1
  --> d : r.ofLp 1 < 651 / 40
  have : 0 ≤ u := by linarith
  have : u ≤ 1.5 := by linarith
  rw [abs_le, abs_le, e]; /-> ⊢ (-29 ≤ u * (10.85 * √3) ∧ u * (10.85 * √3) ≤ 29) ∧ -29 ≤ r.ofLp 1 ∧ r.ofLp 1 ≤ 29 -/ refine ⟨⟨?_, ?_⟩, ?_, ?_⟩ <;> nlinarith [s3.1, s3.2]
lemma bg_nb (n) : Nb (bg n) := Pe_bg n ▸ Nb.pe ⟨(measurable_of_countable fun R => if R ∈ bx 1 then AA⁻¹ else 0).comp fl_m,
  ⟨‖AA⁻¹‖, fun _ => by dsimp only [comp]; split_ifs <;> simp⟩, bg_sm.c⟩ n
lemma bg_int (n : ℕ) (f : Space → ℝ) : ∫ t in Set.Icc (0 : Fin 2 → ℝ) (fun _ => n), f (∑ k, t k • edge k) = ∫ r, bg n r * f r := by
  let M : Matrix (Fin 2) (Fin 2) ℝ := !![10.85 * √3, 5.425 * √3; 0, 16.275]
  have d : M.det = AA := by simp [M, AA]
  have d' := d.trans_ne AA_pos.ne'
  --> d' : M.det ≠ 0
  have m : MeasurableEmbedding (Matrix.toLin' M) := (LinearMap.isClosedEmbedding_of_injective (LinearMap.ker_eq_bot'.2 fun _ => Matrix.eq_zero_of_mulVec_eq_zero d')).measurableEmbedding
  have := m.integral_map (μ := volume) fun x => AA * (bg n (.toLp 2 x) * f (.toLp 2 x))
  --> this : ∫ (y : Fin 2 → ℝ), AA * (bg n (WithLp.toLp 2 y) * f (WithLp.toLp 2 y)) ∂Measure.map (⇑(Matrix.toLin' M)) volume = ∫ (x : Fin 2 → ℝ), AA * (bg n (WithLp.toLp 2 ((Matrix.toLin' M) x)) * f (WithLp.toLp 2 ((Matrix.toLin' M) x)))
  rw [map_matrix_volume_pi_eq_smul_volume_pi d', integral_smul_measure, d, ENNReal.toReal_ofReal (abs_nonneg _), abs_inv, abs_of_pos AA_pos, integral_const_mul, smul_eq_mul, inv_mul_cancel_left₀ AA_pos.ne'] at this
  --> this : ∫ (a : Fin 2 → ℝ), bg n (WithLp.toLp 2 a) * f (WithLp.toLp 2 a) ∂volume = …
  rw [← (PiLp.volume_preserving_toLp _).integral_comp (MeasurableEquiv.toLp 2 _).measurableEmbedding, this, volume_pi,
    ← setIntegral_congr_set Measure.univ_pi_Ico_ae_eq_Icc, ← integral_indicator (.univ_pi fun _ => measurableSet_Ico)]
  --> ⊢ (∫ (x : Fin 2 → ℝ), (Set.univ.pi fun x => Set.Ico (0 x) ↑n).indicator (fun x => f (∑ k, x k • edge k)) x ∂Measure.pi fun x => volume) = ∫ (x : Fin 2 → ℝ), AA * (bg n (WithLp.toLp 2 ((Matrix.toLin' M) x)) * f (WithLp.toLp 2 ((Matrix.toLin' M) x))) ∂Measure.pi fun x => volume
  congr 1; ext t
  --> t : Fin 2 → ℝ
  --> ⊢ … (fun x => f (∑ k, x k • edge k)) t = AA * (bg n (WithLp.toLp 2 ((Matrix.toLin' M) t)) * f (WithLp.toLp 2 ((Matrix.toLin' M) t)))
  have a : WithLp.toLp 2 (Matrix.toLin' M t) = ∑ k, t k • edge k := by ext i; /-> i : Fin 2  ⊢ (WithLp.toLp 2 ((Matrix.toLin' M) t)).ofLp i = (∑ k, t k • edge k).ofLp i -/ fin_cases i <;> simp [M, edge, Matrix.vecHead, Matrix.vecTail, mul_comm]
  have b : fl (∑ k, t k • edge k) = (⌊t 0⌋, ⌊t 1⌋) := by unfold fl; congr 2 <;> simp [edge] <;> field_simp; /-> ⊢ (t 0 * 10.85 + t 1 * 5.425) * 32.55 - 10.85 * t 1 * 16.275 = t 0 * 10.85 * 32.55 -/ ring
  rw [a, bg, b]; /-> ⊢ … = AA * ((if (⌊t 0⌋, ⌊t 1⌋) ∈ bx n then AA⁻¹ else 0) * f (∑ k, t k • edge k)) -/ simp [bx, Set.indicator, Int.floor_nonneg, Int.floor_lt, AA_pos.ne']
lemma bg_one : ∫ r, bg 1 r = 1 := by simpa [Measure.real, volume_Icc_pi] using (bg_int 1 fun _ => 1).symm
def ph (n : ℕ) (k : Space → ℝ) (x : Space) := ∫ y, bg n y * k (x - y)
lemma ph_int (n) {k} (h : LocallyIntegrable k) (x) : Integrable fun y => bg n y * k (x - y) := by
  have c : IsCompact _ := (bg_nb n).c.comp_homeomorph (.subLeft x)
  --> c : IsCompact (tsupport (bg n ∘ ⇑(Homeomorph.subLeft x)))
  obtain ⟨C, b⟩ := (bg_nb n).b
  --> C : ℝ;  b : ∀ (x : Space), ‖bg n x‖ ≤ C
  have : Integrable fun y => bg n (x - y) * k y := (integrableOn_iff_integrable_of_support_subset ((support_mul_subset_left _ _).trans (subset_tsupport _))).1 <|
    Integrable.bdd_mul (h.integrableOn_isCompact c) ((bg_nb n).m.comp (by fun_prop)).aestronglyMeasurable (.of_forall fun _ => b _)
  simpa using this.comp_sub_left x
lemma ph_le (n) {k} (h : Integrable k) (p : ∀ r, 0 ≤ k r) (x) : ph n k x ≤ AA⁻¹ * ∫ r, k r := by
  rw [← integral_sub_left_eq_self k _ x, ← integral_const_mul]
  --> ⊢ ph n k x ≤ ∫ (a : Space), AA⁻¹ * k (x - a) ∂volume
  refine integral_mono (ph_int n h.locallyIntegrable x) ((h.comp_sub_left x).const_mul _) fun y => mul_le_mul_of_nonneg_right ?_ (p _)
  --> y : Space  ⊢ bg n y ≤ AA⁻¹
  unfold bg; /-> ⊢ (if fl y ∈ bx n then AA⁻¹ else 0) ≤ AA⁻¹ -/ split_ifs <;> simp [AA_pos.le]
lemma ph_split (n x) {a : ℝ} (h : 0 < a) : ph n (kI (.Ioi 0)) x = ph n (kI (.Ioc 0 a)) x + ph n (kI (.Ioi a)) x := by
  unfold ph; rw [← integral_add (ph_int n (kI_cont _ _).locallyIntegrable x) (ph_int n (kI_L1 h).locallyIntegrable x)]
  --> ⊢ ∫ (y : Space), bg n y * kI (Set.Ioi 0) (x - y) = ∫ (a_1 : Space), bg n a_1 * kI (Set.Ioc 0 a) (x - a_1) + bg n a_1 * kI (Set.Ioi a) (x - a_1)
  exact integral_congr_ae ((volume.ae_ne x).mono fun y e => by simp only [kI_split h.le (sub_ne_zero.2 e.symm), mul_add])
lemma coulomb_eq {N} (n) (x : Fin N → Space) : coulomb n x = 1 / 2 * ∑ i, ∑ j ∈ univ.erase i, kI (.Ioi 0) (x i - x j) - ∑ i, ph n (kI (.Ioi 0)) (x i) + J (bg n) (bg n) (kI (.Ioi 0)) / 2 := by
  have e (r) : background n r = ph n (kI (.Ioi 0)) r := by simp only [background, ph, ← bg_int, kI_zero]
  rw [coulomb, bg_int, J_it (bg_nb n) (bg_nb n) kI_loc]; simp only [e, kI_zero]; congr 2
  --> ⊢ ∑ x_1, ∑ x_2 < x_1, kI (Set.Ioi 0) (x x_1 - x x_2) = …
  have (i : Fin N) : univ.erase i = (Iio i).disjUnion (Ioi i) (disjoint_Ioi_Iio i).symm := by ext; /-> ⊢ a✝ ∈ univ.erase i ↔ a✝ ∈ (Iio i).disjUnion (Ioi i) ⋯ -/ simp
  simp only [this, sum_disjUnion, sum_add_distrib]
  --> ⊢ … = 1 / 2 * (∑ x_1, ∑ x_2 < x_1, kI (Set.Ioi 0) (x x_1 - x x_2) + ∑ x_1, ∑ x_2 > x_1, kI (Set.Ioi 0) (x x_1 - x x_2))
  rw [sum_comm' (t := fun i => Ioi i) (t' := univ) (s' := fun i => Iio i) (by simp)]
  --> ⊢ … = 1 / 2 * (… + ∑ y, ∑ x_1 < y, kI (Set.Ioi 0) (x x_1 - x y))
  conv_rhs => enter [2, 2, 2, i, 2, j]; rw [kI_sym]
  --> ⊢ … = 1 / 2 * (… + ∑ i, ∑ j < i, kI (Set.Ioi 0) (x i - x j))
  ring
def av (n : ℕ) (d : ℤ × ℤ → ℝ) := (∑ a ∈ bx n, ∑ b ∈ bx n, d (a - b)) / n ^ 2
lemma av_le {d : ℤ × ℤ → ℝ} {C : ℝ} (h : ∀ s, ∑ R ∈ s, d R ≤ C) (n) : av n d ≤ C := by
  refine div_le_of_le_mul₀ (by positivity) (by simpa using h ∅) ((sum_le_sum (g := fun _ => C) fun a _ => ?_).trans (by simp [bx_card, mul_comm]))
  --> a : ℤ × ℤ;  x✝ : a ∈ bx n  ⊢ ∑ b ∈ bx n, d (a - b) ≤ C
  simpa using h ((bx n).map ⟨(a - ·), sub_right_injective⟩)
lemma av_lim {d : ℤ × ℤ → ℝ} {s} (h : HasSum d s) : Tendsto (av · d) atTop (𝓝 s) := by
  let w (n : ℕ) (R : ℤ) : ℝ := (∑ a ∈ Ico (0:ℤ) n, if a - R ∈ Ico (0:ℤ) n then 1 else 0) / n
  have we (n : ℕ) (R : ℤ) : w n R = (n - R.natAbs : ℕ) / n := by
    simp only [w, sum_boole]; congr 2
    --> ⊢ #({x ∈ Ico 0 ↑n | x - R ∈ Ico 0 ↑n}) = n - R.natAbs
    rw [show (Ico (0:ℤ) n).filter (· - R ∈ Ico (0:ℤ) n) = Ico (max 0 R) (min n (n + R)) by ext; simp only [mem_filter, mem_Ico]; omega, Int.card_Ico]; /-> ⊢ (min (↑n) (↑n + R) - max 0 R).toNat = n - R.natAbs -/ omega
  have wb (n R) : ‖w n R‖ ≤ 1 := by rw [we, norm_of_nonneg (by positivity)]; /-> ⊢ ↑(n - R.natAbs) / ↑n ≤ 1 -/ exact div_le_one_of_le₀ (by simp) (by simp)
  have wl (R : ℤ) : Tendsto (w · R) atTop (𝓝 (1 - 0)) := ((tendsto_const_div_atTop_nhds_zero_nat (R.natAbs : ℝ)).const_sub 1).congr' <| by
    --> R : ℤ  ⊢ (fun x => 1 - ↑R.natAbs / ↑x) =ᶠ[atTop] fun x => w x R
    filter_upwards [eventually_gt_atTop R.natAbs] with n h
    --> n : ℕ;  h : R.natAbs < n  ⊢ 1 - ↑R.natAbs / ↑n = w n R
    rw [we, Nat.cast_sub h.le, sub_div, div_self (Nat.cast_ne_zero.2 (by omega))]
  convert tendsto_tsum_of_dominated_convergence h.summable.norm (fun R => ((wl R.1).mul (wl R.2)).mul_const (d R)) (.of_forall fun n R => by
    --> n : ℕ;  R : ℤ × ℤ  ⊢ ‖w n R.1 * w n R.2 * d R‖ ≤ ‖d R‖
    rw [norm_mul, norm_mul]; grw [wb, wb]; simp) using 2 with n
  swap; /-> ⊢ s = ∑' (k : ℤ × ℤ), (1 - 0) * (1 - 0) * d k -/ simp [h.tsum_eq]
  --> n : ℕ  ⊢ av n d = ∑' (k : ℤ × ℤ), w n k.1 * w n k.2 * d k
  have (a : ℤ × ℤ) : HasSum (fun R => if a - R ∈ bx n then d R else 0) (∑ b ∈ bx n, d (a - b)) := by
    rw [← (Equiv.subLeft a).hasSum_iff]; /-> ⊢ HasSum ((fun R => if a - R ∈ bx n then d R else 0) ∘ ⇑(Equiv.subLeft a)) (∑ b ∈ bx n, d (a - b)) -/ convert hasSum_sum_of_ne_finset_zero (s := bx n) (L := .unconditional _) _ using 1 <;> simp +contextual
  refine (((hasSum_sum fun a _ => this a).div_const _).congr_fun fun R => ?_).tsum_eq.symm
  --> R : ℤ × ℤ  ⊢ w n R.1 * w n R.2 * d R = (∑ i ∈ bx n, if i - R ∈ bx n then d R else 0) / ↑n ^ 2
  simp only [w, div_mul_div_comm, sum_mul_sum, bx, sum_product, mem_product]
  --> ⊢ (∑ i ∈ Ico 0 ↑n, ∑ j ∈ Ico 0 ↑n, (if i - R.1 ∈ Ico 0 ↑n then 1 else 0) * if j - R.2 ∈ Ico 0 ↑n then 1 else 0) / (↑n * ↑n) * d R = (∑ x ∈ Ico 0 ↑n, ∑ y ∈ Ico 0 ↑n, if ((x, y) - R).1 ∈ Ico 0 ↑n ∧ ((x, y) - R).2 ∈ Ico 0 ↑n then d R else 0) / ↑n ^ 2
  simp only [div_mul_eq_mul_div, sum_mul, sq, ite_and, ite_mul, one_mul, zero_mul]; /-> ⊢ (∑ x ∈ Ico 0 ↑n, ∑ x_1 ∈ Ico 0 ↑n, if x - R.1 ∈ Ico 0 ↑n then if x_1 - R.2 ∈ Ico 0 ↑n then d R else 0 else 0) / (↑n * ↑n) = (∑ x ∈ Ico 0 ↑n, ∑ x_1 ∈ Ico 0 ↑n, if ((x, x_1) - R).1 ∈ Ico 0 ↑n then if ((x, x_1) - R).2 ∈ Ico 0 ↑n then d R else 0 else 0) / (↑n * ↑n) -/ rfl
lemma J_pe {f g k} (hf : Nb f) (hg : Nb g) (hk : LocallyIntegrable k) (n) : J (Pe n f) (Pe n g) k / n ^ 2 = av n fun R => J f g fun r => k (r + La R) := by
  simp only [av, ← La_sub, ← J_tr]; simp only [J, Pe, sum_mul_sum]; simp only [sum_mul]
  --> ⊢ (∫ (p : Space × Space), ∑ x ∈ bx n, ∑ i ∈ bx n, f (p.1 - La x) * g (p.2 - La i) * k (p.1 - p.2)) / ↑n ^ 2 = (∑ x ∈ bx n, ∑ x_1 ∈ bx n, ∫ (p : Space × Space), f (p.1 - La x) * g (p.2 - La x_1) * k (p.1 - p.2)) / ↑n ^ 2
  have h (a b) := J_int (hf.tr a) (hg.tr b) hk
  --> h : ∀ (a b : Space), Integrable (fun p => f (p.1 - a) * g (p.2 - b) * k (p.1 - p.2)) volume
  rw [integral_finsetSum _ fun _ _ => integrable_finsetSum _ fun _ _ => h _ _]
  --> ⊢ (∑ i ∈ bx n, ∫ (a : Space × Space), ∑ i_1 ∈ bx n, f (a.1 - La i) * g (a.2 - La i_1) * k (a.1 - a.2)) / ↑n ^ 2 = …
  congr! 2; /-> x✝ : ℤ × ℤ;  a✝ : x✝ ∈ bx n  ⊢ ∫ (a : Space × Space), ∑ i ∈ bx n, f (a.1 - La x✝) * g (a.2 - La i) * k (a.1 - a.2) = ∑ x ∈ bx n, ∫ (p : Space × Space), f (p.1 - La x✝) * g (p.2 - La x) * k (p.1 - p.2) -/ exact integral_finsetSum _ fun _ _ => h _ _
lemma fibers {X ι : Type} [MeasureSpace X] [Countable ι] [MeasurableSpace ι] [MeasurableSingletonClass ι] {p : X → ι} (h : Measurable p) {f : X → ℝ} (hf : Integrable f) :
    HasSum (fun i => ∫ x in p ⁻¹' {i}, f x) (∫ x, f x) := by
  simpa [← Set.preimage_iUnion, Set.iUnion_of_singleton] using hasSum_integral_iUnion (fun i => h (measurableSet_singleton i)) (pairwise_disjoint_fiber p) hf.integrableOn
lemma J_lim {f k} (hf : Nb f) (hk : Integrable k) : Tendsto (fun n => J (Pe n f) (bg n) k / n ^ 2) atTop (𝓝 (AA⁻¹ * ((∫ r, f r) * ∫ r, k r))) := by
  have e := J_pe hf (bg_nb 1) hk.locallyIntegrable
  --> e : ∀ (n : ℕ), J (Pe n f) (Pe n (bg 1)) k / ↑n ^ 2 = av n fun R => J f (bg 1) fun r => k (r + La R)
  simp only [Pe_bg] at e; simp only [e]; apply av_lim
  --> e : ∀ (n : ℕ), J (Pe n f) (bg n) k / ↑n ^ 2 = av n fun R => J f (bg 1) fun r => k (r + La R)
  --> ⊢ HasSum (fun R => J f (bg 1) fun r => k (r + La R)) (AA⁻¹ * ((∫ (r : Space), f r) * ∫ (r : Space), k r))
  convert (fibers (p := fun p => -fl p.2) (fl_m.comp measurable_snd).neg (shear hf.i hk)).mul_left AA⁻¹ using 2 with R
  --> ⊢ instAddCommMonoid = CommRing.toNonUnitalCommRing.toNonUnitalNonAssocCommRing.toNonUnitalNonAssocSemiring.toAddCommMonoid
  · rfl
  --> R : ℤ × ℤ
  --> ⊢ (J f (bg 1) fun r => k (r + La R)) = AA⁻¹ * ∫ (x : Space × Space) in (fun p => -fl p.2) ⁻¹' {R}, f x.1 * k (x.1 - x.2)
  · have := J_tr f (bg 1) k 0 (La (-R))
    --> this : J (fun x => f (x - 0)) (fun x => bg 1 (x - La (-R))) k = J f (bg 1) fun r => k (r + (0 - La (-R)))
    rw [show 0 - La (-R) = La R by simp [La, add_comm]] at this
    --> this : J (fun x => f (x - 0)) (fun x => bg 1 (x - La (-R))) k = J f (bg 1) fun r => k (r + La R)
    rw [← this, ← integral_indicator (s := (fun p : Space × Space => -fl p.2) ⁻¹' {R}) ((fl_m.comp measurable_snd).neg (measurableSet_singleton _)), ← integral_const_mul, J]
    --> ⊢ ∫ (p : Space × Space), f (p.1 - 0) * bg 1 (p.2 - La (-R)) * k (p.1 - p.2) = ∫ (a : Space × Space), AA⁻¹ * ((fun p => -fl p.2) ⁻¹' {R}).indicator (fun x => f x.1 * k (x.1 - x.2)) a ∂volume
    congr 1; ext; simp [bg1, Set.indicator, neg_eq_iff_eq_neg]; /-> x✝ : Space × Space  ⊢ (if fl x✝.2 = -R then f x✝.1 * AA⁻¹ * k (x✝.1 - x✝.2) else 0) = if fl x✝.2 = -R then AA⁻¹ * (f x✝.1 * k (x✝.1 - x✝.2)) else 0 -/ ring_nf
  --> ⊢ (∫ (r : Space), f r) * ∫ (r : Space), k r = ∫ (x : Space × Space), f x.1 * k (x.1 - x.2)
  · rw [Measure.volume_eq_prod, integral_prod _ (shear hf.i hk)]; /-> ⊢ (∫ (r : Space), f r) * ∫ (r : Space), k r = ∫ (x : Space) (y : Space), f (x, y).1 * k ((x, y).1 - (x, y).2) -/ simp only [integral_const_mul, integral_sub_left_eq_self, integral_mul_const]

lemma bint {X : Type} [MeasurableSpace X] {μ : Measure X} [IsFiniteMeasure μ] {f : X → ℝ} (h : Measurable f) (b : ∀ x, |f x| ≤ 1) : Integrable f μ :=
  .of_bound h.aestronglyMeasurable 1 (.of_forall b)
def QQ (μ ν : Measure Space) (l : ℝ) (k : Space × Space → ℝ) := ∫ p, k p ∂μ.prod μ - 2 * l * ∫ p, k p ∂μ.prod ν + l ^ 2 * ∫ p, k p ∂ν.prod ν
lemma QQ_int (μ ν) [IsFiniteMeasure μ] [IsFiniteMeasure ν] (l) {X : Type} [MeasurableSpace X] (m : Measure X) [IsFiniteMeasure m] {k : X → Space × Space → ℝ}
    (h : Measurable (uncurry k)) (b : ∀ x p, |k x p| ≤ 1) (p : ∀ x, 0 ≤ QQ μ ν l (k x)) : 0 ≤ QQ μ ν l fun p => ∫ x, k x p ∂m := by
  have i (μ : Measure (Space × Space)) [IsFiniteMeasure μ] : Integrable (uncurry k) (m.prod μ) := bint h fun _ => b _ _
  have j (μ : Measure (Space × Space)) [IsFiniteMeasure μ] : Integrable (fun x => ∫ p, k x p ∂μ) m := (i μ).integral_prod_left
  refine (integral_nonneg (μ := m) p).trans_eq ?_
  --> ⊢ ∫ (x : X), QQ μ ν l (k x) ∂m = QQ μ ν l fun p => ∫ (x : X), k x p ∂m
  unfold QQ; rw [integral_add, integral_sub]
  --> ⊢ ∫ (a : X), ∫ (p : Space × Space), k a p ∂μ.prod μ ∂m - ∫ (a : X), 2 * l * ∫ (p : Space × Space), k a p ∂μ.prod ν ∂m + ∫ (a : X), l ^ 2 * ∫ (p : Space × Space), k a p ∂ν.prod ν ∂m = ∫ (p : Space × Space), (fun p => ∫ (x : X), k x p ∂m) p ∂μ.prod μ - 2 * l * ∫ (p : Space × Space), (fun p => ∫ (x : X), k x p ∂m) p ∂μ.prod ν + l ^ 2 * ∫ (p : Space × Space), (fun p => ∫ (x : X), k x p ∂m) p ∂ν.prod ν
  · simp only [integral_const_mul, integral_integral_swap (i _)]
  --> ⊢ Integrable (fun a => ∫ (p : Space × Space), k a p ∂μ.prod μ) m
  exacts [j _, (j _).const_mul _, (j _).sub ((j _).const_mul _), (j _).const_mul _]
open ProbabilityTheory in
lemma QQ_kI (μ ν) [IsFiniteMeasure μ] [IsFiniteMeasure ν] (l a b : ℝ) : 0 ≤ QQ μ ν l fun p => kI (.Ioc a b) (p.1 - p.2) := by
  suffices 0 ≤ 2 / √π * QQ μ ν l fun p => ∫ t in .Ioc a b, ga t (p.1 - p.2) by simp only [QQ, kI, integral_const_mul] at *; linarith
  refine mul_nonneg (by positivity) (QQ_int μ ν l _ (Continuous.measurable (by fun_prop)) (fun _ _ => by simp [ga]; positivity) fun t => ?_)
  --> t : ℝ  ⊢ 0 ≤ QQ μ ν l fun p => ga t (p.1 - p.2)
  have e (r) : ga t r = ∫ q, cos (inner ℝ q ((√2 * t) • r)) ∂stdGaussian Space := by
    have := congrArg RCLike.re (charFun_stdGaussian ((√2 * t) • r))
    --> this : RCLike.re (charFun (stdGaussian Space) ((√2 * t) • r)) = RCLike.re (Complex.exp (-↑‖(√2 * t) • r‖ ^ 2 / 2))
    rw [charFun_apply, ← integral_re (.of_bound (by fun_prop) 1 (by simp))] at this
    --> this : ∫ (x : Space), RCLike.re (Complex.exp (↑(inner ℝ x ((√2 * t) • r)) * Complex.I)) ∂stdGaussian Space = …
    simp only [RCLike.re_to_complex, Complex.exp_ofReal_mul_I_re] at this
    --> this : ∫ (x : Space), cos (inner ℝ x ((√2 * t) • r)) ∂stdGaussian Space = (Complex.exp (-↑‖(√2 * t) • r‖ ^ 2 / 2)).re
    rw [this]; norm_cast; simp [ga, norm_smul, mul_pow]; /-> ⊢ -(t ^ 2 * ‖r‖ ^ 2) = -(2 * t ^ 2 * ‖r‖ ^ 2) / 2 -/ ring
  simp only [e]
  --> ⊢ 0 ≤ QQ μ ν l fun p => ∫ (q : Space), cos (inner ℝ q ((√2 * t) • (p.1 - p.2))) ∂stdGaussian Space
  refine QQ_int μ ν l _ (Continuous.measurable (by fun_prop)) (fun _ _ => abs_cos_le_one _) fun q => ?_
  --> q : Space  ⊢ 0 ≤ QQ μ ν l fun p => cos (inner ℝ q ((√2 * t) • (p.1 - p.2)))
  have e (μ ν : Measure Space) [IsFiniteMeasure μ] [IsFiniteMeasure ν] (θ : Space → ℝ) (h : Measurable θ) : ∫ p, cos (θ p.1 - θ p.2) ∂μ.prod ν =
      (∫ x, cos (θ x) ∂μ) * ∫ x, cos (θ x) ∂ν + (∫ x, sin (θ x) ∂μ) * ∫ x, sin (θ x) ∂ν := by
    simp only [← integral_prod_mul, cos_sub]
    --> ⊢ ∫ (p : Space × Space), cos (θ p.1) * cos (θ p.2) + sin (θ p.1) * sin (θ p.2) ∂μ.prod ν = ∫ (z : Space × Space), cos (θ z.1) * cos (θ z.2) ∂μ.prod ν + ∫ (z : Space × Space), sin (θ z.1) * sin (θ z.2) ∂μ.prod ν
    apply integral_add <;> refine bint (by fun_prop) fun _ => ?_ <;> rw [abs_mul] <;> apply mul_le_one₀ <;> simp [abs_cos_le_one, abs_sin_le_one]
  simp only [QQ, smul_sub, inner_sub_right, e _ _ (fun r => inner ℝ q ((√2 * t) • r)) (by fun_prop)]
  have (a b c d : ℝ) : 0 ≤ a * a + b * b - 2 * l * (a * c + b * d) + l ^ 2 * (c * c + d * d) := by linarith [sq_nonneg (a - l * c), sq_nonneg (b - l * d)]
  apply this
lemma kI_le (a b : ℝ) (r) : ‖kI (.Ioc a b) r‖ ≤ 2 / √π * (1 * volume.real (.Ioc a b)) := by
  rw [kI, norm_mul, norm_of_nonneg (by positivity)]; gcongr
  --> ⊢ ‖∫ (t : ℝ) in Set.Ioc a b, ga t r‖ ≤ 1 * volume.real (Set.Ioc a b)
  exact norm_setIntegral_le_of_norm_le_const (by simp) fun _ _ => by simp [ga]; /-> x✝ : x✝¹ ∈ Set.Ioc a b  ⊢ 0 ≤ x✝¹ ^ 2 * ‖r‖ ^ 2 -/ positivity
lemma bg_pos (n r) : 0 ≤ bg n r := ite_nonneg (inv_pos.2 AA_pos).le le_rfl
lemma posdef {N} (n) (x : Fin N → Space) (l a b : ℝ) : 0 ≤ ∑ i, ∑ j, kI (.Ioc a b) (x i - x j) - 2 * l * ∑ i, ph n (kI (.Ioc a b)) (x i) + l ^ 2 * J (bg n) (bg n) (kI (.Ioc a b)) := by
  let ν := volume.withDensity fun r => .ofReal (bg n r)
  have : IsFiniteMeasure ν := isFiniteMeasure_withDensity_ofReal (bg_nb n).i.2
  have e1 (f : Space → ℝ) : ∫ r, f r ∂ν = ∫ r, bg n r * f r := by
    rw [integral_withDensity_eq_integral_toReal_smul (bg_nb n).m.ennreal_ofReal (by simp)]; /-> ⊢ ∫ (x : Space), (ENNReal.ofReal (bg n x)).toReal • f x ∂volume = ∫ (r : Space), bg n r * f r -/ simp [bg_pos]
  have e2 (f : Space → ℝ) : ∫ r, f r ∂(∑ i, .dirac (x i)) = ∑ i, f (x i) := by
    rw [integral_finsetSum_measure fun _ _ => integrable_dirac (by simp)]; /-> ⊢ ∑ i, ∫ (a : Space), f a ∂Measure.dirac (x i) = ∑ i, f (x i) -/ simp
  have e (μ ν : Measure Space) [IsFiniteMeasure μ] [IsFiniteMeasure ν] := integral_prod (μ := μ) (ν := ν) (fun p => kI (.Ioc a b) (p.1 - p.2))
    (.of_bound (Continuous.aestronglyMeasurable (by fun_prop)) _ (.of_forall fun _ => kI_le _ _ _))
  --> e : ∀ (μ ν : Measure Space) [IsFiniteMeasure μ] [IsFiniteMeasure ν], ∫ (z : Space × Space), kI (Set.Ioc a b) (z.1 - z.2) ∂μ.prod ν = ∫ (x : Space), ∫ (y : Space), kI (Set.Ioc a b) ((x, y).1 - (x, y).2) ∂ν ∂μ
  simpa only [QQ, e, e1, e2, ph, J_it (bg_nb n) (bg_nb n) (kI_cont a b).locallyIntegrable] using QQ_kI (∑ i, .dirac (x i)) ν l a b
def out (n : ℕ) (r : Space) : ℝ := if fl r ∈ bx n then 0 else 1
lemma ph_out (n) {s} (h : Integrable (kI s)) (x) : 2 * ph n (kI s) x ≤ (2 - out n x) * (AA⁻¹ * ∫ r, kI s r) := by
  unfold out; split_ifs with e
  --> e : fl x ∈ bx n  ⊢ 2 * ph n (kI s) x ≤ (2 - 0) * (AA⁻¹ * ∫ (r : Space), kI s r)
  · linarith [ph_le n h (kI_pos s) x]
  --> e : fl x ∉ bx n  ⊢ 2 * ph n (kI s) x ≤ (2 - 1) * (AA⁻¹ * ∫ (r : Space), kI s r)
  have i := ph_int n h.locallyIntegrable x
  --> i : Integrable (fun y => bg n y * kI s (x - y)) volume
  have := integral_mono (i.add (i.comp_sub_left (x + x))) ((h.comp_sub_left x).const_mul AA⁻¹) fun y => by
    --> y : Space
    --> ⊢ ((fun y => bg n y * kI s (x - y)) + fun t => bg n (x + x - t) * kI s (x - (x + x - t))) y ≤ AA⁻¹ * kI s (x - y)
    dsimp; rw [show x - (x + x - y) = y - x by abel, kI_sym s y, ← add_mul]
    --> ⊢ (bg n y + bg n (x + x - y)) * kI s (x - y) ≤ AA⁻¹ * kI s (x - y)
    refine mul_le_mul_of_nonneg_right ?_ (kI_pos _ _)
    --> ⊢ bg n y + bg n (x + x - y) ≤ AA⁻¹
    unfold bg; split_ifs with a b <;> try simp [AA_pos.le]; done
    --> a : fl y ∈ bx n;  b : fl (x + x - y) ∈ bx n  ⊢ AA⁻¹ + AA⁻¹ ≤ AA⁻¹
    refine (e ?_).elim
    --> ⊢ fl x ∈ bx n
    simp only [bx, fl, mem_product, mem_Ico, Int.floor_nonneg, Int.floor_lt, PiLp.sub_apply, PiLp.add_apply, sub_div, add_div] at a b ⊢
    --> a : (0 ≤ y.ofLp 0 / (10.85 * √3) - y.ofLp 1 / 32.55 ∧ y.ofLp 0 / (10.85 * √3) - y.ofLp 1 / 32.55 < ↑↑n) ∧ 0 ≤ y.ofLp 1 / 16.275 ∧ y.ofLp 1 / 16.275 < ↑↑n
    --> b : (0 ≤ x.ofLp 0 / (10.85 * √3) + x.ofLp 0 / (10.85 * √3) - y.ofLp 0 / (10.85 * √3) - (x.ofLp 1 / 32.55 + x.ofLp 1 / 32.55 - y.ofLp 1 / 32.55) ∧ x.ofLp 0 / (10.85 * √3) + x.ofLp 0 / (10.85 * √3) - y.ofLp 0 / (10.85 * √3) - (x.ofLp 1 / 32.55 + x.ofLp 1 / 32.55 - y.ofLp 1 / 32.55) < ↑↑n) ∧ 0 ≤ x.ofLp 1 / 16.275 + x.ofLp 1 / 16.275 - y.ofLp 1 / 16.275 ∧ x.ofLp 1 / 16.275 + x.ofLp 1 / 16.275 - y.ofLp 1 / 16.275 < ↑↑n
    --> ⊢ (0 ≤ x.ofLp 0 / (10.85 * √3) - x.ofLp 1 / 32.55 ∧ x.ofLp 0 / (10.85 * √3) - x.ofLp 1 / 32.55 < ↑↑n) ∧ 0 ≤ x.ofLp 1 / 16.275 ∧ x.ofLp 1 / 16.275 < ↑↑n
    refine ⟨⟨?_, ?_⟩, ?_, ?_⟩ <;> linarith [a.1.1, a.1.2, a.2.1, a.2.2, b.1.1, b.1.2, b.2.1, b.2.2]
  --> this : ∫ (x_1 : Space), ((fun y => bg n y * kI s (x - y)) + fun t => bg n (x + x - t) * kI s (x - (x + x - t))) x_1 ≤ ∫ (x_1 : Space), AA⁻¹ * kI s (x - x_1)
  rw [integral_add' i (i.comp_sub_left _), integral_sub_left_eq_self (fun y => bg n y * kI s (x - y)), integral_const_mul, integral_sub_left_eq_self] at this
  --> this : (∫ (a : Space), bg n a * kI s (x - a)) + ∫ (x_1 : Space), bg n x_1 * kI s (x - x_1) ∂volume ≤ AA⁻¹ * ∫ (x : Space), kI s x
  unfold ph; /-> ⊢ 2 * ∫ (y : Space), bg n y * kI s (x - y) ≤ (2 - 1) * (AA⁻¹ * ∫ (r : Space), kI s r) -/ linarith
theorem longrange {α C δ : ℝ} (hα : 0 < α) (hC : 0 < C) (hδ : 0 < δ) : ∀ᶠ n : ℕ in atTop, ∀ x : Fin (n ^ 2) → Space, (∀ i j, j ≠ i → x i - x j ≠ 0) →
    1 / 2 * ∑ i, ∑ j ∈ univ.erase i, kI (.Ioi α) (x i - x j) + C * ∑ i, out n (x i) - n ^ 2 * (2 / √π * (α + π / AA / α) / 2 + δ) ≤ coulomb n x := by
  have A := AA_pos
  --> A : 0 < AA
  obtain ⟨t, ⟨t2, t3⟩, (t1 : 0 < t)⟩ : ∃ t : ℝ, (2 * t < α ∧ C * (2 * C * AA * √π / π * t) < δ) ∧ t ∈ Set.Ioi 0 :=
    ((Eventually.and (ContinuousAt.eventually_lt (by fun_prop) (by fun_prop) (by simpa)) (ContinuousAt.eventually_lt (by fun_prop) (by fun_prop) (by simpa))).filter_mono
      (nhdsWithin_le_nhds (a := (0:ℝ)) (s := .Ioi 0))).and self_mem_nhdsWithin |>.exists
  have t4 : t ≤ 2 * t := by linarith
  have t5 := t1.trans_le t4
  --> t5 : 0 < 2 * t
  have ae : (fun r => kI (.Ioi t) r - kI (.Ioi (2 * t)) r) =ᵐ[volume] kI (.Ioc t (2 * t)) := (kI_ae t4).mono fun _ e => by simp [e]
  have i := ((kI_L1 t1).sub (kI_L1 t5)).congr ae
  --> i : Integrable (kI (Set.Ioc t (2 * t))) volume
  have m : 2 * C * AA * √π / π * t * (AA⁻¹ * ∫ r, kI (.Ioc t (2 * t)) r) = 2 * C := by
    rw [← integral_congr_ae ae, integral_sub (kI_L1 t1) (kI_L1 t5), kI_int t1, kI_int t5]; field_simp; /-> ⊢ 2 - 1 = 1 -/ ring
  generalize 2 * C * AA * √π / π * t = ε at *
  --> ε : ℝ;  t3 : C * ε < δ;  m : ε * (AA⁻¹ * ∫ (r : Space), kI (Set.Ioc t (2 * t)) r) = 2 * C
  have L := (J_lim (bg_nb 1) (kI_L1 hα)).add ((J_lim (bg_nb 1) i).const_mul (2 * ε - ε ^ 2))
  --> L : Tendsto (fun x => J (Pe x (bg 1)) (bg x) (kI (Set.Ioi α)) / ↑x ^ 2 + (2 * ε - ε ^ 2) * (J (Pe x (bg 1)) (bg x) (kI (Set.Ioc t (2 * t))) / ↑x ^ 2)) atTop (𝓝 (AA⁻¹ * ((∫ (r : Space), bg 1 r) * ∫ (r : Space), kI (Set.Ioi α) r) + (2 * ε - ε ^ 2) * (AA⁻¹ * ((∫ (r : Space), bg 1 r) * ∫ (r : Space), kI (Set.Ioc t (2 * t)) r))))
  simp only [Pe_bg, bg_one, one_mul, kI_int hα] at L
  --> L : Tendsto (fun x => J (bg x) (bg x) (kI (Set.Ioi α)) / ↑x ^ 2 + (2 * ε - ε ^ 2) * (J (bg x) (bg x) (kI (Set.Ioc t (2 * t))) / ↑x ^ 2)) atTop (𝓝 (AA⁻¹ * (2 / √π * (π / α)) + (2 * ε - ε ^ 2) * (AA⁻¹ * …)))
  filter_upwards [L.eventually_const_lt (u := AA⁻¹ * (2 / √π * (π / α)) + 4 * C - 2 * δ) (by linear_combination 2 * t3 - (2 - ε) * m), eventually_gt_atTop 0] with n h hn x hx
  --> n : ℕ
  --> h : AA⁻¹ * (2 / √π * (π / α)) + 4 * C - 2 * δ < J (bg n) (bg n) (kI (Set.Ioi α)) / ↑n ^ 2 + (2 * ε - ε ^ 2) * (J (bg n) (bg n) (kI (Set.Ioc t (2 * t))) / ↑n ^ 2)
  --> hn : 0 < n;  x : Fin (n ^ 2) → Space;  hx : ∀ (i j : Fin (n ^ 2)), j ≠ i → x i - x j ≠ 0
  rw [← mul_div_assoc (2 * ε - _), ← add_div, lt_div_iff₀ (by positivity)] at h
  --> h : (AA⁻¹ * (2 / √π * (π / α)) + 4 * C - 2 * δ) * ↑n ^ 2 < J (bg n) (bg n) (kI (Set.Ioi α)) + (2 * ε - ε ^ 2) * …
  have l (a b : ℝ) : LocallyIntegrable (kI (.Ioc a b)) := (kI_cont a b).locallyIntegrable
  let Q (k : Space → ℝ) := ∑ i, ∑ j, k (x i - x j) - 2 * ∑ i, ph n k (x i) + J (bg n) (bg n) k
  have q {a b c : ℝ} (h : a ≤ b) (k : b ≤ c) : Q (kI (.Ioc a c)) = Q (kI (.Ioc a b)) + Q (kI (.Ioc b c)) := by
    simp only [Q, funext (kI_add h k), J_add (bg_nb n) (bg_nb n) (l _ _) (l _ _), ph, mul_add, integral_add (ph_int n (l _ _) _) (ph_int n (l _ _) _), sum_add_distrib]; ring
  have q1 := q t1.le t4; have q2 := q t5.le t2.le
  --> q1 : Q (kI (Set.Ioc 0 (2 * t))) = Q (kI (Set.Ioc 0 t)) + Q (kI (Set.Ioc t (2 * t)))
  --> q2 : Q (kI (Set.Ioc 0 α)) = Q (kI (Set.Ioc 0 (2 * t))) + Q (kI (Set.Ioc (2 * t) α))
  have p1 := sum_le_sum fun j (_ : j ∈ univ) => ph_out n i (x j)
  --> p1 : ∑ i, 2 * ph n (kI (Set.Ioc t (2 * t))) (x i) ≤ ∑ i, (2 - out n (x i)) * (AA⁻¹ * ∫ (r : Space), kI (Set.Ioc t (2 * t)) r)
  have p2 := sum_le_sum fun j (_ : j ∈ univ) => ph_le n (kI_L1 hα) (kI_pos _) (x j)
  --> p2 : ∑ i, ph n (kI (Set.Ioi α)) (x i) ≤ ∑ i, AA⁻¹ * ∫ (r : Space), kI (Set.Ioi α) r
  have e (i) : ∑ j ∈ univ.erase i, kI (.Ioi 0) (x i - x j) = ∑ j, kI (.Ioc 0 α) (x i - x j) - 2 / √π * α + ∑ j ∈ univ.erase i, kI (.Ioi α) (x i - x j) := by
    rw [sum_congr rfl fun j hj => kI_split hα.le (hx i j (ne_of_mem_erase hj)), sum_add_distrib]; /-> ⊢ ∑ x_1 ∈ univ.erase i, kI (Set.Ioc 0 α) (x i - x x_1) + ∑ x_1 ∈ univ.erase i, kI (Set.Ioi α) (x i - x x_1) = … -/ simp [kI, ga, hα.le]
  have ep : 0 ≤ ε := (pos_of_mul_pos_left ((mul_pos two_pos hC).trans_eq m.symm) (mul_nonneg (inv_pos.2 A).le (integral_nonneg (kI_pos (.Ioc t (2 * t)))))).le
  simp only [Q, coulomb_eq, e, ph_split _ _ hα, J_split (bg_nb n) (bg_nb n) hα, sum_add_distrib, ← mul_sum, ← sum_mul, sum_sub_distrib, sum_const, card_univ, Fintype.card_fin, nsmul_eq_mul, Nat.cast_pow, kI_int hα] at q1 q2 p1 p2 ⊢
  --> q1 : ∑ i, ∑ j, kI (Set.Ioc 0 (2 * t)) (x i - x j) - 2 * ∑ i, ph n (kI (Set.Ioc 0 (2 * t))) (x i) + J (bg n) (bg n) (kI (Set.Ioc 0 (2 * t))) = ∑ i, ∑ j, kI (Set.Ioc 0 t) (x i - x j) - 2 * ∑ i, ph n (kI (Set.Ioc 0 t)) (x i) + J (bg n) (bg n) (kI (Set.Ioc 0 t)) + (∑ i, ∑ j, kI (Set.Ioc t (2 * t)) (x i - x j) - 2 * ∑ i, ph n (kI (Set.Ioc t (2 * t))) (x i) + J (bg n) (bg n) (kI (Set.Ioc t (2 * t))))
  --> q2 : ∑ i, ∑ j, kI (Set.Ioc 0 α) (x i - x j) - 2 * ∑ i, ph n (kI (Set.Ioc 0 α)) (x i) + J (bg n) (bg n) (kI (Set.Ioc 0 α)) = ∑ i, ∑ j, kI (Set.Ioc 0 (2 * t)) (x i - x j) - 2 * ∑ i, ph n (kI (Set.Ioc 0 (2 * t))) (x i) + J (bg n) (bg n) (kI (Set.Ioc 0 (2 * t))) + (∑ i, ∑ j, kI (Set.Ioc (2 * t) α) (x i - x j) - 2 * ∑ i, ph n (kI (Set.Ioc (2 * t) α)) (x i) + J (bg n) (bg n) (kI (Set.Ioc (2 * t) α)))
  --> p1 : 2 * ∑ i, ph n (kI (Set.Ioc t (2 * t))) (x i) ≤ (↑n ^ 2 * 2 - ∑ x_1, out n (x x_1)) * …
  --> p2 : ∑ i, ph n (kI (Set.Ioi α)) (x i) ≤ AA⁻¹ * (2 / √π * (↑n ^ 2 * (π / α)))
  --> ⊢ … ≤ 1 / 2 * (∑ x_1, ∑ j, kI (Set.Ioc 0 α) (x x_1 - x j) - 2 / √π * (↑n ^ 2 * α) + ∑ i, ∑ j ∈ univ.erase i, kI (Set.Ioi α) (x i - x j)) - (∑ x_1, ph n (kI (Set.Ioc 0 α)) (x x_1) + ∑ x_1, ph n (kI (Set.Ioi α)) (x x_1)) + (J (bg n) (bg n) (kI (Set.Ioc 0 α)) + J (bg n) (bg n) (kI (Set.Ioi α))) / 2
  have p1 := mul_le_mul_of_nonneg_left p1 ep
  --> p1 : ε * (2 * …) ≤ ε * ((↑n ^ 2 * 2 - ∑ x_1, out n (x x_1)) * …)
  rw [mul_left_comm ε (_ - _), m] at p1
  --> p1 : ε * (2 * ∑ i, ph n (kI (Set.Ioc t (2 * t))) (x i)) ≤ (↑n ^ 2 * 2 - ∑ x_1, out n (x x_1)) * (2 * C)
  linear_combination (posdef n x 1 0 t + posdef n x (1 - ε) t (2 * t) + posdef n x 1 (2 * t) α + p1 + 2 * p2 - q1 - q2 + h.le) / 2

variable {N : ℕ}
lemma int_perm (σ : Equiv.Perm (Fin N)) (f : (Fin N → Space) → ℝ) : ∫ x : Fin N → Space, f (x ∘ σ) = ∫ x, f x :=
  (volume_measurePreserving_piCongrLeft (fun _ => Space) σ).symm.integral_comp' f
lemma pairint {i j : Fin N} (h : j ≠ i) (F : Fin N → Space → ℝ) (hF : ∀ k, Nb (F k)) {k} (hk : LocallyIntegrable k) :
    Integrable (fun x : Fin N → Space => k (x i - x j) * ∏ l, F l (x l)) ∧
    ∫ x : Fin N → Space, k (x i - x j) * ∏ l, F l (x l) = J (F i) (F j) k * ∏ l ∈ {i, j}ᶜ, ∫ r, F l r := by
  let s : Finset (Fin N) := {i, j}ᶜ
  let e : Fin 2 ⊕ s ≃ Fin N := .ofBijective (Sum.elim ![i, j] Subtype.val) ⟨.sumElim (by simp [Injective, h, h.symm]) Subtype.val_injective (by simp [s]; grind), fun l => by simp [s]; /-> l : Fin N  ⊢ (i = l ∨ j = l) ∨ ¬l = i ∧ ¬l = j -/ grind⟩
  let E := (MeasurableEquiv.piCongrLeft (fun _ => Space) e).symm.trans <| (MeasurableEquiv.sumPiEquivProdPi _).trans (.prodCongr .finTwoArrow (.refl _))
  have m : MeasurePreserving E := (((volume_preserving_finTwoArrow Space).prod (.id volume)).comp (volume_measurePreserving_sumPiEquivProdPi fun _ => Space)).comp (volume_measurePreserving_piCongrLeft (fun _ => Space) e).symm
  let G (p : (Space × Space) × (s → Space)) := F i p.1.1 * F j p.1.2 * k (p.1.1 - p.1.2) * ∏ l : s, F l (p.2 l)
  have a (x : Fin N → Space) : k (x i - x j) * ∏ l, F l (x l) = G (E x) := by
    rw [← e.prod_comp, Fintype.prod_sum_type, Fin.prod_univ_two, ← mul_assoc, mul_comm (k _)]; /-> ⊢ F (e (Sum.inl 0)) (x (e (Sum.inl 0))) * F (e (Sum.inl 1)) (x (e (Sum.inl 1))) * k (x i - x j) * ∏ a₂, F (e (Sum.inr a₂)) (x (e (Sum.inr a₂))) = G (E x) -/ rfl
  simp only [a]
  --> ⊢ Integrable (fun x => G (E x)) volume ∧ ∫ (x : Fin N → Space), G (E x) = …
  refine ⟨m.integrable_comp_of_integrable (g := G) ((J_int (hF i) (hF j) hk).mul_prod (.fintype_prod fun l : s => (hF l).i)), ?_⟩
  --> ⊢ ∫ (x : Fin N → Space), G (E x) = J (F i) (F j) k * ∏ l ∈ {i, j}ᶜ, ∫ (r : Space), F l r
  rw [m.integral_comp', ← prod_coe_sort s, ← integral_fintype_prod_volume_eq_prod, J, ← integral_prod_mul]; /-> ⊢ ∫ (y : (Space × Space) × (↥s → Space)), G y ∂volume = ∫ (z : (Space × Space) × (↥s → Space)), F i z.1.1 * F j z.1.2 * k (z.1.1 - z.1.2) * ∏ i, F (↑i) (z.2 i) ∂volume.prod volume -/ rfl
lemma pair_loc {i j : Fin N} (h : j ≠ i) : LocallyIntegrable fun x : Fin N → Space => kI (.Ioi 0) (x i - x j) := fun y => by
  --> ⊢ IntegrableAtFilter (fun x => kI (Set.Ioi 0) (x i - x j)) (𝓝 y) volume
  choose f h1 _ h2 _ using fun l => exists_continuous_one_zero_of_isCompact (isCompact_closedBall (y l) 1) isClosed_empty (by simp)
  --> f : Fin N → C(Space, ℝ);  h1 : ∀ (l : Fin N), Set.EqOn (⇑(f l)) 1 (Metric.closedBall (y l) 1)
  --> h✝ : ∀ (l : Fin N), Set.EqOn (⇑(f l)) 0 ∅;  h2 : ∀ (l : Fin N), HasCompactSupport ⇑(f l)
  --> a✝ : ∀ (l : Fin N) (x : Space), (f l) x ∈ Set.Icc 0 1
  refine ⟨_, Metric.closedBall_mem_nhds y one_pos, (pairint h (f ·) (fun l => .of (f l).2 (h2 l)) kI_loc).1.integrableOn.congr_fun (fun x hx => ?_) measurableSet_closedBall⟩
  --> x : Fin N → Space;  hx : x ∈ Metric.closedBall y 1
  --> ⊢ (fun x => kI (Set.Ioi 0) (x i - x j) * ∏ l, (f l) (x l)) x = kI (Set.Ioi 0) (x i - x j)
  dsimp only; /-> ⊢ kI (Set.Ioi 0) (x i - x j) * ∏ l, (f l) (x l) = kI (Set.Ioi 0) (x i - x j) -/ rw [prod_eq_one fun l _ => h1 l ((dist_le_pi_dist x y l).trans hx), mul_one]
lemma ph_bdd (n) : Measurable (ph n (kI (.Ioi 0))) ∧ ∃ C, ∀ x, ‖ph n (kI (.Ioi 0)) x‖ ≤ C := by
  have := (bg_nb n).m
  --> this : Measurable (bg n)
  refine ⟨(StronglyMeasurable.integral_prod_right (Measurable.stronglyMeasurable ?_)).measurable, (∫ y, ‖bg n y‖ * (2 / √π * (1 * volume.real (.Ioc (0:ℝ) 1)))) + AA⁻¹ * ∫ r, kI (.Ioi 1) r, fun x => ?_⟩
  --> ⊢ Measurable (uncurry fun x y => bg n y * kI (Set.Ioi 0) (x - y))
  · simp only [← kI_zero]; /-> ⊢ Measurable (uncurry fun x y => bg n y * (1 / ‖x - y‖)) -/ fun_prop
  --> x : Space
  --> ⊢ ‖ph n (kI (Set.Ioi 0)) x‖ ≤ (∫ (y : Space), ‖bg n y‖ * (2 / √π * (1 * volume.real (Set.Ioc 0 1)))) + AA⁻¹ * ∫ (r : Space), kI (Set.Ioi 1) r
  rw [ph_split n x one_pos]
  --> ⊢ ‖ph n (kI (Set.Ioc 0 1)) x + ph n (kI (Set.Ioi 1)) x‖ ≤ …
  refine norm_add_le_of_le (norm_integral_le_of_norm_le ((bg_nb n).i.norm.mul_const _) (.of_forall fun _ => norm_mul_le_of_le le_rfl (kI_le _ _ _))) ?_
  --> ⊢ ‖ph n (kI (Set.Ioi 1)) x‖ ≤ AA⁻¹ * ∫ (r : Space), kI (Set.Ioi 1) r
  exact (norm_of_nonneg (integral_nonneg fun _ => mul_nonneg (bg_pos _ _) (kI_pos _ _))).trans_le (ph_le n (kI_L1 one_pos) (kI_pos _) x)
lemma ph_loc (n) (i : Fin N) : LocallyIntegrable fun x : Fin N → Space => ph n (kI (.Ioi 0)) (x i) := by
  obtain ⟨m, C, b⟩ := ph_bdd n
  --> m : Measurable (ph n (kI (Set.Ioi 0)));  C : ℝ;  b : ∀ (x : Space), ‖ph n (kI (Set.Ioi 0)) x‖ ≤ C
  exact (memLp_top_of_bound (m.comp (measurable_pi_apply i)).aestronglyMeasurable C (.of_forall fun _ => b _)).locallyIntegrable le_top
@[fun_prop] lemma moire_cont : Continuous moire := by unfold moire wave; /-> ⊢ Continuous fun r => -2 * 394e-4 * (cos (4 * π / (10.85 * √3) * r.ofLp 0 + π / 4) + cos (4 * π / (10.85 * √3) * ((√3 * r.ofLp 1 - r.ofLp 0) / 2) + π / 4) + cos (4 * π / (10.85 * √3) * ((-√3 * r.ofLp 1 - r.ofLp 0) / 2) + π / 4)) -/ fun_prop
lemma V_loc (n) : LocallyIntegrable fun x : Fin N → Space => coulomb n x + ∑ i, moire (x i) := by
  simp only [coulomb_eq]
  --> ⊢ LocallyIntegrable (fun x => 1 / 2 * ∑ i, ∑ j ∈ univ.erase i, kI (Set.Ioi 0) (x i - x j) - ∑ i, ph n (kI (Set.Ioi 0)) (x i) + J (bg n) (bg n) (kI (Set.Ioi 0)) / 2 + ∑ i, moire (x i)) volume
  have a := (locallyIntegrable_finsetSum univ fun (i : Fin N) _ => locallyIntegrable_finsetSum (univ.erase i) fun j h => pair_loc (ne_of_mem_erase h)).smul (1 / 2 : ℝ)
  --> a : LocallyIntegrable ((1 / 2) • fun a => ∑ i, ∑ i_1 ∈ univ.erase i, kI (Set.Ioi 0) (a i - a i_1)) volume
  have b := locallyIntegrable_finsetSum univ fun (i : Fin N) _ => ph_loc n i
  --> b : LocallyIntegrable (fun a => ∑ i, ph n (kI (Set.Ioi 0)) (a i)) volume
  have c : Continuous fun x : Fin N → Space => ∑ i, moire (x i) := by fun_prop
  have d := ((a.sub b).add (locallyIntegrable_const (J (bg n) (bg n) (kI (.Ioi 0)) / 2))).add c.locallyIntegrable
  --> d : LocallyIntegrable (((((1 / 2) • fun a => ∑ i, ∑ i_1 ∈ univ.erase i, kI (Set.Ioi 0) (a i - a i_1)) - fun a => ∑ i, ph n (kI (Set.Ioi 0)) (a i)) + fun x => J (bg n) (bg n) (kI (Set.Ioi 0)) / 2) + fun x => ∑ i, moire (x i)) volume
  exact d
lemma loc_sq {V ψ : (Fin N → Space) → ℝ} (h : LocallyIntegrable V) (c : Continuous ψ) (s : HasCompactSupport ψ) : Integrable fun x => V x * ψ x ^ 2 :=
  h.integrable_smul_right_of_hasCompactSupport (c.pow 2) (s.comp_left (g := (· ^ 2)) (by simp))
lemma int_sq {ψ : (Fin N → Space) → ℝ} (c : Continuous ψ) (s : HasCompactSupport ψ) : Integrable fun x => ψ x ^ 2 := by
  simpa using loc_sq (locallyIntegrable_const 1) c s
lemma int_d {ψ : (Fin N → Space) → ℝ} (c : ContDiff ℝ 1 ψ) (s : HasCompactSupport ψ) (v) : Integrable fun x => fderiv ℝ ψ x v ^ 2 :=
  int_sq ((c.continuous_fderiv (by simp)).clm_apply continuous_const) (s.fderiv_apply ℝ v)
lemma kin_eq {ψ : (Fin N → Space) → ℝ} (c : ContDiff ℝ 1 ψ) (s : HasCompactSupport ψ) : kinetic ψ = 1 / 2 * ∑ i, ∑ k, ∫ x, fderiv ℝ ψ x (Pi.single i (EuclideanSpace.single k 1)) ^ 2 := by
  rw [kinetic, integral_finsetSum _ fun _ _ => integrable_finsetSum _ fun _ _ => int_d c s _]
  --> ⊢ 1 / 2 * ∑ i, ∫ (a : Fin N → Space), ∑ i_1, (fderiv ℝ ψ a) (Pi.single i (EuclideanSpace.single i_1 1)) ^ 2 = …
  congr! 2; /-> x✝ : Fin N;  a✝ : x✝ ∈ univ  ⊢ ∫ (a : Fin N → Space), ∑ i, (fderiv ℝ ψ a) (Pi.single x✝ (EuclideanSpace.single i 1)) ^ 2 = ∑ k, ∫ (x : Fin N → Space), (fderiv ℝ ψ x) (Pi.single x✝ (EuclideanSpace.single k 1)) ^ 2 -/ exact integral_finsetSum _ fun _ _ => int_d c s _
structure Cv (F : ℕ → (Fin N → Space) → ℝ) (f : (Fin N → Space) → ℝ) : Prop where
  m : ∀ K, Measurable (F K)
  b : ∃ C, ∀ K x, ‖F K x‖ ≤ C
  z : ∃ R, ∀ K x, R ≤ ‖x‖ → F K x = 0
  t : ∀ x, Tendsto (F · x) atTop (𝓝 (f x))
def IL (F : ℕ → (Fin N → Space) → ℝ) (v : ℝ) := (∀ K, Integrable (F K)) ∧ Tendsto (fun K => ∫ x, F K x) atTop (𝓝 v)
lemma IL.add {F G v w} (a : @IL N F v) (b : IL G w) : IL (fun K x => F K x + G K x) (v + w) :=
  ⟨fun K => (a.1 K).add (b.1 K), (a.2.add b.2).congr fun K => (integral_add (a.1 K) (b.1 K)).symm⟩
lemma IL.sum {α : Type} (s : Finset α) {F : α → _} {v : α → ℝ} (a : ∀ i, @IL N (F i) (v i)) : IL (fun K x => ∑ i ∈ s, F i K x) (∑ i ∈ s, v i) :=
  ⟨fun K => integrable_finsetSum _ fun i _ => (a i).1 K, (tendsto_finsetSum s fun i _ => (a i).2).congr fun K => (integral_finsetSum _ fun i _ => (a i).1 K).symm⟩
lemma Cv.lim {F f V} (h : @Cv N F f) (l : LocallyIntegrable V) : IL (fun K x => V x * F K x ^ 2) (∫ x, V x * f x ^ 2) := by
  obtain ⟨m, ⟨C, b⟩, ⟨R, z⟩, t⟩ := h
  --> m : ∀ (K : ℕ), Measurable (F K)
  --> t : ∀ (x : Fin N → Space), Tendsto (fun x_1 => F x_1 x) atTop (𝓝 (f x));  C : ℝ
  --> b : ∀ (K : ℕ) (x : Fin N → Space), ‖F K x‖ ≤ C;  R : ℝ
  --> z : ∀ (K : ℕ) (x : Fin N → Space), R ≤ ‖x‖ → F K x = 0
  have i := IntegrableOn.integrable_indicator ((l.integrableOn_isCompact (isCompact_closedBall 0 R)).norm.mul_const (C ^ 2)) measurableSet_closedBall
  --> i : Integrable ((Metric.closedBall 0 R).indicator fun x => ‖V x‖ * C ^ 2) volume
  have m (K : ℕ) : AEStronglyMeasurable fun x => V x * F K x ^ 2 := l.aestronglyMeasurable.mul ((m K).aestronglyMeasurable.pow 2)
  have k (K : ℕ) : ∀ᵐ x, ‖V x * F K x ^ 2‖ ≤ (Metric.closedBall 0 R).indicator (fun x => ‖V x‖ * C ^ 2) x := .of_forall fun x => by
    --> K : ℕ;  x : Fin N → Space
    --> ⊢ ‖V x * F K x ^ 2‖ ≤ (Metric.closedBall 0 R).indicator (fun x => ‖V x‖ * C ^ 2) x
    rcases le_or_gt ‖x‖ R with e | e
    --> e : ‖x‖ ≤ R
    · rw [Set.indicator_of_mem (by simpa)]; /-> ⊢ ‖V x * F K x ^ 2‖ ≤ ‖V x‖ * C ^ 2 -/ grw [norm_mul, norm_pow, b]
    --> e : R < ‖x‖
    · simp [e, z K x e.le]
  exact ⟨fun K => i.mono' (m K) (k K), tendsto_integral_of_dominated_convergence _ m i k (.of_forall fun x => ((t x).pow 2).const_mul _)⟩
end CB
end
end PartE

/-! ## From the continuum to the lattice: the lower bound -/
section PartF
set_option maxRecDepth 10000
noncomputable section
open Finset Function Real MeasureTheory Filter Topology Numerics LB
namespace CB
abbrev u01 : Measure ℝ := volume.restrict (.Ioo 0 1)
instance : IsProbabilityMeasure u01 := ⟨by simp⟩
lemma u01_eq (f : ℝ → ℝ) : ∫ s, f s ∂u01 = ∫ s in (0:ℝ)..1, f s := by rw [intervalIntegral.integral_of_le zero_le_one, integral_Ioc_eq_integral_Ioo]
def Av (f : ℝ → ℝ) (v : ℝ) := ∃ g, Integrable g u01 ∧ ∫ s, g s ∂u01 = 0 ∧ ∀ s ∈ Set.Ioo (0:ℝ) 1, f s ≤ v + g s
lemma Av.add {f g v w} : Av f v → Av g w → Av (fun s => f s + g s) (v + w) := fun ⟨_, a, b, c⟩ ⟨_, d, e, k⟩ =>
  ⟨_, a.add d, by rw [integral_add' a d, b, e, add_zero], fun s h => by dsimp; /-> ⊢ f s + g s ≤ v + w + (w✝¹ s + w✝ s) -/ linarith [c s h, k s h]⟩
lemma Av.mul {f v} {k : ℝ} (h : 0 ≤ k) : Av f v → Av (fun s => k * f s) (k * v) := fun ⟨_, a, b, c⟩ =>
  ⟨_, a.const_mul k, by rw [integral_const_mul, b, mul_zero], fun s m => by linarith [mul_le_mul_of_nonneg_left (c s m) h]⟩
lemma Av.of {f : ℝ → ℝ} {v} (h : ∀ s ∈ Set.Ioo (0:ℝ) 1, f s ≤ v) : Av f v := ⟨0, by simp, by simp, by simpa using h⟩
lemma Av.sum {α : Type} {I : Finset α} {f : α → ℝ → ℝ} {v : α → ℝ} (h : ∀ i ∈ I, Av (f i) (v i)) : Av (fun s => ∑ i ∈ I, f i s) (∑ i ∈ I, v i) := by
  induction I using Finset.cons_induction with
  --> h : ∀ i ∈ ∅, Av (f i) (v i)  ⊢ Av (fun s => ∑ i ∈ ∅, f i s) (∑ i ∈ ∅, v i)
  | empty => exact .of (by simp)
  --> a : α;  h✝ : a ∉ I;  ih : (∀ i ∈ I, Av (f i) (v i)) → Av (fun s => ∑ i ∈ I, f i s) (∑ i ∈ I, v i)
  --> h : ∀ i ∈ cons a I h✝, Av (f i) (v i)
  --> ⊢ Av (fun s => ∑ i ∈ cons a I h✝, f i s) (∑ i ∈ cons a I h✝, v i)
  | cons a I _ ih => simp only [sum_cons]; rw [forall_mem_cons] at h; /-> h : Av (f a) (v a) ∧ ∀ x ∈ I, Av (f x) (v x)  ⊢ Av (fun s => f a s + ∑ i ∈ I, f i s) (v a + ∑ i ∈ I, v i) -/ exact h.1.add (ih h.2)
lemma Av.mono {f g : ℝ → ℝ} {v w} (a : Av f v) (h : ∀ s ∈ Set.Ioo (0:ℝ) 1, g s - w ≤ f s - v) : Av g w :=
  a.imp fun _ ⟨a, b, c⟩ => ⟨a, b, fun s m => by linarith [h s m, c s m]⟩
def er (x s : ℝ) := ⌊x + s⌋ - x
lemma er_b (x s) : s - 1 < er x s ∧ er x s ≤ s := by unfold er; /-> ⊢ s - 1 < ↑⌊x + s⌋ - x ∧ ↑⌊x + s⌋ - x ≤ s -/ constructor <;> linarith [Int.floor_le (x + s), Int.lt_floor_add_one (x + s)]
lemma av_er (k x : ℝ) : Av (fun s => k * er x s) 0 := by
  have i : Integrable (fun s => Int.fract (x + s)) u01 := bint (by fun_prop) fun _ => by rw [Int.abs_fract]; /-> ⊢ Int.fract (x + x✝) ≤ 1 -/ exact (Int.fract_lt_one _).le
  have j : Integrable (fun s => Int.fract s) u01 := bint (by fun_prop) fun _ => by rw [Int.abs_fract]; /-> ⊢ Int.fract x✝ ≤ 1 -/ exact (Int.fract_lt_one _).le
  refine ⟨_, (j.sub i).const_mul k, ?_, fun s h => ?_⟩
  --> ⊢ ∫ (s : ℝ), k * ((fun s => Int.fract s) - fun s => Int.fract (x + s)) s ∂u01 = 0
  · rw [integral_const_mul, integral_sub' j i, u01_eq, u01_eq, intervalIntegral.integral_comp_add_left, add_zero, (Int.fract_periodic ℝ).intervalIntegral_add_eq x 0]; /-> ⊢ k * ((∫ (s : ℝ) in 0..1, Int.fract s) - ∫ (x : ℝ) in 0..0 + 1, Int.fract x) = 0 -/ simp
  --> s : ℝ;  h : s ∈ Set.Ioo 0 1
  --> ⊢ (fun s => k * er x s) s ≤ 0 + k * ((fun s => Int.fract s) - fun s => Int.fract (x + s)) s
  · dsimp; rw [Int.fract_eq_self.2 ⟨h.1.le, h.2⟩, Int.fract, er]; /-> ⊢ k * (↑⌊x + s⌋ - x) ≤ 0 + k * (s - (x + s - ↑⌊x + s⌋)) -/ linarith
lemma av_er2 (k l x y : ℝ) : Av (fun s => k * er x s + l * er y s) 0 := by simpa using (av_er k x).add (av_er l y)
lemma av_cos (n : ℝ → ℤ) (x : ℝ) (h : ∀ s ∈ Set.Ioo (0:ℝ) 1, -1 < n s - x ∧ n s - x < 1) (a : ∀ k, Av (fun s => k * (n s - x)) 0) :
    Av (fun s => -cos (π / 112 * n s + π / 4)) (0.000104 - cos (π / 112 * x + π / 4)) := by
  refine (a (sin (π / 112 * x + π / 4) * (π / 112) + (π / 112) ^ 2 * (1 / 2 + ⌊x⌋ - x))).mono fun s hs => ?_
  --> s : ℝ;  hs : s ∈ Set.Ioo 0 1
  --> ⊢ -cos (π / 112 * ↑(n s) + π / 4) - … ≤ (sin (π / 112 * x + π / 4) * (π / 112) + (π / 112) ^ 2 * (1 / 2 + ↑⌊x⌋ - x)) * (↑(n s) - x) - 0
  obtain ⟨h1, h2⟩ := h s hs
  --> h1 : -1 < ↑(n s) - x;  h2 : ↑(n s) - x < 1
  have k1 : ⌊x⌋ < n s + 1 := Int.floor_lt.2 (by push_cast; /-> ⊢ x < ↑(n s) + 1 -/ linarith)
  have k2 : n s - 1 ≤ ⌊x⌋ := Int.le_floor.2 (by push_cast; /-> ⊢ ↑(n s) - 1 ≤ x -/ linarith)
  have k : (n s - ⌊x⌋ : ℝ) * (n s - ⌊x⌋ - 1) = 0 := by norm_cast; rw [mul_eq_zero]; /-> ⊢ n s - ⌊x⌋ = 0 ∨ n s - ⌊x⌋ - 1 = 0 -/ omega
  rw [show π / 112 * n s + π / 4 = (π / 112 * x + π / 4) + π / 112 * (n s - x) by ring]
  --> ⊢ -cos (π / 112 * x + π / 4 + π / 112 * (↑(n s) - x)) - … ≤ …
  generalize π / 112 * x + π / 4 = a
  --> a : ℝ
  --> ⊢ -cos (a + π / 112 * (↑(n s) - x)) - (104e-6 - cos a) ≤ (sin a * (π / 112) + (π / 112) ^ 2 * (1 / 2 + ↑⌊x⌋ - x)) * (↑(n s) - x) - 0
  have p : π / 112 ≤ 0.02805 := by linarith [pi_lt_d4]
  have p2 := pow_le_pow_left₀ (by positivity) p 2
  --> p2 : (π / 112) ^ 2 ≤ 2805e-5 ^ 2
  set e := π / 112 * (n s - x) with he
  --> ⊢ -cos (a + e) - (104e-6 - cos a) ≤ (sin a * (π / 112) + (π / 112) ^ 2 * (1 / 2 + ↑⌊x⌋ - x)) * (↑(n s) - x) - 0
  have b : |e| ≤ 0.02805 := by rw [he, abs_mul, abs_of_pos (by positivity)]; /-> ⊢ π / 112 * |↑(n s) - x| ≤ 2805e-5 -/ grw [p, abs_le.2 ⟨h1.le, h2.le⟩, mul_one]
  have c : sin a * (sin e - e) ≤ 0.000005 := by
    refine (le_abs_self _).trans ?_
    --> ⊢ |sin a * (sin e - e)| ≤ 5e-6
    rw [abs_mul, show sin e - e = (sin e - (e - e ^ 3 / 6)) - e ^ 3 / 6 by ring]
    --> ⊢ |sin a| * |sin e - (e - e ^ 3 / 6) - e ^ 3 / 6| ≤ 5e-6
    grw [abs_sin_le_one, abs_sub, sin_bound (by linarith), abs_div, abs_pow, b]; /-> ⊢ 1 * (2805e-5 ^ 5 / 100 + 2805e-5 ^ 3 / |6|) ≤ 5e-6 -/ norm_num
  have d := mul_nonneg (sub_nonneg.2 (cos_le_one a)) (sub_nonneg.2 (cos_le_one e))
  --> d : 0 ≤ (1 - cos a) * (1 - cos e)
  have f := one_sub_sq_div_two_le_cos (x := e)
  --> f : 1 - e ^ 2 / 2 ≤ cos e
  rw [cos_add]; simp only [e] at c d f ⊢
  --> c : sin a * (sin (π / 112 * (↑(n s) - x)) - π / 112 * (↑(n s) - x)) ≤ 5e-6
  --> d : 0 ≤ (1 - cos a) * (1 - cos (π / 112 * (↑(n s) - x)))
  --> f : 1 - (π / 112 * (↑(n s) - x)) ^ 2 / 2 ≤ cos (π / 112 * (↑(n s) - x))
  --> ⊢ -(cos a * cos (π / 112 * (↑(n s) - x)) - sin a * sin (π / 112 * (↑(n s) - x))) - (104e-6 - cos a) ≤ …
  linear_combination c + d + f + p2 / 8 + (π / 112) ^ 2 / 2 * k + sq_nonneg (π / 112 * (x - ⌊x⌋ - 1 / 2)) / 2
lemma hoef (a b : ℝ) : ∃ k : ℝ, ∀ u : ℝ, u ^ 2 ≤ b → exp (a + u) ≤ exp (a + b / 2) + k * u := by
  refine ⟨exp a * sinh √b / √b, fun u h => ?_⟩
  --> u : ℝ;  h : u ^ 2 ≤ b  ⊢ rexp (a + u) ≤ rexp (a + b / 2) + rexp a * sinh √b / √b * u
  have l := abs_le_sqrt h
  --> l : |u| ≤ √b
  have := exp_mul_le_cosh_add_mul_sinh (t := u / √b) (by rw [abs_div]; exact div_le_one_of_le₀ (l.trans (le_abs_self _)) (by simp)) √b
  --> this : rexp (u / √b * √b) ≤ cosh √b + u / √b * sinh √b
  rw [div_mul_cancel_of_imp fun e => by simpa [e] using l] at this
  --> this : rexp u ≤ cosh √b + u / √b * sinh √b
  grw [exp_add, exp_add, this, cosh_le_exp_half_sq, sq_sqrt ((sq_nonneg u).trans h)]; apply le_of_eq; /-> ⊢ rexp a * (rexp (b / 2) + u / √b * sinh √b) = rexp a * rexp (b / 2) + rexp a * sinh √b / √b * u -/ ring
def cu (r : Space) := 224 / 10.85 * (2 * √3 / 3 * r 0)
def cv (r : Space) := 224 / 10.85 * (√3 / 3 * r 0 - r 1)
def rd (s : ℝ) (r : Space) : Z2 := (⌊cu r + s⌋, -⌊cv r + s⌋)
def emb (a : Z2) : Space := !₂[10.85 / 224 * (√3 / 2 * a.1), 10.85 / 224 * (a.1 / 2 + a.2)]
lemma q3 : √3 ^ 2 = 3 := by simp
lemma emb_add (a b) : emb (a + b) = emb a + emb b := by ext i; /-> i : Fin 2  ⊢ (emb (a + b)).ofLp i = (emb a + emb b).ofLp i -/ fin_cases i <;> simp [emb] <;> ring
lemma emb_0 : emb 0 = 0 := by simpa using emb_add 0 0
lemma av_moire (r) : Av (fun s => Vm (rd s r).1 (rd s r).2 - lev) (moire r + (0.0000247 - lev)) := by
  have A := av_cos (fun s => (rd s r).1) (cu r) ?_ fun k => (av_er k (cu r)).mono ?_
  --> A : Av (fun s => -cos (π / 112 * ↑(rd s r).1 + π / 4)) (104e-6 - cos (π / 112 * cu r + π / 4))
  have B := av_cos (fun s => (rd s r).2) (-cv r) ?_ fun k => (av_er (-k) (cv r)).mono ?_
  --> B : Av (fun s => -cos (π / 112 * ↑(rd s r).2 + π / 4)) (104e-6 - cos (π / 112 * -cv r + π / 4))
  have C := av_cos (fun s => -(rd s r).1 - (rd s r).2) (cv r - cu r) ?_ fun k => (av_er2 (-k) k (cu r) (cv r)).mono ?_
  --> C : Av (fun s => -cos (π / 112 * ↑(-(rd s r).1 - (rd s r).2) + π / 4)) (104e-6 - cos (π / 112 * (cv r - cu r) + π / 4))
  · refine (((A.add B).add C).mul (k := 0.0788) (by norm_num)).mono fun s _ => ?_
    --> s : ℝ;  x✝ : s ∈ Set.Ioo 0 1
    --> ⊢ Vm ↑(rd s r).1 ↑(rd s r).2 - lev - (moire r + (247e-7 - lev)) ≤ 788e-4 * (-cos (π / 112 * ↑(rd s r).1 + π / 4) + -cos (π / 112 * ↑(rd s r).2 + π / 4) + -cos (π / 112 * ↑(-(rd s r).1 - (rd s r).2) + π / 4)) - 788e-4 * (104e-6 - cos (π / 112 * cu r + π / 4) + (104e-6 - cos (π / 112 * -cv r + π / 4)) + (104e-6 - cos (π / 112 * (cv r - cu r) + π / 4)))
    have e : 4 * π / (10.85 * √3) = 4 * π / 10.85 * √3 / 3 := by field_simp; /-> ⊢ 3 = √3 ^ 2 -/ simp
    have : moire r = -0.0788 * (cos (π / 112 * cu r + π / 4) + cos (π / 112 * -cv r + π / 4) + cos (π / 112 * (cv r - cu r) + π / 4)) := by
      simp only [moire, wave, e, cu, cv]; ring_nf; simp only [q3]; ring_nf
    rw [this, Vm]; push_cast; linarith
  --> ⊢ ∀ s ∈ Set.Ioo 0 1, -1 < ↑(-(rd s r).1 - (rd s r).2) - (cv r - cu r) ∧ ↑(-(rd s r).1 - (rd s r).2) - (cv r - cu r) < 1
  all_goals
    rintro s ⟨_, _⟩
    obtain ⟨_, _⟩ := er_b (cu r) s; obtain ⟨_, _⟩ := er_b (cv r) s
    simp only [rd, er] at *; push_cast
    first | linarith | constructor <;> linarith
lemma av_pair (H : FactsL) (x y : Space) (h : x - y ≠ 0) : Av (fun s => SP (rd s x) (rd s y)) (kI (.Ioi 0.02) (x - y)) := by
  rw [show (0.02 : ℝ) = tn 0 by simp [tn], kI_nodes tn 197 (fun k hk => (H.nodes k hk).1.le) h]
  --> ⊢ Av (fun s => SP (rd s x) (rd s y)) (∑ k ∈ range 197, kI (Set.Ioc (tn k) (tn (k + 1))) (x - y) + kI (Set.Ioi (tn 197)) (x - y))
  unfold SP Sg
  --> ⊢ Av (fun s => ∑ k ∈ range 197, gw k * rexp (-tau k * NQ (↑(rd s y).1 - ↑(rd s x).1) (↑(rd s y).2 - ↑(rd s x).2))) …
  refine Av.mono (Av.sum fun k hk => ?_) fun s _ => sub_le_sub_left (le_add_of_nonneg_right (kI_pos _ _)) _
  --> k : ℕ;  hk : k ∈ range 197  ⊢ Av (fun s => …) (kI (Set.Ioc (tn k) (tn (k + 1))) (x - y))
  obtain ⟨h1, h2, h3⟩ := H.nodes k (mem_range.1 hk)
  --> h1 : tn k < tn (k + 1);  h2 : 0 < tau k
  --> h3 : (tn (k + 1) ^ 2 + tn (k + 1) * tn k + tn k ^ 2) / 3 * (10.85 / 224) ^ 2 ≤ tau k - 6 * tau k ^ 2
  set m := (tn (k + 1) ^ 2 + tn (k + 1) * tn k + tn k ^ 2) / 3
  have j : gw k * exp (-m * ‖x - y‖ ^ 2) ≤ kI (.Ioc (tn k) (tn (k + 1))) (x - y) := by
    rw [kI_eq h1.le, gw, mul_assoc]; gcongr; unfold ga; generalize ‖x - y‖ ^ 2 = r
    --> r : ℝ  ⊢ (tn (k + 1) - tn k) * rexp (-m * r) ≤ ∫ (t : ℝ) in tn k..tn (k + 1), rexp (-t ^ 2 * r)
    refine le_of_eq_of_le ?_ (intervalIntegral.integral_mono (f := fun t => exp (-m * r) * (1 + m * r - t ^ 2 * r)) h1.le (by ii) (by ii) fun t => ?_)
    --> ⊢ (tn (k + 1) - tn k) * rexp (-m * r) = ∫ (u : ℝ) in tn k..tn (k + 1), rexp (-m * r) * (1 + m * r - u ^ 2 * r)
    · rw [intervalIntegral.integral_const_mul, intervalIntegral.integral_sub (by ii) (by ii)]; simp [m]; /-> ⊢ (tn (k + 1) - tn k) * rexp (-((tn (k + 1) ^ 2 + tn (k + 1) * tn k + tn k ^ 2) / 3 * r)) = rexp (-((tn (k + 1) ^ 2 + tn (k + 1) * tn k + tn k ^ 2) / 3 * r)) * (tn (k + 1) - tn k + (tn (k + 1) ^ 2 + tn (k + 1) * tn k + tn k ^ 2) / 3 * ((tn (k + 1) - tn k) * r) - (tn (k + 1) ^ 3 - tn k ^ 3) / (2 + 1) * r) -/ ring
    --> t : ℝ  ⊢ (fun t => rexp (-m * r) * (1 + m * r - t ^ 2 * r)) t ≤ rexp (-t ^ 2 * r)
    · dsimp only; rw [show -t ^ 2 * r = -m * r + (m - t ^ 2) * r by ring, exp_add]; gcongr; /-> ⊢ 1 + m * r - t ^ 2 * r ≤ rexp ((m - t ^ 2) * r) -/ linarith [add_one_le_exp ((m - t ^ 2) * r)]
  refine Av.mono (.mul (gw_pos H hk).le ?_) fun s _ => sub_le_sub_left j _
  --> ⊢ Av (fun s => …) (rexp (-m * ‖x - y‖ ^ 2))
  clear_value m; generalize tau k = τ at *
  --> τ : ℝ;  h2 : 0 < τ;  h3 : m * (10.85 / 224) ^ 2 ≤ τ - 6 * τ ^ 2
  --> ⊢ Av (fun s => rexp (-τ * NQ (↑(rd s y).1 - ↑(rd s x).1) (↑(rd s y).2 - ↑(rd s x).2))) (rexp (-m * ‖x - y‖ ^ 2))
  let a := cu y - cu x; let b := cv x - cv y
  have n : NQ a b = (224 / 10.85) ^ 2 * ‖x - y‖ ^ 2 := by simp only [nsq, NQ, a, b, cu, cv, PiLp.sub_apply]; ring_nf; simp only [q3]; ring
  obtain ⟨l, hl⟩ := hoef (-τ * NQ a b) (12 * τ ^ 2 * NQ a b)
  --> l : ℝ
  --> hl : ∀ (u : ℝ), u ^ 2 ≤ 12 * τ ^ 2 * NQ a b → rexp (-τ * NQ a b + u) ≤ rexp (-τ * NQ a b + 12 * τ ^ 2 * NQ a b / 2) + l * u
  refine ((av_er2 (-l * τ * (2 * a + b)) (l * τ * (2 * b + a)) (cu y) (cv y)).add (av_er2 (l * τ * (2 * a + b)) (-l * τ * (2 * b + a)) (cu x) (cv x))).mono fun s _ => ?_
  --> s : ℝ;  x✝ : s ∈ Set.Ioo 0 1
  --> ⊢ … - rexp (-m * ‖x - y‖ ^ 2) ≤ -l * τ * (2 * a + b) * er (cu y) s + l * τ * (2 * b + a) * er (cv y) s + (l * τ * (2 * a + b) * er (cu x) s + -l * τ * (2 * b + a) * er (cv x) s) - (0 + 0)
  have q (x y : ℝ) : (er x s - er y s) ^ 2 ≤ 1 ^ 2 := by
    obtain ⟨_, _⟩ := er_b x s; obtain ⟨_, _⟩ := er_b y s; /-> left✝¹ : s - 1 < er x s;  right✝¹ : er x s ≤ s;  left✝ : s - 1 < er y s;  right✝ : er y s ≤ s -/ apply sq_le_sq' <;> linarith
  have z (e f : ℝ) (he : e ^ 2 ≤ 1 ^ 2) (hf : f ^ 2 ≤ 1 ^ 2) : exp (-τ * NQ (a + e) (b + f)) ≤ exp (-m * ‖x - y‖ ^ 2) + l * (-τ * ((2 * a + b) * e + (2 * b + a) * f)) := by
    clear_value a b
    have n0 : 0 ≤ NQ a b := by rw [n]; /-> ⊢ 0 ≤ (224 / 10.85) ^ 2 * ‖x - y‖ ^ 2 -/ positivity
    have n1 : 0 ≤ NQ e f := by unfold NQ; /-> ⊢ 0 ≤ e * e + e * f + f * f -/ linarith [sq_nonneg (e + f), sq_nonneg e, sq_nonneg f]
    have n2 : 0 ≤ 3 - NQ e f := by unfold NQ; /-> ⊢ 0 ≤ 3 - (e * e + e * f + f * f) -/ linarith [sq_nonneg (e - f)]
    refine le_trans (exp_le_exp.2 ?_) ((hl _ ?_).trans (add_le_add (exp_le_exp.2 ?_) le_rfl))
    --> ⊢ -τ * NQ (a + e) (b + f) ≤ -τ * NQ a b + -τ * ((2 * a + b) * e + (2 * b + a) * f)
    · have := mul_nonneg h2.le n1; unfold NQ at *; linarith
    --> ⊢ (-τ * ((2 * a + b) * e + (2 * b + a) * f)) ^ 2 ≤ 12 * τ ^ 2 * NQ a b
    · have := mul_nonneg (sq_nonneg τ) (mul_nonneg n0 n2); unfold NQ at *; linarith [sq_nonneg (τ * (a * f - b * e))]
    --> ⊢ -τ * NQ a b + 12 * τ ^ 2 * NQ a b / 2 ≤ -m * ‖x - y‖ ^ 2
    · rw [n]; /-> ⊢ -τ * ((224 / 10.85) ^ 2 * ‖x - y‖ ^ 2) + 12 * τ ^ 2 * ((224 / 10.85) ^ 2 * ‖x - y‖ ^ 2) / 2 ≤ -m * ‖x - y‖ ^ 2 -/ linarith [mul_le_mul_of_nonneg_right h3 (sq_nonneg ‖x - y‖)]
  rw [show ((rd s y).1 - (rd s x).1 : ℝ) = a + (er (cu y) s - er (cu x) s) by simp only [rd, er, a]; /-> ⊢ ↑⌊cu y + s⌋ - ↑⌊cu x + s⌋ = cu y - cu x + (↑⌊cu y + s⌋ - cu y - (↑⌊cu x + s⌋ - cu x)) -/ ring,
    show ((rd s y).2 - (rd s x).2 : ℝ) = b + (er (cv x) s - er (cv y) s) by simp only [rd, er, b]; push_cast; /-> ⊢ -↑⌊cv y + s⌋ - -↑⌊cv x + s⌋ = cv x - cv y + (↑⌊cv x + s⌋ - cv x - (↑⌊cv y + s⌋ - cv y)) -/ ring]
  --> ⊢ rexp (-τ * NQ (a + (er (cu y) s - er (cu x) s)) (b + (er (cv x) s - er (cv y) s))) - rexp (-m * ‖x - y‖ ^ 2) ≤ …
  linarith [z _ _ (q (cu y) (cu x)) (q (cv x) (cv y))]
variable {N : ℕ}
lemma av_count (n : ℕ) (x : Fin N → Space) : Av (fun s => (Wn fun i => rd s (x i)).card) (3 * (n + 100) ^ 2 + 529 * ∑ i, out n (x i)) := .of fun s ⟨s0, s1⟩ => by
  --> ⊢ ↑(#(Wn fun i => rd s (x i))) ≤ 3 * (↑n + 100) ^ 2 + 529 * ∑ i, out n (x i)
  have : (Wn fun i => rd s (x i)) ⊆ (Ico (0:ℤ) 3 ×ˢ bx (n + 100)).image (fun k => (2 * k.2.1 + k.2.2 + k.1 - 150, k.2.2 - k.2.1)) ∪
      univ.biUnion fun i => if fl (x i) ∈ bx n then ∅ else wn (rd s (x i)) := by
    intro c hc
    --> c : Z2;  hc : c ∈ Wn fun i => rd s (x i)
    --> ⊢ c ∈ image (fun k => (2 * k.2.1 + k.2.2 + k.1 - 150, k.2.2 - k.2.1)) (Ico 0 3 ×ˢ bx (n + 100)) ∪ univ.biUnion fun i => if fl (x i) ∈ bx n then ∅ else wn (rd s (x i))
    obtain ⟨i, _, h⟩ := mem_biUnion.1 hc
    --> i : Fin N;  left✝ : i ∈ univ;  h : c ∈ wn ((fun i => rd s (x i)) i)
    by_cases e : fl (x i) ∈ bx n
    swap; /-> e : fl (x i) ∉ bx n -/ exact mem_union_right _ (mem_biUnion.2 ⟨i, by simpa [e]⟩)
    --> e : fl (x i) ∈ bx n
    clear hc; beta_reduce at h; generalize x i = r at h e
    --> r : Space;  h : c ∈ wn (rd s r);  e : fl r ∈ bx n
    refine mem_union_left _ (mem_image.2 ⟨((c.1 - c.2) % 3, (c.1 - c.2) / 3 + 50, c.2 + (c.1 - c.2) / 3 + 50), ?_⟩)
    have b : |(rd s r).1 - 224 * (2 * (fl r).1 + (fl r).2)| ≤ 700 ∧ |(rd s r).2 - 224 * ((fl r).2 - (fl r).1)| ≤ 700 := by
      have e : r 0 / (10.85 * √3) = √3 * r 0 / 32.55 := by field_simp; simp; /-> ⊢ r.ofLp 0 * 32.55 = r.ofLp 0 * 10.85 * 3 -/ ring
      simp only [rd, fl, e, abs_le]
      --> ⊢ (-700 ≤ ⌊cu r + s⌋ - 224 * (2 * ⌊√3 * r.ofLp 0 / 32.55 - r.ofLp 1 / 32.55⌋ + ⌊r.ofLp 1 / 16.275⌋) ∧ ⌊cu r + s⌋ - 224 * (2 * ⌊√3 * r.ofLp 0 / 32.55 - r.ofLp 1 / 32.55⌋ + ⌊r.ofLp 1 / 16.275⌋) ≤ 700) ∧ -700 ≤ -⌊cv r + s⌋ - 224 * (⌊r.ofLp 1 / 16.275⌋ - ⌊√3 * r.ofLp 0 / 32.55 - r.ofLp 1 / 32.55⌋) ∧ -⌊cv r + s⌋ - 224 * (⌊r.ofLp 1 / 16.275⌋ - ⌊√3 * r.ofLp 0 / 32.55 - r.ofLp 1 / 32.55⌋) ≤ 700
      obtain ⟨_, _⟩ := er_b (cu r) s; obtain ⟨_, _⟩ := er_b (cv r) s
      --> left✝¹ : s - 1 < er (cu r) s;  right✝¹ : er (cu r) s ≤ s;  left✝ : s - 1 < er (cv r) s
      --> right✝ : er (cv r) s ≤ s
      obtain ⟨_, _⟩ := er_b (√3 * r 0 / 32.55 - r 1 / 32.55) 0; obtain ⟨_, _⟩ := er_b (r 1 / 16.275) 0
      --> left✝¹ : 0 - 1 < er (√3 * r.ofLp 0 / 32.55 - r.ofLp 1 / 32.55) 0
      --> right✝¹ : er (√3 * r.ofLp 0 / 32.55 - r.ofLp 1 / 32.55) 0 ≤ 0
      --> left✝ : 0 - 1 < er (r.ofLp 1 / 16.275) 0;  right✝ : er (r.ofLp 1 / 16.275) 0 ≤ 0
      simp only [er, add_zero, cu, cv] at *
      --> left✝³ : s - 1 < ↑⌊224 / 10.85 * (2 * √3 / 3 * r.ofLp 0) + s⌋ - 224 / 10.85 * (2 * √3 / 3 * r.ofLp 0)
      --> right✝³ : ↑⌊224 / 10.85 * (2 * √3 / 3 * r.ofLp 0) + s⌋ - 224 / 10.85 * (2 * √3 / 3 * r.ofLp 0) ≤ s
      --> left✝² : s - 1 < ↑⌊224 / 10.85 * (√3 / 3 * r.ofLp 0 - r.ofLp 1) + s⌋ - 224 / 10.85 * (√3 / 3 * r.ofLp 0 - r.ofLp 1)
      --> right✝² : ↑⌊224 / 10.85 * (√3 / 3 * r.ofLp 0 - r.ofLp 1) + s⌋ - 224 / 10.85 * (√3 / 3 * r.ofLp 0 - r.ofLp 1) ≤ s
      --> left✝¹ : 0 - 1 < ↑⌊√3 * r.ofLp 0 / 32.55 - r.ofLp 1 / 32.55⌋ - (√3 * r.ofLp 0 / 32.55 - r.ofLp 1 / 32.55)
      --> right✝¹ : ↑⌊√3 * r.ofLp 0 / 32.55 - r.ofLp 1 / 32.55⌋ - (√3 * r.ofLp 0 / 32.55 - r.ofLp 1 / 32.55) ≤ 0
      --> left✝ : 0 - 1 < ↑⌊r.ofLp 1 / 16.275⌋ - r.ofLp 1 / 16.275
      --> right✝ : ↑⌊r.ofLp 1 / 16.275⌋ - r.ofLp 1 / 16.275 ≤ 0
      --> ⊢ (-700 ≤ ⌊224 / 10.85 * (2 * √3 / 3 * r.ofLp 0) + s⌋ - … ∧ ⌊224 / 10.85 * (2 * √3 / 3 * r.ofLp 0) + s⌋ - … ≤ 700) ∧ -700 ≤ -⌊224 / 10.85 * (√3 / 3 * r.ofLp 0 - r.ofLp 1) + s⌋ - … ∧ -⌊224 / 10.85 * (√3 / 3 * r.ofLp 0 - r.ofLp 1) + s⌋ - … ≤ 700
      rify; simp only [show (32.55 : ℝ) = 651 / 20 by norm_num, show (16.275 : ℝ) = 651 / 40 by norm_num, show (10.85 : ℝ) = 217 / 20 by norm_num] at *
      --> e : r.ofLp 0 / (217 / 20 * √3) = √3 * r.ofLp 0 / (651 / 20)
      --> left✝³ : s - 1 < ↑⌊224 / (217 / 20) * (2 * √3 / 3 * r.ofLp 0) + s⌋ - 224 / (217 / 20) * (2 * √3 / 3 * r.ofLp 0)
      --> right✝³ : ↑⌊224 / (217 / 20) * (2 * √3 / 3 * r.ofLp 0) + s⌋ - 224 / (217 / 20) * (2 * √3 / 3 * r.ofLp 0) ≤ s
      --> left✝² : s - 1 < ↑⌊224 / (217 / 20) * (√3 / 3 * r.ofLp 0 - r.ofLp 1) + s⌋ - 224 / (217 / 20) * (√3 / 3 * r.ofLp 0 - r.ofLp 1)
      --> right✝² : ↑⌊224 / (217 / 20) * (√3 / 3 * r.ofLp 0 - r.ofLp 1) + s⌋ - 224 / (217 / 20) * (√3 / 3 * r.ofLp 0 - r.ofLp 1) ≤ s
      --> left✝¹ : 0 - 1 < ↑⌊√3 * r.ofLp 0 / (651 / 20) - r.ofLp 1 / (651 / 20)⌋ - (√3 * r.ofLp 0 / (651 / 20) - r.ofLp 1 / (651 / 20))
      --> right✝¹ : ↑⌊√3 * r.ofLp 0 / (651 / 20) - r.ofLp 1 / (651 / 20)⌋ - (√3 * r.ofLp 0 / (651 / 20) - r.ofLp 1 / (651 / 20)) ≤ 0
      --> left✝ : 0 - 1 < ↑⌊r.ofLp 1 / (651 / 40)⌋ - r.ofLp 1 / (651 / 40)
      --> right✝ : ↑⌊r.ofLp 1 / (651 / 40)⌋ - r.ofLp 1 / (651 / 40) ≤ 0  ⊢ (long)
      refine ⟨⟨?_, ?_⟩, ?_, ?_⟩ <;> linarith
    simp only [wn, bx, mem_product, mem_Icc, mem_Ico, abs_le, Prod.ext_iff] at h e b ⊢; omega
  grw [card_le_card this, card_union_le, card_image_le, card_biUnion_le, card_product, bx_card]
  --> ⊢ ↑(#(Ico 0 3) * (n + 100) ^ 2 + ∑ a, #(if fl (x a) ∈ bx n then ∅ else wn (rd s (x a)))) ≤ …
  have w (a) : (wn a).card = 23 * 23 := by rw [wn, card_product, Int.card_Icc, Int.card_Icc]; /-> ⊢ (a.1 / 224 + 2 + 1 - (a.1 / 224 - 20)).toNat * (a.2 / 224 + 2 + 1 - (a.2 / 224 - 20)).toNat = 23 * 23 -/ congr 1 <;> omega
  simp [apply_ite Finset.card, w, out, mul_sum]
def emR (a b : ℝ) : Space := !₂[10.85 / 224 * (√3 / 2 * a), 10.85 / 224 * (a / 2 + b)]
def rdK (K : ℕ) (s : ℝ) (r : Space) : Z2 := (⌊K * (cu r + s)⌋, K - 1 - ⌊K * (cv r + s)⌋)
def pt (K : ℕ) (s : ℝ) (a : Z2) := emR (-s) (s - 1) + (K : ℝ)⁻¹ • emb a
lemma tile (K : ℕ) [NeZero K] (s) (g : (Fin N → Z2) → ℝ) (h : 0 ≤ ∑' X, g X) : 0 ≤ ∫ x : Fin N → Space, g fun i => rdK K s (x i) := by
  let p (x : Fin N → Space) (i) := rdK K s (x i)
  have m : Measurable p := by unfold p rdK cu cv; /-> ⊢ Measurable fun x i => (⌊↑K * (224 / 10.85 * (2 * √3 / 3 * (x i).ofLp 0) + s)⌋, ↑K - 1 - ⌊↑K * (224 / 10.85 * (√3 / 3 * (x i).ofLp 0 - (x i).ofLp 1) + s)⌋) -/ fun_prop
  by_cases hg : Integrable fun x => g (p x)
  swap; /-> hg : ¬Integrable (fun x => g (p x)) volume -/ exact (integral_undef hg).ge
  --> hg : Integrable (fun x => g (p x)) volume
  have k : (K : ℝ) ≠ 0 := NeZero.ne _
  have t (r a) : rdK K s (r + (K : ℝ)⁻¹ • emb a) = rdK K s r + a := by
    have a1 : K * (cu (r + (K : ℝ)⁻¹ • emb a) + s) = K * (cu r + s) + a.1 := by simp [cu, emb]; field_simp; ring_nf; simp only [q3]; /-> ⊢ √3 * ↑K * r.ofLp 0 * 448 + 3 * ↑a.1 * (217 / 20) + ↑K * s * (651 / 20) = √3 * ↑K * r.ofLp 0 * 448 + ↑K * s * (651 / 20) + ↑a.1 * (651 / 20) -/ ring
    have a2 : K * (cv (r + (K : ℝ)⁻¹ • emb a) + s) = K * (cv r + s) - a.2 := by simp [cv, emb]; field_simp; ring_nf; simp only [q3]; /-> ⊢ √3 * ↑K * r.ofLp 0 * 448 + 3 * ↑a.1 * (217 / 20) - ↑K * r.ofLp 1 * 1344 + ↑K * s * (651 / 10) + ↑a.1 * (-651 / 20) + ↑a.2 * (-651 / 10) = √3 * ↑K * r.ofLp 0 * 448 - ↑K * r.ofLp 1 * 1344 + ↑K * s * (651 / 10) + ↑a.2 * (-651 / 10) -/ ring
    ext <;> simp [rdK, a1, a2]; /-> ⊢ ↑K - 1 - (⌊↑K * (cv r + s)⌋ - a.2) = ↑K - 1 - ⌊↑K * (cv r + s)⌋ + a.2 -/ ring
  rw [← (fibers m hg).tsum_eq]
  --> ⊢ 0 ≤ ∑' (b : Fin N → Z2), ∫ (x : Fin N → Space) in p ⁻¹' {b}, g (p x)
  refine (mul_nonneg h (measureReal_nonneg (μ := volume) (s := p ⁻¹' {0}))).trans_eq ?_
  --> ⊢ (∑' (X : Fin N → Z2), g X) * volume.real (p ⁻¹' {0}) = …
  rw [← tsum_mul_right]; refine tsum_congr fun X => ?_
  --> X : Fin N → Z2  ⊢ g X * volume.real (p ⁻¹' {0}) = ∫ (x : Fin N → Space) in p ⁻¹' {X}, g (p x)
  rw [setIntegral_congr_fun (m (measurableSet_singleton _)) (g := fun _ => g X) fun _ e => congrArg g e, setIntegral_const, mul_comm, Measure.real, Measure.real,
    ← measure_preimage_add_right _ (fun i => (K : ℝ)⁻¹ • emb (X i)) (p ⁻¹' {X}), smul_eq_mul]
  --> ⊢ (volume (p ⁻¹' {0})).toReal * g X = (volume ((fun h => h + fun i => (↑K)⁻¹ • emb (X i)) ⁻¹' p ⁻¹' {X})).toReal * g X
  congr 3; ext; /-> x✝ : Fin N → Space  ⊢ x✝ ∈ p ⁻¹' {0} ↔ x✝ ∈ (fun h => h + fun i => (↑K)⁻¹ • emb (X i)) ⁻¹' p ⁻¹' {X} -/ simp [funext_iff, p, t]
lemma sample {ψ : (Fin N → Space) → ℝ} (c : ContDiff ℝ 1 ψ) (s : HasCompactSupport ψ) (w : ℕ → (Fin N → Space) → Fin N → Space) (m : ∀ K, Measurable (w K)) {C} (b : ∀ K x, ‖w K x‖ ≤ C) (u v) :
    Cv (fun K x => ψ (x + (K : ℝ)⁻¹ • (w K x + u))) ψ ∧ Cv (fun K x => K * (ψ (x + (K : ℝ)⁻¹ • (w K x + u)) - ψ (x + (K : ℝ)⁻¹ • (w K x + v)))) fun x => fderiv ℝ ψ x (u - v) := by
  have c0 := c.continuous
  --> c0 : Continuous ψ
  obtain ⟨R, -, hR⟩ := s.exists_pos_le_norm
  --> R : ℝ;  hR : ∀ (x : Fin N → Space), R ≤ ‖x‖ → ψ x = 0
  obtain ⟨B, hB⟩ := c0.bounded_above_of_compact_support s
  --> B : ℝ;  hB : ∀ (x : Fin N → Space), ‖ψ x‖ ≤ B
  obtain ⟨L, hL⟩ := c.lipschitzWith_of_hasCompactSupport s (by simp)
  --> L : NNReal;  hL : LipschitzWith L ψ
  have n (K : ℕ) (x u) : ‖(K : ℝ)⁻¹ • (w K x + u)‖ ≤ (K : ℝ)⁻¹ * (|C| + ‖u‖) := by grw [norm_smul, norm_add_le, b, ← le_abs_self]; /-> ⊢ ‖(↑K)⁻¹‖ * (C + ‖u‖) ≤ (↑K)⁻¹ * (C + ‖u‖) -/ simp
  have z (K : ℕ) (x u) (h : R + |C| + ‖u‖ ≤ ‖x‖) : ψ (x + (K : ℝ)⁻¹ • (w K x + u)) = 0 := hR _ <| by
    --> K : ℕ;  x : Fin N → Space;  h : R + |C| + ‖u‖ ≤ ‖x‖  ⊢ R ≤ ‖x + (↑K)⁻¹ • (w K x + u)‖
    have := (n K x u).trans (mul_le_of_le_one_left (by positivity) (Nat.cast_inv_le_one K))
    --> this : ‖(↑K)⁻¹ • (w K x + u)‖ ≤ |C| + ‖u‖
    linarith [norm_le_add_norm_add x ((K : ℝ)⁻¹ • (w K x + u))]
  have t (x u) : Tendsto (fun K : ℕ => x + (K : ℝ)⁻¹ • (w K x + u)) atTop (𝓝 x) := by
    simpa using (squeeze_zero_norm (n · x u) (by simpa using tendsto_inv_atTop_nhds_zero_nat.mul_const (|C| + ‖u‖))).const_add x
  refine ⟨⟨by fun_prop, ⟨B, fun _ _ => hB _⟩, ⟨_, fun K x => z K x u⟩, fun x => (c0.tendsto _).comp (t x u)⟩, by fun_prop, ⟨L * ‖u - v‖, fun K x => ?_⟩,
    ⟨max (R + |C| + ‖u‖) (R + |C| + ‖v‖), fun K x h => by rw [z K x u (le_of_max_le_left h), z K x v (le_of_max_le_right h)]; simp⟩, fun x => ?_⟩
  --> K : ℕ;  x : Fin N → Space
  --> ⊢ ‖↑K * (ψ (x + (↑K)⁻¹ • (w K x + u)) - ψ (x + (↑K)⁻¹ • (w K x + v)))‖ ≤ ↑L * ‖u - v‖
  · grw [norm_mul, hL.norm_sub_le]; simp only [add_sub_add_left_eq_sub, ← smul_sub, norm_smul, norm_inv]
    --> ⊢ ‖↑K‖ * (↑L * (‖↑K‖⁻¹ * ‖u - v‖)) ≤ ↑L * ‖u - v‖
    grw [mul_left_comm, ← mul_assoc ‖_‖, mul_inv_le_one, one_mul]
  --> x : Fin N → Space
  --> ⊢ Tendsto (fun x_1 => ↑x_1 * (ψ (x + (↑x_1)⁻¹ • (w x_1 x + u)) - ψ (x + (↑x_1)⁻¹ • (w x_1 x + v)))) atTop (𝓝 ((fderiv ℝ ψ x) (u - v)))
  · have := ((c.hasStrictFDerivAt (x := x) (by simp)).isLittleO.comp_tendsto ((t x u).prodMk_nhds (t x v))).norm_right
    --> this : ((fun p => ψ p.1 - ψ p.2 - (fderiv ℝ ψ x) (p.1 - p.2)) ∘ fun c => (x + (↑c)⁻¹ • (w c x + u), x + (↑c)⁻¹ • (w c x + v))) =o[atTop] fun x_1 => ‖((fun p => p.1 - p.2) ∘ fun c => (x + (↑c)⁻¹ • (w c x + u), x + (↑c)⁻¹ • (w c x + v))) x_1‖
    simp only [comp_def, add_sub_add_left_eq_sub, ← smul_sub, norm_smul, map_smul, mul_comm _ ‖u - v‖] at this
    --> this : (fun x_1 => ψ (x + (↑x_1)⁻¹ • (w x_1 x + u)) - ψ (x + (↑x_1)⁻¹ • (w x_1 x + v)) - (↑x_1)⁻¹ • (fderiv ℝ ψ x) (u - v)) =o[atTop] fun x => ‖u - v‖ * ‖(↑x)⁻¹‖
    rw [← tendsto_sub_nhds_zero_iff]
    --> ⊢ Tendsto (fun x_1 => … - (fderiv ℝ ψ x) (u - v)) atTop (𝓝 0)
    refine this.of_const_mul_right.of_norm_right.tendsto_div_nhds_zero.congr' ((eventually_gt_atTop 0).mono fun K h => ?_)
    --> K : ℕ;  h : 0 < K
    --> ⊢ (ψ (x + (↑K)⁻¹ • (w K x + u)) - ψ (x + (↑K)⁻¹ • (w K x + v)) - (↑K)⁻¹ • (fderiv ℝ ψ x) (u - v)) / (↑K)⁻¹ = … K
    simp only [smul_eq_mul]; /-> ⊢ (… - (↑K)⁻¹ * (fderiv ℝ ψ x) (u - v)) / (↑K)⁻¹ = ↑K * (ψ (x + (↑K)⁻¹ • (w K x + u)) - ψ (x + (↑K)⁻¹ • (w K x + v))) - (fderiv ℝ ψ x) (u - v) -/ field_simp
lemma VL_bdd (H : FactsL) : ∃ C, ∀ X : Fin N → Z2, ‖VL X‖ ≤ C := by
  refine ⟨_, fun X => norm_add_le_of_le (norm_add_le_of_le (norm_sum_le_of_le _ fun _ _ => norm_sub_le_of_le (Vm_le _ _) le_rfl)
    (norm_sum_le_of_le _ fun i _ => norm_sum_le_of_le _ fun j _ => norm_mul_le_of_le le_rfl (?_ : _ ≤ Sg 0))) (norm_mul_le_of_le le_rfl (?_ : _ ≤ (N * 529 : ℝ)))⟩
  --> X : Fin N → Z2;  i : Fin N;  x✝¹ : i ∈ univ;  j : Fin N;  x✝ : j ∈ univ.erase i
  --> ⊢ ‖SP (X i) (X j)‖ ≤ Sg 0
  · rw [norm_of_nonneg (SP_pos H _ _), SP, Sg, Sg]; refine sum_le_sum fun k hk => mul_le_mul_of_nonneg_left (exp_le_exp.2 ?_) (gw_pos H hk).le
    --> k : ℕ;  hk : k ∈ range 197  ⊢ -tau k * NQ (↑(X j).1 - ↑(X i).1) (↑(X j).2 - ↑(X i).2) ≤ -tau k * 0
    have (e f : ℝ) : 0 ≤ NQ e f := by unfold NQ; linarith [sq_nonneg (e + f), sq_nonneg e, sq_nonneg f]
    exact mul_le_mul_of_nonpos_left (this _ _) (neg_nonpos.2 (H.nodes k (mem_range.1 hk)).2.1.le)
  --> X : Fin N → Z2  ⊢ ‖↑(#(Wn X))‖ ≤ ↑N * 529
  · have w (a) : (wn a).card = 23 * 23 := by rw [wn, card_product, Int.card_Icc, Int.card_Icc]; congr 1 <;> omega
    grw [Real.norm_natCast, Wn, card_biUnion_le]; /-> ⊢ ↑(∑ a, #(wn (X a))) ≤ ↑N * 529 -/ simp [w]
lemma cont1 (H : FactsL) {up ψ} (h : IsState N up ψ) (s) : -kinetic ψ ≤ ∫ x, VL (fun i => rd s (x i)) * ψ x ^ 2 := by
  have c : ContDiff ℝ 1 ψ := h.1.of_le (by simp)
  let w (K : ℕ) (x : Fin N → Space) (i) := emR (-Int.fract (K * (cu (x i) + s))) (Int.fract (K * (cv (x i) + s)) - 1)
  have ce : Continuous fun p : ℝ × ℝ => emR (-p.1) (p.2 - 1) := by unfold emR; /-> ⊢ Continuous fun p => !₂[10.85 / 224 * (√3 / 2 * -p.1), 10.85 / 224 * (-p.1 / 2 + (p.2 - 1))] -/ fun_prop
  obtain ⟨C, b⟩ := (isCompact_Icc (a := 0) (b := 1)).exists_bound_of_continuousOn ce.continuousOn
  --> C : ℝ;  b : ∀ x ∈ Set.Icc 0 1, ‖emR (-x.1) (x.2 - 1)‖ ≤ C
  have S := sample c h.2.1 w (fun K => measurable_pi_lambda _ fun i => ce.measurable.comp (f := fun x : Fin N → Space => (Int.fract (K * (cu (x i) + s)), Int.fract (K * (cv (x i) + s)))) (by unfold cu cv; /-> K : ℕ;  i : Fin N  ⊢ Measurable fun x => (Int.fract (↑K * (224 / 10.85 * (2 * √3 / 3 * (x i).ofLp 0) + s)), Int.fract (↑K * (224 / 10.85 * (√3 / 3 * (x i).ofLp 0 - (x i).ofLp 1) + s))) -/ fun_prop))
    fun K x => (pi_norm_le_iff_of_nonneg (abs_nonneg C)).2 fun i =>
    (b (_, _) ⟨⟨Int.fract_nonneg _, Int.fract_nonneg _⟩, (Int.fract_lt_one _).le, (Int.fract_lt_one _).le⟩).trans (le_abs_self _)
  --> S : ∀ (u v : Fin N → Space), Cv (fun K x => ψ (x + (↑K)⁻¹ • (w K x + u))) ψ ∧ Cv (fun K x => ↑K * (ψ (x + (↑K)⁻¹ • (w K x + u)) - ψ (x + (↑K)⁻¹ • (w K x + v)))) fun x => (fderiv ℝ ψ x) (u - v)
  have d (k : ℝ) (i : Fin N) (a b : Z2) := (S (Pi.single i (emb a)) (Pi.single i (emb b))).2.lim (locallyIntegrable_const (k * (224 / 10.85) ^ 2))
  --> d : ∀ (k : ℝ) (i : Fin N) (a b : Z2), IL (fun K x => k * (224 / 10.85) ^ 2 * (↑K * (ψ (x + (↑K)⁻¹ • (w K x + Pi.single i (emb a))) - ψ (x + (↑K)⁻¹ • (w K x + Pi.single i (emb b))))) ^ 2) (∫ (x : Fin N → Space), k * (224 / 10.85) ^ 2 * (fderiv ℝ ψ x) (Pi.single i (emb a) - Pi.single i (emb b)) ^ 2)
  obtain ⟨B, hB⟩ := VL_bdd (N := N) H
  --> B : ℝ;  hB : ∀ (X : Fin N → Z2), ‖VL X‖ ≤ B
  have l : LocallyIntegrable fun x : Fin N → Space => VL fun i => rd s (x i) :=
    (memLp_top_of_bound ((measurable_of_countable VL).comp (by unfold rd cu cv; fun_prop)).aestronglyMeasurable B (.of_forall fun _ => hB _)).locallyIntegrable le_top
  have T := ((IL.sum univ fun i => ((d (1 / 3) i (1, 0) (0, 1)).add (d (1 / 3) i (1, 0) 0)).add (d (1 / 3) i (0, 1) 0)).add ((S 0 0).1.lim l)).2
  rw [neg_le_iff_add_nonneg', kin_eq c h.2.1, mul_sum]
  --> ⊢ 0 ≤ (∑ i, 1 / 2 * ∑ k, ∫ (x : Fin N → Space), (fderiv ℝ ψ x) (Pi.single i (EuclideanSpace.single k 1)) ^ 2) + …
  refine (ge_of_tendsto T ((eventually_gt_atTop 0).mono fun K hK => ?_)).trans (add_le_add (sum_le_sum fun i _ => ?_) le_rfl) <;> clear T d S
  --> K : ℕ;  hK : 0 < K  ⊢ (long)
  · have : NeZero K := ⟨hK.ne'⟩
    refine (tile K s _ (lattice K H (ψ := fun X => ψ fun i => pt K s (X i)) (up := up) (fun i j a b X => h.2.2.1 i j a b fun i => pt K s (X i)) ?_)).trans_eq ?_
    --> ⊢ FS fun X => ψ fun i => pt K s (X i)
    · have (p : (Fin N → Space) → ℝ) (c : Continuous p) : ∃ a b, ∀ x, ψ x ≠ 0 → ∀ k : ℤ, p x = k → a ≤ k ∧ k ≤ b := by
        obtain ⟨C, b⟩ := IsCompact.exists_bound_of_continuousOn h.2.1 c.continuousOn
        --> b✝ : ∀ x ∈ Set.Icc 0 1, ‖emR (-x.1) (x.2 - 1)‖ ≤ C✝;  b : ∀ x ∈ tsupport ψ, ‖p x‖ ≤ C
        exact ⟨⌈-C⌉, ⌊C⌋, fun x e k q => (abs_le.1 (q ▸ b x (subset_tsupport _ e) : ‖(k:ℝ)‖ ≤ C)).imp Int.ceil_le.2 Int.le_floor.2⟩
      choose a b p using fun i => this (fun x => K * (cu (x i) + s)) (by unfold cu; /-> i : Fin N  ⊢ Continuous fun x => ↑K * (224 / 10.85 * (2 * √3 / 3 * (x i).ofLp 0) + s) -/ fun_prop)
      --> a b : Fin N → ℤ
      --> p : ∀ (i : Fin N) (x : Fin N → Space), ψ x ≠ 0 → ∀ (k : ℤ), ↑K * (cu (x i) + s) = ↑k → a i ≤ k ∧ k ≤ b i
      choose c d q using fun i => this (fun x => K - K * (cv (x i) + s)) (by unfold cv; /-> i : Fin N  ⊢ Continuous fun x => ↑K - ↑K * (224 / 10.85 * (√3 / 3 * (x i).ofLp 0 - (x i).ofLp 1) + s) -/ fun_prop)
      --> c d : Fin N → ℤ
      --> q : ∀ (i : Fin N) (x : Fin N → Space), ψ x ≠ 0 → ∀ (k : ℤ), ↑K - ↑K * (cv (x i) + s) = ↑k → c i ≤ k ∧ k ≤ d i
      refine (Set.finite_Icc (fun i => (a i, c i)) fun i => (b i, d i)).subset fun X e => ⟨fun i => ⟨(p i _ e _ ?_).1, (q i _ e _ ?_).1⟩, fun i => ⟨(p i _ e _ ?_).2, (q i _ e _ ?_).2⟩⟩
      --> X : Fin N → ℤ × ℤ;  e : X ∈ support fun X => ψ fun i => pt K s (X i);  i : Fin N
      --> ⊢ ↑K * (cu (pt K s (X i)) + s) = ↑(X i).1
      all_goals simp [cu, cv, pt, emR, emb]; field_simp; ring_nf; simp only [q3]; ring
    congr 1; ext x
    --> x : Fin N → Space  ⊢ (long)
    have e1 : (fun i => pt K s (rdK K s (x i))) = x + (K : ℝ)⁻¹ • w K x := by
      ext i k; fin_cases k <;> simp [pt, rdK, w, emR, emb, -Int.self_sub_floor, Int.fract] <;> generalize ⌊K * (cu (x i) + s)⌋ = a <;> (try generalize ⌊K * (cv (x i) + s)⌋ = b)
      --> i : Fin N;  a b : ℤ
      --> ⊢ -(10.85 / 224 * (√3 / 2 * s)) + (↑K)⁻¹ * (10.85 / 224 * (√3 / 2 * ↑a)) = (x i).ofLp 0 + (↑K)⁻¹ * (10.85 / 224 * (√3 / 2 * (↑a - ↑K * (cu (x i) + s))))
      all_goals simp only [cu, cv]; field_simp; ring_nf; try simp only [q3]; ring
    have e2 (X : Fin N → Z2) (i a) : (fun j => pt K s (update X i (X i + a) j)) = (fun j => pt K s (X j)) + (K : ℝ)⁻¹ • (Pi.single i (emb a) : Fin N → Space) := by
      ext j : 1; /-> j : Fin N  ⊢ pt K s (update X i (X i + a) j) = ((fun j => pt K s (X j)) + (↑K)⁻¹ • Pi.single i (emb a)) j -/ by_cases e : j = i <;> simp [e, pt, emb_add, add_assoc]
    have e3 (r) : dv K (rdK K s r) = rd s r := by
      have a (x : ℝ) := Int.natCast_mul_floor_div_cancel hK.ne' x
      --> a : ∀ (x : ℝ), ⌊↑K * x⌋ / ↑K = ⌊x⌋
      have b (x : ℤ) : (K - 1 - x) / K = -(x / K) := by
        rw [Int.ediv_eq_iff_of_pos (by omega)]; have := (Int.ediv_eq_iff_of_pos (k := K) (x := x) (by omega)).1 rfl; /-> this : x / ↑K * ↑K ≤ x ∧ x < x / ↑K * ↑K + ↑K  ⊢ -(x / ↑K) * ↑K ≤ ↑K - 1 - x ∧ ↑K - 1 - x < -(x / ↑K) * ↑K + ↑K -/ constructor <;> linarith [this.1, this.2]
      simp only [dv, rdK, rd, a, b]
    simp only [KL, e2 fun i => rdK K s (x i), e1, e3, emb_0, Pi.single_zero, add_zero, smul_add, ← add_assoc, k3]
    congr! 2; /-> x✝ : Fin N;  a✝ : x✝ ∈ univ  ⊢ (long) -/ ring
  --> i : Fin N;  x✝ : i ∈ univ
  --> ⊢ ((∫ (x : Fin N → Space), 1 / 3 * (224 / 10.85) ^ 2 * (fderiv ℝ ψ x) (Pi.single i (emb (1, 0)) - Pi.single i (emb (0, 1))) ^ 2) + ∫ (x : Fin N → Space), 1 / 3 * (224 / 10.85) ^ 2 * (fderiv ℝ ψ x) (Pi.single i (emb (1, 0)) - Pi.single i (emb 0)) ^ 2) + ∫ (x : Fin N → Space), 1 / 3 * (224 / 10.85) ^ 2 * (fderiv ℝ ψ x) (Pi.single i (emb (0, 1)) - Pi.single i (emb 0)) ^ 2 ≤ …
  · have l (x) (u : Space) : fderiv ℝ ψ x (Pi.single i u) = u 0 * fderiv ℝ ψ x (Pi.single i (EuclideanSpace.single 0 1)) + u 1 * fderiv ℝ ψ x (Pi.single i (EuclideanSpace.single 1 1)) := by
      simp only [← smul_eq_mul, ← map_smul, ← map_add, ← Pi.single_smul', ← Pi.single_add]; congr 2; ext k; /-> k : Fin 2  ⊢ u.ofLp k = (u.ofLp 0 • EuclideanSpace.single 0 1 + u.ofLp 1 • EuclideanSpace.single 1 1).ofLp k -/ fin_cases k <;> simp
    have I (v k) := (int_d c h.2.1 v).const_mul k
    --> I : ∀ (v : Fin N → Space) (k : ℝ), Integrable (fun x => k * (fderiv ℝ ψ x) v ^ 2) volume
    rw [Fin.sum_univ_two, mul_add, ← integral_const_mul, ← integral_const_mul, ← integral_add (I _ _) (I _ _), ← integral_add (I _ _) (I _ _), ← integral_add ((I _ _).fun_add (I _ _)) (I _ _)]
    --> ⊢ ∫ (a : Fin N → Space), 1 / 3 * (224 / 10.85) ^ 2 * (fderiv ℝ ψ a) … ^ 2 + 1 / 3 * (224 / 10.85) ^ 2 * (fderiv ℝ ψ a) … ^ 2 + 1 / 3 * (224 / 10.85) ^ 2 * (fderiv ℝ ψ a) … ^ 2 ≤ ∫ (a : Fin N → Space), 1 / 2 * (fderiv ℝ ψ a) (Pi.single i (EuclideanSpace.single 0 1)) ^ 2 + 1 / 2 * (fderiv ℝ ψ a) (Pi.single i (EuclideanSpace.single 1 1)) ^ 2
    refine integral_mono_of_nonneg (.of_forall fun x => by positivity) ((I _ _).add (I _ _)) (.of_forall fun x => ?_)
    --> x : Fin N → Space  ⊢ (fun a => …) x ≤ (fun a => …) x
    simp only [map_sub, l x (emb _)]
    generalize fderiv ℝ ψ x _ = a; generalize fderiv ℝ ψ x _ = b
    --> a b : ℝ  ⊢ (long)
    simp [emb]; ring_nf; simp only [q3]; /-> ⊢ 3 * a ^ 2 * (1 / 6) + b ^ 2 * (1 / 2) ≤ a ^ 2 * (1 / 2) + b ^ 2 * (1 / 2) -/ linarith
theorem lowerB (H : FactsL) {b} (hb : b ≤ Numerics.lower) : Claim b := by
  have c : 0 ≤ c0 := by unfold c0; /-> ⊢ 0 ≤ ∑ a ∈ range nB, dz a ^ 2 + ∑ g ∈ range 6, ∑ m ∈ range nT, 2 * ∑ c ∈ range mu, dK m c ^ 2 -/ positivity
  filter_upwards [longrange (α := 0.02) (C := 529 * c0 + 1) (δ := 0.0000001) (by norm_num) (by positivity) (by norm_num), eventually_gt_atTop 0,
    ((((tendsto_const_div_atTop_nhds_zero_nat (100 : ℝ)).const_add 1).pow 2).const_mul (3 * c0)).eventually_le_const (u := 3 * c0 + 0.0000001) (by norm_num)] with n L hn h3 ψ h
  --> n : ℕ
  --> L : ∀ (x : Fin (n ^ 2) → Space), (∀ (i j : Fin (n ^ 2)), j ≠ i → x i - x j ≠ 0) → 1 / 2 * ∑ i, ∑ j ∈ univ.erase i, kI (Set.Ioi 2e-2) (x i - x j) + (529 * c0 + 1) * ∑ i, out n (x i) - ↑n ^ 2 * (2 / √π * (2e-2 + π / AA / 2e-2) / 2 + 1e-7) ≤ coulomb n x
  --> hn : 0 < n;  h3 : 3 * c0 * (1 + 100 / ↑n) ^ 2 ≤ 3 * c0 + 1e-7;  ψ : (Fin (n ^ 2) → Space) → ℝ
  --> h : IsState (n ^ 2) (n ^ 2 / 2) ψ  ⊢ ↑n ^ 2 * b ≤ energy (fun x => coulomb n x + ∑ i, moire (x i)) ψ
  rw [one_add_div (by positivity), div_pow, ← mul_div_assoc, div_le_iff₀ (by positivity)] at h3
  --> h3 : 3 * c0 * (↑n + 100) ^ 2 ≤ (3 * c0 + 1e-7) * ↑n ^ 2
  obtain ⟨B, hB⟩ := VL_bdd (N := n ^ 2) H
  --> B : ℝ;  hB : ∀ (X : Fin (n ^ 2) → Z2), ‖VL X‖ ≤ B
  have m : Measurable fun p : ℝ × (Fin (n ^ 2) → Space) => VL fun i => rd p.1 (p.2 i) := (measurable_of_countable VL).comp (by unfold rd cu cv; /-> ⊢ Measurable fun p i => (⌊224 / 10.85 * (2 * √3 / 3 * (p.2 i).ofLp 0) + p.1⌋, -⌊224 / 10.85 * (√3 / 3 * (p.2 i).ofLp 0 - (p.2 i).ofLp 1) + p.1⌋) -/ fun_prop)
  have i0 := int_sq h.1.continuous h.2.1
  --> i0 : Integrable (fun x => ψ x ^ 2) volume
  have i1 := loc_sq (V_loc n) h.1.continuous h.2.1
  --> i1 : Integrable (fun x => (coulomb n x + ∑ i, moire (x i)) * ψ x ^ 2) volume
  have i := (i0.comp_snd u01).bdd_mul m.aestronglyMeasurable (.of_forall fun _ => hB _)
  --> i : Integrable (fun x => (VL fun i => rd x.1 (x.2 i)) * ψ x.2 ^ 2) (u01.prod volume)
  have a := integral_mono (integrable_const _) i.integral_prod_left (cont1 H h)
  --> a : ∫ (x : ℝ), -kinetic ψ ∂u01 ≤ ∫ (x : ℝ), ∫ (y : Fin (n ^ 2) → Space), (VL fun i => rd (x, y).1 ((x, y).2 i)) * ψ (x, y).2 ^ 2 ∂u01
  rw [← integral_prod _ i, integral_prod_symm _ i] at a
  --> a : ∫ (x : ℝ), -kinetic ψ ∂u01 ≤ ∫ (y : Fin (n ^ 2) → Space), ∫ (x : ℝ), … ∂u01
  have a := a.trans <| integral_mono_ae i.integral_prod_right (i1.sub (i0.const_mul (n ^ 2 * Numerics.lower))) <| by
    --> ⊢ (fun y => ∫ (x : ℝ), (VL fun i => rd (x, y).1 ((x, y).2 i)) * ψ (x, y).2 ^ 2 ∂u01) ≤ᵐ[volume] (fun x => (coulomb n x + ∑ i, moire (x i)) * ψ x ^ 2) - fun x => ↑n ^ 2 * Numerics.lower * ψ x ^ 2
    have : ∀ᵐ x : Fin (n ^ 2) → Space, ∀ i j, j ≠ i → x i - x j ≠ 0 := by
      simp only [ae_all_iff]; intro i j e
      --> i j : Fin (n ^ 2);  e : j ≠ i  ⊢ ∀ᵐ (a : Fin (n ^ 2) → Space), a i - a j ≠ 0
      refine compl_mem_ae_iff.2 (Measure.addHaar_submodule _ (LinearMap.ker (.proj i - .proj j : (Fin (n ^ 2) → Space) →ₗ[ℝ] Space)) fun k => ?_)
      --> k : (LinearMap.proj i - LinearMap.proj j).ker = ⊤  ⊢ False
      simpa [e] using Submodule.eq_top_iff'.1 k (Pi.single i (EuclideanSpace.single 0 1))
    filter_upwards [this] with x hx
    --> x : Fin (n ^ 2) → Space;  hx : ∀ (i j : Fin (n ^ 2)), j ≠ i → x i - x j ≠ 0
    --> ⊢ ∫ (x_1 : ℝ), (VL fun i => rd x_1 (x i)) * ψ x ^ 2 ∂u01 ≤ (… - …) x
    dsimp only [Pi.sub_apply]; rw [integral_mul_const, ← sub_mul]; gcongr
    --> ⊢ ∫ (a : ℝ), VL fun i => rd a (x i) ∂u01 ≤ coulomb n x + ∑ i, moire (x i) - ↑n ^ 2 * Numerics.lower
    obtain ⟨g, g1, g2, g3⟩ := ((Av.sum fun i (_ : i ∈ univ) => av_moire (x i)).add (.sum fun i (_ : i ∈ univ) => .sum fun j (hj : j ∈ univ.erase i) =>
      (av_pair H _ _ (hx i j (ne_of_mem_erase hj))).mul one_half_pos.le)).add ((av_count n x).mul c)
    --> g : ℝ → ℝ;  g1 : Integrable g u01;  g2 : ∫ (s : ℝ), g s ∂u01 = 0
    --> g3 : ∀ s ∈ Set.Ioo 0 1, (fun s => ∑ i, (Vm ↑(rd s (x i)).1 ↑(rd s (x i)).2 - lev) + ∑ i, ∑ i_1 ∈ univ.erase i, 1 / 2 * SP (rd s (x i)) (rd s (x i_1)) + c0 * ↑(#(Wn fun i => rd s (x i)))) s ≤ ∑ i, (moire (x i) + (247e-7 - lev)) + ∑ i, ∑ i_1 ∈ univ.erase i, 1 / 2 * kI (Set.Ioi 2e-2) (x i - x i_1) + c0 * (3 * (↑n + 100) ^ 2 + 529 * ∑ i, out n (x i)) + g s
    refine (setIntegral_mono_on (.of_bound (by simp) (m.comp (measurable_prodMk_right (y := x))).aestronglyMeasurable B (.of_forall fun _ => hB _)) ((integrable_const _).fun_add g1) measurableSet_Ioo g3).trans ?_
    --> ⊢ ∫ (x_1 : ℝ) in Set.Ioo 0 1, ∑ i, (moire (x i) + (247e-7 - lev)) + ∑ i, ∑ i_1 ∈ univ.erase i, 1 / 2 * kI (Set.Ioi 2e-2) (x i - x i_1) + c0 * (3 * (↑n + 100) ^ 2 + 529 * ∑ i, out n (x i)) + g x_1 ∂volume ≤ …
    rw [integral_add (integrable_const _) g1, g2, integral_const, probReal_univ]
    --> ⊢ 1 • (… + …) + 0 ≤ …
    have L := L x hx
    --> L : 1 / 2 * ∑ i, ∑ j ∈ univ.erase i, kI (Set.Ioi 2e-2) (x i - x j) + (529 * c0 + 1) * ∑ i, out n (x i) - ↑n ^ 2 * (2 / √π * (2e-2 + π / AA / 2e-2) / 2 + 1e-7) ≤ coulomb n x
    have : 0 ≤ ∑ i, out n (x i) := by unfold out; /-> ⊢ 0 ≤ ∑ i, if fl (x i) ∈ bx n then 0 else 1 -/ positivity
    simp only [Numerics.lower, AA, one_smul, sum_add_distrib, ← mul_sum, sum_const, card_univ, Fintype.card_fin, nsmul_eq_mul, Nat.cast_pow] at L ⊢
    --> L : … - ↑n ^ 2 * (2 / √π * (2e-2 + π / (10.85 * √3 * 16.275) / 2e-2) / 2 + 1e-7) ≤ coulomb n x
    --> ⊢ ∑ x_1, moire (x x_1) + ↑n ^ 2 * (247e-7 - lev) + 1 / 2 * ∑ i, ∑ i_1 ∈ univ.erase i, kI (Set.Ioi 2e-2) (x i - x i_1) + … + 0 ≤ coulomb n x + ∑ x_1, moire (x x_1) - ↑n ^ 2 * (lev - 3 * c0 - 25e-6 - 2 / √π * (2e-2 + π / (10.85 * √3 * 16.275) / 2e-2) / 2)
    linear_combination L + h3 + this + 0.0000001 * sq_nonneg (n : ℝ)
  --> a : ∫ (x : ℝ), -kinetic ψ ∂u01 ≤ ∫ (x : Fin (n ^ 2) → Space), ((fun x => (coulomb n x + ∑ i, moire (x i)) * ψ x ^ 2) - fun x => ↑n ^ 2 * Numerics.lower * ψ x ^ 2) x
  rw [integral_sub' i1 (i0.const_mul _), integral_const_mul, h.2.2.2, integral_const, probReal_univ, one_smul] at a
  --> a : -kinetic ψ ≤ (∫ (a : Fin (n ^ 2) → Space), (coulomb n a + ∑ i, moire (a i)) * ψ a ^ 2) - ↑n ^ 2 * Numerics.lower * 1
  grw [hb, energy]; /-> ⊢ ↑n ^ 2 * Numerics.lower ≤ kinetic ψ + ∫ (x : Fin (n ^ 2) → Space), (coulomb n x + ∑ i, moire (x i)) * ψ x ^ 2 -/ linarith
end CB
end
end PartF

/-! ## Mollification, Slater determinants, theta functions -/
section PartG
noncomputable section
open Finset Function Real MeasureTheory Filter Topology
namespace CB
variable {N : ℕ}
open scoped Convolution in
lemma mollify {ψ : (Fin N → Space) → ℝ} (c : ContDiff ℝ 1 ψ) (s : HasCompactSupport ψ) (a : ∀ i j, i ≠ j → ∀ x, ψ (x ∘ Equiv.swap i j) = -ψ x) :
    ∃ F : ℕ → (Fin N → Space) → ℝ, Cv F ψ ∧ (∀ v, Cv (fun K x => fderiv ℝ (F K) x v) (fderiv ℝ ψ · v)) ∧
    ∀ K, ContDiff ℝ (⊤ : ℕ∞) (F K) ∧ HasCompactSupport (F K) ∧ ∀ i j, i ≠ j → ∀ x, F K (x ∘ Equiv.swap i j) = -F K x := by
  let b (K : ℕ) : ContDiffBump (0 : Space) := ⟨1 / (K + 1) / 2, 1 / (K + 1), by positivity, half_lt_self (by positivity)⟩
  let k (K) (x : Fin N → Space) := ∏ i, (b K).normed volume (x i)
  have : (volume : Measure (Fin N → Space)).IsAddHaarMeasure := Measure.pi.isAddHaarMeasure _
  have k0 (K x) : 0 ≤ k K x := prod_nonneg fun _ _ => (b K).nonneg_normed _
  have k1 (K) : ∫ x, k K x = 1 := by rw [integral_fintype_prod_volume_eq_prod fun _ => (b K).normed volume]; /-> ⊢ ∏ i, ∫ (x : Space), (b K).normed volume x = 1 -/ simp [ContDiffBump.integral_normed]
  have k2 (K : ℕ) : support (k K) ⊆ Metric.ball 0 (1 / (K + 1)) := fun x h => (dist_pi_lt_iff (by positivity)).2 fun i =>
    (b K).support_normed_eq.subset (prod_ne_zero_iff.1 h i (mem_univ _))
  have k3 (K) : ContDiff ℝ (⊤ : ℕ∞) (k K) := contDiff_prod fun i _ => (b K).contDiff_normed.comp (by fun_prop)
  have k4 (K) : HasCompactSupport (k K) := .of_support_subset_isCompact (isCompact_closedBall _ _) ((k2 K).trans Metric.ball_subset_closedBall)
  have k5 (K) : Integrable (k K) := .of_integral_ne_zero (by simp [k1])
  have cv {f : (Fin N → Space) → ℝ} (c : Continuous f) (s : HasCompactSupport f) : Cv (fun K => k K ⋆ f) f := by
    obtain ⟨R, -, hR⟩ := s.exists_pos_le_norm
    --> R : ℝ;  hR : ∀ (x : Fin N → Space), R ≤ ‖x‖ → f x = 0
    obtain ⟨B, hB⟩ := c.bounded_above_of_compact_support s
    --> B : ℝ;  hB : ∀ (x : Fin N → Space), ‖f x‖ ≤ B
    refine ⟨fun K => (s.continuous_convolution_right _ (k5 K).locallyIntegrable c).measurable, ⟨B, fun K x => ?_⟩, ⟨R + 1, fun K x h => integral_eq_zero_of_ae (.of_forall fun t => ?_)⟩, fun x => ?_⟩
    --> K : ℕ;  x : Fin N → Space  ⊢ ‖(k K ⋆[ContinuousLinearMap.lsmul ℝ ℝ, volume] f) x‖ ≤ B
    · refine (norm_integral_le_of_norm_le ((k5 K).mul_const B) (.of_forall fun t => norm_mul_le_of_le (norm_of_nonneg (k0 _ _)).le (hB _))).trans ?_
      --> ⊢ ∫ (x : Fin N → Space), k K x * B ≤ B
      simp [integral_mul_const, k1]
    --> K : ℕ;  x : Fin N → Space;  h : R + 1 ≤ ‖x‖;  t : Fin N → Space
    --> ⊢ (fun t => ((ContinuousLinearMap.lsmul ℝ ℝ) (k K t)) (f (x - t))) t = 0 t
    · refine mul_eq_zero.2 (or_iff_not_imp_left.2 fun e => hR _ ?_)
      --> e : ¬k K t = 0  ⊢ R ≤ ‖x - t‖
      have := mem_ball_zero_iff.1 (k2 K e)
      --> this : ‖t‖ < 1 / (↑K + 1)
      linarith [norm_sub_norm_le x t, (div_le_one_of_le₀ (by simp) (by positivity) : (1 / (K + 1) : ℝ) ≤ 1)]
    --> x : Fin N → Space
    --> ⊢ Tendsto (fun x_1 => (k x_1 ⋆[ContinuousLinearMap.lsmul ℝ ℝ, volume] f) x) atTop (𝓝 (f x))
    · exact convolution_tendsto_right (.of_forall k0) (.of_forall k1) (((tendsto_closedBall_smallSets 0).comp tendsto_one_div_add_atTop_nhds_zero_nat).smallSets_mono
        (.of_forall fun K => (k2 K).trans Metric.ball_subset_closedBall)) (.of_forall fun _ => c.aestronglyMeasurable) ((c.tendsto x).comp tendsto_snd) tendsto_const_nhds
  refine ⟨_, cv c.continuous s, fun v => ?_, fun K => ⟨(k4 K).contDiff_convolution_left _ (k3 K) c.continuous.locallyIntegrable, (k4 K).convolution _ s, fun i j e x => ?_⟩⟩
  --> v : Fin N → Space
  --> ⊢ Cv (fun K x => (fderiv ℝ (k K ⋆[ContinuousLinearMap.lsmul ℝ ℝ, volume] ψ) x) v) fun x => (fderiv ℝ ψ x) v
  · have d := c.continuous_fderiv (by simp)
    --> d : Continuous (fderiv ℝ ψ)
    simp only [(s.hasFDerivAt_convolution_right _ (k5 _).locallyIntegrable c _).fderiv, convolution_precompR_apply _ (k5 _).locallyIntegrable (s.fderiv ℝ) d]
    --> ⊢ Cv (fun K x => (k K ⋆[ContinuousLinearMap.lsmul ℝ ℝ, volume] fun a => (fderiv ℝ ψ a) v) x) fun x => (fderiv ℝ ψ x) v
    exact cv (d.clm_apply continuous_const) (s.fderiv_apply ℝ v)
  --> K : ℕ;  i j : Fin N;  e : i ≠ j;  x : Fin N → Space
  --> ⊢ (k K ⋆[ContinuousLinearMap.lsmul ℝ ℝ, volume] ψ) (x ∘ ⇑(Equiv.swap i j)) = -(k K ⋆[ContinuousLinearMap.lsmul ℝ ℝ, volume] ψ) x
  · rw [convolution_def, convolution_def, ← int_perm (Equiv.swap i j), ← integral_neg]; congr 1; ext t
    --> t : Fin N → Space
    --> ⊢ ((ContinuousLinearMap.lsmul ℝ ℝ) (k K (t ∘ ⇑(Equiv.swap i j)))) (ψ (x ∘ ⇑(Equiv.swap i j) - t ∘ ⇑(Equiv.swap i j))) = -((ContinuousLinearMap.lsmul ℝ ℝ) (k K t)) (ψ (x - t))
    rw [← map_neg, ← a i j e]; congr 2; /-> ⊢ k K (t ∘ ⇑(Equiv.swap i j)) = k K t -/ exact Equiv.prod_comp _ fun i => (b K).normed volume (t i)
lemma rough {ψ V : (Fin N → Space) → ℝ} {up B} (l : LocallyIntegrable V) (h : ∀ ψ, IsState N up ψ → B ≤ energy V ψ) (c : ContDiff ℝ 1 ψ) (s : HasCompactSupport ψ)
    (a : ∀ i j, i ≠ j → ∀ x, ψ (x ∘ Equiv.swap i j) = -ψ x) (n : ∫ x, ψ x ^ 2 = 1) : B ≤ energy V ψ := by
  obtain ⟨F, f0, f1, f2⟩ := mollify c s a
  --> F : ℕ → (Fin N → Space) → ℝ;  f0 : Cv F ψ
  --> f1 : ∀ (v : Fin N → Space), Cv (fun K x => (fderiv ℝ (F K) x) v) fun x => (fderiv ℝ ψ x) v
  --> f2 : ∀ (K : ℕ), ContDiff ℝ (↑⊤) (F K) ∧ HasCompactSupport (F K) ∧ ∀ (i j : Fin N), i ≠ j → ∀ (x : Fin N → Space), F K (x ∘ ⇑(Equiv.swap i j)) = -F K x
  have t {F f} (h : @Cv N F f) : Tendsto (fun K => ∫ x, F K x ^ 2) atTop (𝓝 (∫ x, f x ^ 2)) := by simpa using (h.lim (locallyIntegrable_const 1)).2
  have e : Tendsto (fun K => energy V (F K)) atTop (𝓝 (energy V ψ)) := by
    simp only [energy, kin_eq c s, fun K => kin_eq ((f2 K).1.of_le (by simp)) (f2 K).2.1]
    --> ⊢ Tendsto (fun K => (1 / 2 * ∑ i, ∑ k, ∫ (x : Fin N → Space), (fderiv ℝ (F K) x) (Pi.single i (EuclideanSpace.single k 1)) ^ 2) + ∫ (x : Fin N → Space), V x * F K x ^ 2) atTop (𝓝 ((1 / 2 * ∑ i, ∑ k, ∫ (x : Fin N → Space), (fderiv ℝ ψ x) (Pi.single i (EuclideanSpace.single k 1)) ^ 2) + ∫ (x : Fin N → Space), V x * ψ x ^ 2))
    exact .add (.const_mul _ <| tendsto_finsetSum _ fun _ _ => tendsto_finsetSum _ fun _ _ => t (f1 _)) (f0.lim l).2
  have t := t f0; rw [n] at t
  --> t : Tendsto (fun K => ∫ (x : Fin N → Space), F K x ^ 2) atTop (𝓝 1)
  refine (ge_of_tendsto ((t.inv₀ one_ne_zero).mul e) ((t.eventually_const_lt one_pos).mono fun K p => ?_)).trans (by simp)
  --> K : ℕ;  p : 0 < ∫ (x : Fin N → Space), F K x ^ 2
  --> ⊢ B ≤ (∫ (x : Fin N → Space), F K x ^ 2)⁻¹ * energy V (F K)
  refine (h ((√(∫ x, F K x ^ 2))⁻¹ • F K) ⟨contDiff_const.mul (f2 K).1, (f2 K).2.1.mul_left, fun i j e _ x => by simp [(f2 K).2.2 i j e], ?_⟩).trans_eq ?_
  --> ⊢ ∫ (x : Fin N → Space), ((√(∫ (x : Fin N → Space), F K x ^ 2))⁻¹ • F K) x ^ 2 = 1
  · simp [mul_pow, integral_const_mul, p.le, p.ne']
  --> ⊢ energy V ((√(∫ (x : Fin N → Space), F K x ^ 2))⁻¹ • F K) = …
  · simp only [energy, kinetic, fderiv_const_smul_field, Pi.smul_apply, ContinuousLinearMap.smul_apply, smul_eq_mul, mul_pow, ← mul_sum, mul_left_comm (V _), integral_const_mul, inv_pow, sq_sqrt p.le]; /-> ⊢ 1 / 2 * (… * ∫ (a : Fin N → Space), ∑ i, ∑ i_1, (fderiv ℝ (F K) a) (Pi.single i (EuclideanSpace.single i_1 1)) ^ 2) + (∫ (x : Fin N → Space), F K x ^ 2)⁻¹ * ∫ (a : Fin N → Space), V a * F K a ^ 2 = (∫ (x : Fin N → Space), F K x ^ 2)⁻¹ * ((1 / 2 * ∫ (x : Fin N → Space), ∑ i, ∑ k, (fderiv ℝ (F K) x) (Pi.single i (EuclideanSpace.single k 1)) ^ 2) + ∫ (x : Fin N → Space), V x * F K x ^ 2) -/ ring

abbrev Pm (N : ℕ) := Equiv.Perm (Fin N)
def sg (σ : Pm N) : ℝ := (σ.sign : ℤ) / √(Fintype.card (Pm N))
lemma sg_sq (σ : Pm N) : sg σ * sg σ = (Fintype.card (Pm N) : ℝ)⁻¹ := by rw [sg, div_mul_div_comm]; norm_cast; /-> ⊢ ↑↑(Equiv.Perm.sign σ * Equiv.Perm.sign σ) / (√↑(Fintype.card (Pm N)) * √↑(Fintype.card (Pm N))) = (↑(Fintype.card (Pm N)))⁻¹ -/ simp
lemma sg_sw (σ : Pm N) {i j} (h : i ≠ j) : sg (σ * Equiv.swap i j) = -sg σ := by simp [sg, h, neg_div]
def sl (f : Fin N → Fin N → Space → ℝ) (x : Fin N → Space) := ∑ σ : Pm N, sg σ * ∏ i, f i (σ i) (x i)
lemma sl_int (f) (w : (Fin N → Space) → ℝ) (I : Pm N → Pm N → ℝ) (h : ∀ σ τ : Pm N, Integrable (fun x => w x * ∏ i, f i (σ i) (x i) * f i (τ i) (x i)) ∧
    ∫ x, w x * ∏ i, f i (σ i) (x i) * f i (τ i) (x i) = I σ τ) : ∫ x, w x * sl f x ^ 2 = ∑ σ, ∑ τ, sg σ * sg τ * I σ τ := by
  simp only [← (h _ _).2, ← integral_const_mul, ← sum_product']
  --> ⊢ … = ∑ x ∈ univ ×ˢ univ, ∫ (a : Fin N → Space), sg x.1 * sg x.2 * (w a * ∏ i, f i (x.1 i) (a i) * f i (x.2 i) (a i))
  rw [← integral_finsetSum _ fun _ _ => (h _ _).1.const_mul _]
  --> ⊢ … = ∫ (a : Fin N → Space), ∑ i ∈ univ ×ˢ univ, sg i.1 * sg i.2 * (w a * ∏ i_1, f i_1 (i.1 i_1) (a i_1) * f i_1 (i.2 i_1) (a i_1)) ∂volume
  simp only [sl, sq, sum_mul_sum]; simp only [mul_sum, sum_product, prod_mul_distrib]; congr! 4; /-> x✝² : Fin N → Space;  x✝¹ : Pm N;  a✝¹ : x✝¹ ∈ univ;  x✝ : Pm N;  a✝ : x✝ ∈ univ  ⊢ w x✝² * ((sg x✝¹ * ∏ i, f i (x✝¹ i) (x✝² i)) * (sg x✝ * ∏ i, f i (x✝ i) (x✝² i))) = sg x✝¹ * sg x✝ * (w x✝² * ((∏ x, f x (x✝¹ x) (x✝² x)) * ∏ x, f x (x✝ x) (x✝² x))) -/ ring
lemma agree {σ τ : Pm N} {i j} (h : ∀ k, k ≠ i → k ≠ j → σ k = τ k) : τ = σ ∨ τ = σ * Equiv.swap i j := by
  obtain ⟨a, ha⟩ := σ.surjective (τ i); obtain ⟨b, hb⟩ := σ.surjective (τ j)
  --> a : Fin N;  ha : σ a = τ i;  b : Fin N;  hb : σ b = τ j
  have := τ.injective
  --> this : Injective ⇑τ
  simp only [Equiv.ext_iff, Equiv.Perm.mul_apply, Equiv.swap_apply_def]; /-> ⊢ (∀ (x : Fin N), τ x = σ x) ∨ ∀ (x : Fin N), τ x = σ (if x = i then j else if x = j then i else x) -/ grind
lemma sl_one (f : Fin N → Fin N → Space → ℝ) (i) (w : Space → ℝ) (h0 : ∀ k a b, Integrable fun r => f k a r * f k b r) (h1 : ∀ a b, Integrable fun r => w r * (f i a r * f i b r))
    (o : ∀ k ≠ i, ∀ a b, ∫ r, f k a r * f k b r = if a = b then 1 else 0) :
    ∫ x, w (x i) * sl f x ^ 2 = ∑ σ : Pm N, sg σ * sg σ * ∫ r, w r * (f i (σ i) r * f i (σ i) r) := by
  let F (σ τ : Pm N) (k r) := (if k = i then w r else 1) * (f k (σ k) r * f k (τ k) r)
  rw [sl_int f _ (fun σ τ => ∏ k, ∫ r, F σ τ k r) fun σ τ => ?_]
  --> ⊢ ∑ σ, ∑ τ, sg σ * sg τ * ∏ k, ∫ (r : Space), F σ τ k r = …
  · refine sum_congr rfl fun σ _ => ?_
    --> σ : Pm N;  x✝ : σ ∈ univ
    --> ⊢ ∑ τ, sg σ * sg τ * ∏ k, ∫ (r : Space), F σ τ k r = sg σ * sg σ * ∫ (r : Space), w r * (f i (σ i) r * f i (σ i) r)
    rw [Fintype.sum_eq_single σ, Fintype.prod_eq_single i]; simp [F]; /-> ⊢ ∀ (x : Fin N), x ≠ i → ∫ (r : Space), F σ σ x r = 1 -/ simp +contextual [F, o]
    --> ⊢ ∀ (x : Pm N), x ≠ σ → sg σ * sg x * ∏ k, ∫ (r : Space), F σ x k r = 0
    intro τ; contrapose!; intro e
    --> τ : Pm N;  e : sg σ * sg τ * ∏ k, ∫ (r : Space), F σ τ k r ≠ 0  ⊢ τ = σ
    refine (agree (σ := σ) (i := i) (j := i) fun k h _ => ?_).elim id (by simp [← Equiv.Perm.one_def])
    --> k : Fin N;  h x✝ : k ≠ i  ⊢ σ k = τ k
    simpa [F, h, o] using prod_ne_zero_iff.1 (right_ne_zero_of_mul e) k
  --> σ τ : Pm N
  --> ⊢ Integrable (fun x => w (x i) * ∏ i, f i (σ i) (x i) * f i (τ i) (x i)) volume ∧ ∫ (x : Fin N → Space), w (x i) * ∏ i, f i (σ i) (x i) * f i (τ i) (x i) = ∏ k, ∫ (r : Space), F σ τ k r
  · have (x : Fin N → Space) : w (x i) * ∏ k, f k (σ k) (x k) * f k (τ k) (x k) = ∏ k, F σ τ k (x k) := by simp only [F, prod_mul_distrib]; /-> ⊢ w (x i) * ((∏ x_1, f x_1 (σ x_1) (x x_1)) * ∏ x_1, f x_1 (τ x_1) (x x_1)) = (∏ x_1, if x_1 = i then w (x x_1) else 1) * ((∏ x_1, f x_1 (σ x_1) (x x_1)) * ∏ x_1, f x_1 (τ x_1) (x x_1)) -/ simp
    simp only [this]
    --> ⊢ Integrable (fun x => ∏ k, F σ τ k (x k)) volume ∧ ∫ (x : Fin N → Space), ∏ k, F σ τ k (x k) = ∏ k, ∫ (r : Space), F σ τ k r
    exact ⟨.fintype_prod fun k => by by_cases e : k = i <;> simp [F, e, h0, h1], integral_fintype_prod_volume_eq_prod _⟩
lemma sg_sum (g : Fin N → ℝ) : ∑ i, ∑ σ : Pm N, sg σ * sg σ * g (σ i) = ∑ a, g a := by
  rw [sum_comm]; /-> ⊢ ∑ y, ∑ x, sg y * sg y * g (y x) = ∑ a, g a -/ simp [sg_sq, ← mul_sum, Equiv.sum_comp]
structure Orb (f : Fin N → Space → ℝ) : Prop where
  c : ∀ a, ContDiff ℝ 1 (f a)
  s : ∀ a, HasCompactSupport (f a)
  o : ∀ a b, ∫ r, f a r * f b r = if a = b then 1 else 0
variable {f : Fin N → Space → ℝ}
def Sla (f : Fin N → Space → ℝ) := sl fun _ => f
lemma Orb.nb (h : Orb f) (a b) : Nb fun r => f a r * f b r := .of ((h.c a).mul (h.c b)).continuous (h.s a).mul_right
lemma Orb.C (h : Orb f) : ContDiff ℝ 1 (Sla f) := .sum fun _ _ => contDiff_const.mul <| contDiff_prod fun _ _ => (h.c _).comp (by fun_prop)
lemma Orb.S (h : Orb f) : HasCompactSupport (Sla f) := by
  unfold Sla sl; rw [← sum_fn]
  --> ⊢ HasCompactSupport (∑ c, fun x => sg c * ∏ i, (fun x => f) i (c i) (x i))
  refine sum_induction _ _ (fun _ _ => .add) .zero fun σ _ => .of_support_subset_isCompact (isCompact_univ_pi fun i => h.s (σ i)) fun x e i _ => ?_
  --> σ : Pm N;  x✝¹ : σ ∈ univ;  x : Fin N → Space
  --> e : x ∈ support fun x => sg σ * ∏ i, (fun x => f) i (σ i) (x i);  i : Fin N;  x✝ : i ∈ Set.univ
  --> ⊢ x i ∈ (fun i => tsupport (f (σ i))) i
  exact subset_tsupport _ (prod_ne_zero_iff.1 (right_ne_zero_of_mul e) i (mem_univ _))
lemma Sla_anti (i j) (e : i ≠ j) (x) : Sla f (x ∘ Equiv.swap i j) = -Sla f x := by
  unfold Sla sl; rw [← sum_neg_distrib]
  --> ⊢ ∑ σ, sg σ * ∏ i_1, (fun x => f) i_1 (σ i_1) ((x ∘ ⇑(Equiv.swap i j)) i_1) = ∑ x_1, -(sg x_1 * ∏ i, (fun x => f) i (x_1 i) (x i))
  refine Fintype.sum_equiv (.mulRight (Equiv.swap i j)) _ _ fun σ => ?_
  --> σ : Equiv.Perm (Fin N)
  --> ⊢ … = -(sg ((Equiv.mulRight (Equiv.swap i j)) σ) * ∏ i_1, (fun x => f) i_1 (((Equiv.mulRight (Equiv.swap i j)) σ) i_1) (x i_1))
  rw [← Equiv.prod_comp (Equiv.swap i j)]; /-> ⊢ sg σ * ∏ i_1, (fun x => f) ((Equiv.swap i j) i_1) (σ ((Equiv.swap i j) i_1)) ((x ∘ ⇑(Equiv.swap i j)) ((Equiv.swap i j) i_1)) = … -/ simp [sg_sw σ e]
lemma Orb.n (h : Orb f) : ∫ x, Sla f x ^ 2 = 1 := by
  have := sl_int (fun _ => f) (fun _ => 1) (fun σ τ => ∏ k, ∫ r, f (σ k) r * f (τ k) r) fun σ τ => by
    --> σ τ : Pm N
    --> ⊢ Integrable (fun x => 1 * ∏ i, f (σ i) (x i) * f (τ i) (x i)) volume ∧ ∫ (x : Fin N → Space), 1 * ∏ i, f (σ i) (x i) * f (τ i) (x i) = ∏ k, ∫ (r : Space), f (σ k) r * f (τ k) r
    simp only [one_mul]; /-> ⊢ Integrable (fun x => ∏ i, f (σ i) (x i) * f (τ i) (x i)) volume ∧ ∫ (x : Fin N → Space), ∏ i, f (σ i) (x i) * f (τ i) (x i) = … -/ exact ⟨.fintype_prod fun k => (h.nb (σ k) (τ k)).i, integral_fintype_prod_volume_eq_prod fun k r => f (σ k) r * f (τ k) r⟩
  --> this : ∫ (x : Fin N → Space), 1 * sl (fun x => f) x ^ 2 = ∑ σ, ∑ τ, sg σ * sg τ * ∏ k, ∫ (r : Space), f (σ k) r * f (τ k) r
  simpa [h.o, prod_boole, ← Equiv.ext_iff, sg_sq, Sla] using this
lemma Orb.one (h : Orb f) {w} (l : LocallyIntegrable w) : ∑ i, ∫ x, w (x i) * Sla f x ^ 2 = ∑ a, ∫ r, w r * (f a r * f a r) := by
  rw [← sg_sum fun a => ∫ r, w r * (f a r * f a r)]
  --> ⊢ … = ∑ i, ∑ σ, sg σ * sg σ * ∫ (r : Space), w r * (f (σ i) r * f (σ i) r)
  exact sum_congr rfl fun i _ => sl_one _ i w (fun _ a b => (h.nb a b).i)
    (fun a b => l.integrable_smul_right_of_hasCompactSupport ((h.c a).mul (h.c b)).continuous (h.nb a b).c) fun _ _ => h.o
lemma Orb.kin (h : Orb f) (v) : ∑ i, ∫ x, fderiv ℝ (Sla f) x (Pi.single i v) ^ 2 = ∑ a, ∫ r, fderiv ℝ (f a) r v ^ 2 := by
  rw [← sg_sum fun a => ∫ r, fderiv ℝ (f a) r v ^ 2]; refine sum_congr rfl fun i _ => ?_
  --> i : Fin N;  x✝ : i ∈ univ  ⊢ … = ∑ σ, sg σ * sg σ * ∫ (r : Space), (fderiv ℝ (f (σ i)) r) v ^ 2
  let g (k a r) := if k = i then fderiv ℝ (f a) r v else f a r
  have I (k a b) : Integrable fun r => g k a r * g k b r := by
    have d (a) := ((h.c a).continuous_fderiv (by simp)).clm_apply (continuous_const (y := v))
    --> d : ∀ (a : Fin N), Continuous fun x => (fderiv ℝ (f a) x) v
    unfold g; split_ifs; /-> h✝ : k = i  ⊢ Integrable (fun r => (fderiv ℝ (f a) r) v * (fderiv ℝ (f b) r) v) volume -/ exacts [(Nb.of ((d a).mul (d b)) ((h.s a).fderiv_apply ℝ v).mul_right).i, (h.nb a b).i]
  have e (x) : fderiv ℝ (Sla f) x (Pi.single i v) = sl g x := by
    have : HasFDerivAt (Sla f) _ x := HasFDerivAt.fun_sum (u := univ) fun (σ : Pm N) _ => (HasFDerivAt.finsetProd (u := univ) fun k _ =>
      ((h.c (σ k)).differentiable (by simp) _).hasFDerivAt.comp x (hasFDerivAt_apply k x)).const_mul (sg σ)
    --> this : HasFDerivAt (Sla f) (∑ i, sg i • ∑ i_1, (∏ j ∈ univ.erase i_1, (f (i j) ∘ fun f => f j) x) • fderiv ℝ (f (i i_1)) (x i_1) ∘SL ContinuousLinearMap.proj i_1) x
    rw [this.fderiv]; simp [sl]; congr! 2 with σ
    --> σ : Pm N;  a✝ : σ ∈ univ
    --> ⊢ ∑ i_1, (∏ x_1 ∈ univ.erase i_1, f (σ x_1) (x x_1)) * (fderiv ℝ (f (σ i_1)) (x i_1)) (Pi.single i v i_1) = ∏ i, g i (σ i) (x i)
    rw [Fintype.sum_eq_single i (by simp +contextual), ← prod_erase_mul univ _ (mem_univ i)]
    --> ⊢ (∏ x_1 ∈ univ.erase i, f (σ x_1) (x x_1)) * (fderiv ℝ (f (σ i)) (x i)) (Pi.single i v i) = (∏ x_1 ∈ univ.erase i, g x_1 (σ x_1) (x x_1)) * g i (σ i) (x i)
    congr 1; exact prod_congr rfl (by simp +contextual [g]); /-> ⊢ (fderiv ℝ (f (σ i)) (x i)) (Pi.single i v i) = g i (σ i) (x i) -/ simp [g]
  simpa [e, g, sq] using sl_one g i (fun _ => 1) I (by simpa using I i) (by simp +contextual [g, h.o])
lemma Orb.two (h : Orb f) {k} (l : LocallyIntegrable k) : ∑ i, ∑ j ∈ univ.erase i, ∫ x, k (x i - x j) * Sla f x ^ 2 =
    ∑ a, ∑ b, (J (fun r => f a r * f a r) (fun r => f b r * f b r) k - J (fun r => f a r * f b r) (fun r => f b r * f a r) k) := by
  symm; rw [← sg_sum]; refine sum_congr rfl fun i _ => ?_
  --> i : Fin N;  x✝ : i ∈ univ
  --> ⊢ ∑ σ, sg σ * sg σ * ∑ b, (J (fun r => f (σ i) r * f (σ i) r) (fun r => f b r * f b r) k - J (fun r => f (σ i) r * f b r) (fun r => f b r * f (σ i) r) k) = …
  conv_lhs => enter [2, σ]; rw [← Equiv.sum_comp σ, ← sum_erase (a := i) _ (by simp), mul_sum]
  --> ⊢ ∑ σ, ∑ i_1 ∈ univ.erase i, sg σ * sg σ * (J (fun r => f (σ i) r * f (σ i) r) (fun r => f (σ i_1) r * f (σ i_1) r) k - J (fun r => f (σ i) r * f (σ i_1) r) (fun r => f (σ i_1) r * f (σ i) r) k) = …
  rw [sum_comm]; refine sum_congr rfl fun j hj => ?_
  --> j : Fin N;  hj : j ∈ univ.erase i
  --> ⊢ ∑ x, sg x * sg x * (J (fun r => f (x i) r * f (x i) r) (fun r => f (x j) r * f (x j) r) k - J (fun r => f (x i) r * f (x j) r) (fun r => f (x j) r * f (x i) r) k) = …
  have e := ne_of_mem_erase hj
  --> e : j ≠ i
  rw [Sla, sl_int _ _ _ fun σ τ => pairint e _ (fun k => h.nb (σ k) (τ k)) l]
  --> ⊢ … = ∑ σ, ∑ τ, sg σ * sg τ * (J (fun r => f (σ i) r * f (τ i) r) (fun r => f (σ j) r * f (τ j) r) k * ∏ l ∈ {i, j}ᶜ, ∫ (r : Space), f (σ l) r * f (τ l) r)
  refine sum_congr rfl fun σ _ => ?_
  --> σ : Pm N;  x✝ : σ ∈ univ
  --> ⊢ sg σ * sg σ * (J (fun r => f (σ i) r * f (σ i) r) (fun r => f (σ j) r * f (σ j) r) k - J (fun r => f (σ i) r * f (σ j) r) (fun r => f (σ j) r * f (σ i) r) k) = …
  rw [Fintype.sum_eq_add σ (σ * Equiv.swap i j) (by simp [e.symm])]
  --> ⊢ … = sg σ * sg σ * (J (fun r => f (σ i) r * f (σ i) r) (fun r => f (σ j) r * f (σ j) r) k * ∏ l ∈ {i, j}ᶜ, ∫ (r : Space), f (σ l) r * f (σ l) r) + sg σ * sg (σ * Equiv.swap i j) * (J (fun r => f (σ i) r * f ((σ * Equiv.swap i j) i) r) (fun r => f (σ j) r * f ((σ * Equiv.swap i j) j) r) k * ∏ l ∈ {i, j}ᶜ, ∫ (r : Space), f (σ l) r * f ((σ * Equiv.swap i j) l) r)
  · simp +contextual [h.o, prod_boole, sg_sw σ e.symm, Equiv.swap_apply_of_ne_of_ne]; /-> ⊢ … = sg σ * sg σ * … + -(sg σ * sg σ * J (fun r => f (σ i) r * f (σ j) r) (fun r => f (σ j) r * f (σ i) r) k) -/ ring
  --> ⊢ ∀ (x : Pm N), x ≠ σ ∧ x ≠ σ * Equiv.swap i j → sg σ * sg x * (J (fun r => f (σ i) r * f (x i) r) (fun r => f (σ j) r * f (x j) r) k * ∏ l ∈ {i, j}ᶜ, ∫ (r : Space), f (σ l) r * f (x l) r) = 0
  · intro τ t
    --> τ : Pm N;  t : τ ≠ σ ∧ τ ≠ σ * Equiv.swap i j
    --> ⊢ sg σ * sg τ * (J (fun r => f (σ i) r * f (τ i) r) (fun r => f (σ j) r * f (τ j) r) k * ∏ l ∈ {i, j}ᶜ, ∫ (r : Space), f (σ l) r * f (τ l) r) = 0
    rw [← not_or] at t
    --> t : ¬(τ = σ ∨ τ = σ * Equiv.swap i j)
    simp only [h.o, prod_boole]; rw [if_neg fun q => t (agree (by simpa using q))]; /-> ⊢ sg σ * sg τ * (J (fun r => f (σ i) r * f (τ i) r) (fun r => f (σ j) r * f (τ j) r) k * 0) = 0 -/ simp
lemma Orb.en (h : Orb f) (n) : energy (fun x => coulomb n x + ∑ i, moire (x i)) (Sla f) = 1 / 2 * ∑ k, ∑ a, (∫ r, fderiv ℝ (f a) r (EuclideanSpace.single k 1) ^ 2) +
    (1 / 2 * ∑ a, ∑ b, (J (fun r => f a r * f a r) (fun r => f b r * f b r) (kI (.Ioi 0)) - J (fun r => f a r * f b r) (fun r => f b r * f a r) (kI (.Ioi 0)))
    - ∑ a, J (fun r => f a r * f a r) (bg n) (kI (.Ioi 0)) + J (bg n) (bg n) (kI (.Ioi 0)) / 2 + ∑ a, ∫ r, moire r * (f a r * f a r)) := by
  rw [energy, kin_eq h.C h.S, sum_comm]; simp only [h.kin, J_it (h.nb _ _) (bg_nb n) kI_loc, mul_comm (f _ _ * f _ _)]; rw [add_right_inj]
  --> ⊢ ∫ (x : Fin N → Space), (coulomb n x + ∑ i, moire (x i)) * Sla f x ^ 2 = (… - ∑ x, ∫ (x_1 : Space), (∫ (y : Space), bg n y * kI (Set.Ioi 0) (x_1 - y)) * (f x x_1 * f x x_1)) + … + …
  obtain ⟨m, C, b⟩ := ph_bdd n
  --> m : Measurable (ph n (kI (Set.Ioi 0)));  C : ℝ;  b : ∀ (x : Space), ‖ph n (kI (Set.Ioi 0)) x‖ ≤ C
  have := h.one ((memLp_top_of_bound (μ := volume) m.aestronglyMeasurable C (.of_forall b)).locallyIntegrable le_top)
  --> this : ∑ i, ∫ (x : Fin N → Space), ph n (kI (Set.Ioi 0)) (x i) * Sla f x ^ 2 = ∑ a, ∫ (r : Space), ph n (kI (Set.Ioi 0)) r * (f a r * f a r)
  conv_rhs at this => unfold ph
  --> this : … = ∑ a, ∫ (r : Space), (∫ (y : Space), bg n y * kI (Set.Ioi 0) (r - y)) * (f a r * f a r)
  rw [← h.two kI_loc, ← h.one (w := moire) moire_cont.locallyIntegrable, ← this]
  --> ⊢ … = ((1 / 2 * ∑ i, ∑ j ∈ univ.erase i, ∫ (x : Fin N → Space), kI (Set.Ioi 0) (x i - x j) * Sla f x ^ 2) - ∑ i, ∫ (x : Fin N → Space), ph n (kI (Set.Ioi 0)) (x i) * Sla f x ^ 2) + … + ∑ i, ∫ (x : Fin N → Space), moire (x i) * Sla f x ^ 2
  clear this
  have I {V : (Fin N → Space) → ℝ} (l : LocallyIntegrable V) : Integrable fun x => V x * Sla f x ^ 2 := loc_sq (V := V) (ψ := Sla f) l h.C.continuous h.S
  have i0 (i : Fin N) (j : Fin N) (e : j ∈ univ.erase i) := I (pair_loc (i := i) (j := j) (ne_of_mem_erase e))
  --> i0 : ∀ (i j : Fin N), j ∈ univ.erase i → Integrable (fun x => kI (Set.Ioi 0) (x i - x j) * Sla f x ^ 2) volume
  have i1 (i : Fin N) (_ : i ∈ univ) := integrable_finsetSum (univ.erase i) (f := fun j x => kI (.Ioi 0) (x i - x j) * Sla f x ^ 2) (i0 i)
  --> i1 : ∀ i ∈ univ, Integrable (fun a => ∑ i_1 ∈ univ.erase i, kI (Set.Ioi 0) (a i - a i_1) * Sla f a ^ 2) volume
  have i2 (i : Fin N) (_ : i ∈ univ) := I (ph_loc n i)
  --> i2 : ∀ i ∈ univ, Integrable (fun x => ph n (kI (Set.Ioi 0)) (x i) * Sla f x ^ 2) volume
  have i3 (i : Fin N) (_ : i ∈ univ) := I (V := fun x => moire (x i)) (moire_cont.comp (continuous_apply i)).locallyIntegrable
  --> i3 : ∀ i ∈ univ, Integrable (fun x => moire (x i) * Sla f x ^ 2) volume
  have j1 := (integrable_finsetSum _ i1).const_mul (1 / 2)
  --> j1 : Integrable (fun x => 1 / 2 * ∑ i, ∑ i_1 ∈ univ.erase i, kI (Set.Ioi 0) (x i - x i_1) * Sla f x ^ 2) volume
  have j2 := integrable_finsetSum _ i2
  --> j2 : Integrable (fun a => ∑ i, ph n (kI (Set.Ioi 0)) (a i) * Sla f a ^ 2) volume
  simp only [coulomb_eq, add_mul, sub_mul, mul_assoc, sum_mul]
  --> ⊢ ∫ (x : Fin N → Space), 1 / 2 * ∑ x_1, ∑ i ∈ univ.erase x_1, kI (Set.Ioi 0) (x x_1 - x i) * Sla f x ^ 2 - ∑ i, … + … * Sla f x ^ 2 + ∑ i, moire (x i) * Sla f x ^ 2 = ((1 / 2 * ∑ i, ∑ j ∈ univ.erase i, ∫ (x : Fin N → Space), kI (Set.Ioi 0) (x i - x j) * Sla f x ^ 2) - ∑ i, ∫ (x : Fin N → Space), ph n (kI (Set.Ioi 0)) (x i) * Sla f x ^ 2) + J (bg n) (bg n) (kI (Set.Ioi 0)) / 2 + …
  rw [integral_add _ (integrable_finsetSum _ i3), integral_add _ ((int_sq h.C.continuous h.S).const_mul _), integral_sub j1 j2]
  --> ⊢ (((∫ (a : Fin N → Space), 1 / 2 * ∑ i, ∑ i_1 ∈ univ.erase i, kI (Set.Ioi 0) (a i - a i_1) * Sla f a ^ 2) - ∫ (a : Fin N → Space), ∑ i, ph n (kI (Set.Ioi 0)) (a i) * Sla f a ^ 2) + ∫ (a : Fin N → Space), … * Sla f a ^ 2) + ∫ (a : Fin N → Space), ∑ i, moire (a i) * Sla f a ^ 2 = …
  · simp only [integral_const_mul, h.n, mul_one, integral_finsetSum _ i1, integral_finsetSum _ i2, integral_finsetSum _ i3]
    --> ⊢ ((1 / 2 * ∑ i, ∫ (a : Fin N → Space), …) - ∑ i, ∫ (a : Fin N → Space), …) + … + ∑ i, ∫ (a : Fin N → Space), moire (a i) * Sla f a ^ 2 = (… - ∑ i, ∫ (a : Fin N → Space), ph n (kI (Set.Ioi 0)) (a i) * Sla f a ^ 2) + … + ∑ i, ∫ (a : Fin N → Space), moire (a i) * Sla f a ^ 2
    rw [sum_congr rfl fun i _ => integral_finsetSum _ (i0 i)]
  --> ⊢ Integrable (fun a => 1 / 2 * ∑ x, ∑ i ∈ univ.erase x, kI (Set.Ioi 0) (a x - a i) * Sla f a ^ 2 - ∑ i, ph n (kI (Set.Ioi 0)) (a i) * Sla f a ^ 2) volume
  · exact j1.sub' j2
  --> ⊢ Integrable (fun x => …) volume
  · exact (j1.sub' j2).fun_add ((int_sq h.C.continuous h.S).const_mul _)

lemma theta1 {c : ℝ} (h : 0 < c) (k : c ≤ 0.57) (x : ℝ) : |√(c / π) * ∑' n : ℤ, exp (-c * (n + x) ^ 2) - 1| ≤ c / 1000000 := by
  have P := Complex.tsum_exp_neg_quadratic (a := (π / c : ℝ)) (by rw [Complex.ofReal_re]; positivity) (-Complex.I * x)
  --> P : ∑' (n : ℤ), Complex.exp (-↑π * ↑(π / c) * ↑n ^ 2 + 2 * ↑π * (-Complex.I * ↑x) * ↑n) = 1 / ↑(π / c) ^ (1 / 2) * ∑' (n : ℤ), Complex.exp (-↑π / ↑(π / c) * (↑n + Complex.I * (-Complex.I * ↑x)) ^ 2)
  have P := P.trans (show _ = ((√(c / π) * ∑' n : ℤ, exp (-c * (n + x) ^ 2) : ℝ) : ℂ) by
    rw [← inv_div π, sqrt_inv, sqrt_eq_rpow, Complex.ofReal_mul, Complex.ofReal_inv, Complex.ofReal_cpow (by positivity), Complex.ofReal_tsum]
    --> ⊢ … = (↑(π / c) ^ ↑(1 / 2))⁻¹ * ∑' (a : ℤ), ↑(rexp (-c * (↑a + x) ^ 2))
    simp [← mul_assoc, neg_div])
  --> P : … = ↑(√(c / π) * ∑' (n : ℤ), rexp (-c * (↑n + x) ^ 2))
  have q : exp (-π ^ 2 / c) ≤ c / 4000000 := by
    have u : 17 ≤ π ^ 2 / c := by grw [k, ← pi_gt_d2]; /-> ⊢ 17 ≤ 3.14 ^ 2 / 0.57 -/ norm_num
    rw [neg_div, exp_neg, inv_le_comm₀ (by positivity) (by positivity), show π ^ 2 / c = (π ^ 2 / c - 15) + (15:ℕ) * 1 by ring, exp_add, exp_nat_mul]
    --> ⊢ (c / 4000000)⁻¹ ≤ rexp (π ^ 2 / c - 15) * rexp 1 ^ 15
    grw [← exp_one_gt_d9, ← add_one_le_exp]
    --> ⊢ (c / 4000000)⁻¹ ≤ (π ^ 2 / c - 15 + 1) * 2.7182818283 ^ 15
    have : 3 ^ 2 / c ≤ π ^ 2 / c := by grw [← pi_gt_three]
    rw [inv_div]; ring_nf at u this ⊢; /-> u : 17 ≤ π ^ 2 * c⁻¹;  this : c⁻¹ * 9 ≤ π ^ 2 * c⁻¹  ⊢ (long) -/ linarith
  generalize hf : (fun n : ℤ => Complex.exp _) = f at P
  --> f : ℤ → ℂ
  --> hf : (fun n => Complex.exp (-↑π * ↑(π / c) * ↑n ^ 2 + 2 * ↑π * (-Complex.I * ↑x) * ↑n)) = f
  --> P : tsum f = ↑(√(c / π) * ∑' (n : ℤ), rexp (-c * (↑n + x) ^ 2))
  have b (n : ℤ) : ‖f n‖ ≤ (c / 4000000) ^ n.natAbs := by
    grw [← q, ← hf, Complex.norm_exp, ← exp_nat_mul, exp_le_exp]
    --> ⊢ (-↑π * ↑(π / c) * ↑n ^ 2 + 2 * ↑π * (-Complex.I * ↑x) * ↑n).re ≤ ↑n.natAbs * (-π ^ 2 / c)
    have : (n.natAbs : ℝ) ≤ n ^ 2 := by rw [← Int.cast_natCast]; /-> ⊢ ↑↑n.natAbs ≤ ↑n ^ 2 -/ exact_mod_cast Int.natAbs_le_self_sq n
    have := mul_le_mul_of_nonneg_left this (by positivity : 0 ≤ π ^ 2 / c)
    --> this : π ^ 2 / c * ↑n.natAbs ≤ π ^ 2 / c * ↑n ^ 2
    simp [sq, -Nat.cast_natAbs]; /-> ⊢ -(π * (π / c) * (↑n * ↑n)) ≤ ↑n.natAbs * (-(π * π) / c) -/ linear_combination this
  have g := (hasSum_geometric_of_lt_one (r := c / 4000000) (by positivity) (by linarith)).mul_right (c / 4000000)
  --> g : HasSum (fun i => (c / 4000000) ^ i * (c / 4000000)) ((1 - c / 4000000)⁻¹ * (c / 4000000))
  have b1 (n : ℕ) : ‖f (n + 1)‖ ≤ (c / 4000000) ^ n * (c / 4000000) := b _
  have b2 (n : ℕ) : ‖f (-(n + 1))‖ ≤ (c / 4000000) ^ n * (c / 4000000) := b _
  rw [tsum_of_add_one_of_neg_add_one (.of_norm_bounded g.summable b1) (.of_norm_bounded g.summable b2), show f 0 = 1 by simp [← hf], add_right_comm] at P
  --> P : ∑' (n : ℕ), f (↑n + 1) + ∑' (n : ℕ), f (-(↑n + 1)) + 1 = ↑(√(c / π) * ∑' (n : ℤ), rexp (-c * (↑n + x) ^ 2))
  rw [← norm_eq_abs, ← Complex.norm_real, Complex.ofReal_sub, ← P, Complex.ofReal_one, add_sub_cancel_right]
  --> ⊢ ‖∑' (n : ℕ), f (↑n + 1) + ∑' (n : ℕ), f (-(↑n + 1))‖ ≤ c / 1000000
  grw [norm_add_le, tsum_of_norm_bounded g b1, tsum_of_norm_bounded g b2, ← (by linarith : 1 / 2 ≤ 1 - c / 4000000)]; /-> ⊢ (1 / 2)⁻¹ * (c / 4000000) + (1 / 2)⁻¹ * (c / 4000000) ≤ c / 1000000 -/ linarith
lemma theta2 {t a : ℝ} (h : 0 < t) (k : t ≤ 0.04) (p : 0 < a) (q : a ^ 2 ≤ 354) (x : ℝ) :
    ∃ v, HasSum (fun n : ℤ => t * a / √π * exp (-t ^ 2 * (x + a * n) ^ 2)) v ∧ 1 - 0.0004 * t ^ 2 ≤ v ∧ v ≤ 1 + 0.0004 * t ^ 2 := by
  have b : (t * a) ^ 2 ≤ t ^ 2 * 354 := by grw [mul_pow, q]
  have k := pow_le_pow_left₀ h.le k 2
  --> k : t ^ 2 ≤ 4e-2 ^ 2
  have := theta1 (c := (t * a) ^ 2) (by positivity) (by linarith) (x / a)
  --> this : |√((t * a) ^ 2 / π) * ∑' (n : ℤ), rexp (-(t * a) ^ 2 * (↑n + x / a) ^ 2) - 1| ≤ (t * a) ^ 2 / 1000000
  have e (n : ℤ) : -(t * a) ^ 2 * (n + x / a) ^ 2 = -t ^ 2 * (x + a * n) ^ 2 := by field_simp; /-> ⊢ -(a * ↑n + x) ^ 2 = -(x + a * ↑n) ^ 2 -/ ring
  rw [sqrt_div (sq_nonneg _), sqrt_sq (by positivity), ← tsum_mul_left, abs_le] at this
  --> this : -((t * a) ^ 2 / 1000000) ≤ ∑' (x_1 : ℤ), t * a / √π * rexp (-(t * a) ^ 2 * (↑x_1 + x / a) ^ 2) - 1 ∧ ∑' (x_1 : ℤ), t * a / √π * rexp (-(t * a) ^ 2 * (↑x_1 + x / a) ^ 2) - 1 ≤ (t * a) ^ 2 / 1000000
  simp only [e] at this; obtain ⟨_, _⟩ := this; have := sq_nonneg t
  --> left✝ : -((t * a) ^ 2 / 1000000) ≤ ∑' (x_1 : ℤ), t * a / √π * rexp (-t ^ 2 * (x + a * ↑x_1) ^ 2) - 1
  --> right✝ : ∑' (x_1 : ℤ), t * a / √π * rexp (-t ^ 2 * (x + a * ↑x_1) ^ 2) - 1 ≤ (t * a) ^ 2 / 1000000
  --> this : 0 ≤ t ^ 2
  refine ⟨_, Summable.hasSum (by_contra fun s => ?_), ?_, ?_⟩
  --> s : ¬Summable fun n => t * a / √π * rexp (-t ^ 2 * (x + a * ↑n) ^ 2)  ⊢ False
  · linarith [tsum_eq_zero_of_not_summable s]
  --> ⊢ 1 - 4e-4 * t ^ 2 ≤ ∑' (b : ℤ), t * a / √π * rexp (-t ^ 2 * (x + a * ↑b) ^ 2)
  all_goals linarith
lemma theta {t : ℝ} (h : 0 < t) (k : t ≤ 0.04) (r) : ∃ v, HasSum (fun R => ga t (r + La R)) v ∧ |v - π / AA / t ^ 2| ≤ 0.00001 := by
  choose u a b c using fun q : ℤ => theta2 (a := 10.85 * √3) h k (by positivity) (by norm_num [mul_pow]) (r 0 + 5.425 * √3 * q)
  --> u : ℤ → ℝ
  --> a : ∀ (q : ℤ), HasSum (fun n => t * (10.85 * √3) / √π * rexp (-t ^ 2 * (r.ofLp 0 + 5.425 * √3 * ↑q + 10.85 * √3 * ↑n) ^ 2)) (u q)
  --> b : ∀ (q : ℤ), 1 - 4e-4 * t ^ 2 ≤ u q;  c : ∀ (q : ℤ), u q ≤ 1 + 4e-4 * t ^ 2
  obtain ⟨v, d, e, f⟩ := theta2 (a := 16.275) h k (by positivity) (by norm_num) (r 1)
  --> v : ℝ;  d : HasSum (fun n => t * 16.275 / √π * rexp (-t ^ 2 * (r.ofLp 1 + 16.275 * ↑n) ^ 2)) v
  --> e : 1 - 4e-4 * t ^ 2 ≤ v;  f : v ≤ 1 + 4e-4 * t ^ 2
  have A := AA_pos
  --> A : 0 < AA
  have a (q : ℤ) : HasSum (fun p => AA * t ^ 2 / π * ga t (r + La (p, q))) _ := ((a q).mul_left (t * 16.275 / √π * exp (-t ^ 2 * (r 1 + 16.275 * q) ^ 2))).congr_fun fun p => by
    --> q p : ℤ
    --> ⊢ AA * t ^ 2 / π * ga t (r + La (p, q)) = t * 16.275 / √π * rexp (-t ^ 2 * (r.ofLp 1 + 16.275 * ↑q) ^ 2) * (t * (10.85 * √3) / √π * rexp (-t ^ 2 * (r.ofLp 0 + 5.425 * √3 * ↑q + 10.85 * √3 * ↑p) ^ 2))
    rw [mul_mul_mul_comm, ← exp_add, div_mul_div_comm, mul_self_sqrt pi_pos.le]; simp only [AA, ga, nsq, PiLp.add_apply, La0, La1]; /-> ⊢ 10.85 * √3 * 16.275 * t ^ 2 / π * rexp (-t ^ 2 * ((r.ofLp 0 + 5.425 * √3 * (2 * ↑p + ↑q)) ^ 2 + (r.ofLp 1 + 16.275 * ↑q) ^ 2)) = t * 16.275 * (t * (10.85 * √3)) / π * rexp (-t ^ 2 * (r.ofLp 1 + 16.275 * ↑q) ^ 2 + -t ^ 2 * …) -/ ring_nf
  --> a : ∀ (q : ℤ), HasSum (fun p => AA * t ^ 2 / π * ga t (r + La (p, q))) (t * 16.275 / √π * rexp (-t ^ 2 * (r.ofLp 1 + 16.275 * ↑q) ^ 2) * u q)
  have p (r) : 0 ≤ AA * t ^ 2 / π * ga t r := by unfold ga; /-> ⊢ 0 ≤ AA * t ^ 2 / π * rexp (-t ^ 2 * ‖r‖ ^ 2) -/ positivity
  obtain ⟨w, s⟩ := (summable_prod_of_nonneg fun R : ℤ × ℤ => p (r + La (R.2, R.1))).2 ⟨fun q => (a q).summable,
    (d.summable.mul_right (1 + 0.0004 * t ^ 2)).of_nonneg_of_le (fun _ => tsum_nonneg fun _ => p _) fun q => by grw [(a q).tsum_eq, c]⟩
  --> w : ℝ;  s : HasSum (fun R => AA * t ^ 2 / π * ga t (r + La (R.2, R.1))) w
  have l1 := hasSum_le (fun q => by grw [c]) (s.prod_fiberwise a) (d.mul_right (1 + 0.0004 * t ^ 2))
  --> l1 : w ≤ v * (1 + 4e-4 * t ^ 2)
  have l2 := hasSum_le (fun q => by grw [← b]) (d.mul_right (1 - 0.0004 * t ^ 2)) (s.prod_fiberwise a)
  --> l2 : v * (1 - 4e-4 * t ^ 2) ≤ w
  refine ⟨_, (((Equiv.prodComm ℤ ℤ).hasSum_iff.2 s).mul_left (π / AA / t ^ 2)).congr_fun fun R => by simp; field_simp, ?_⟩
  --> ⊢ |π / AA / t ^ 2 * w - π / AA / t ^ 2| ≤ 1e-5
  have k := pow_le_pow_left₀ h.le k 2
  --> k : t ^ 2 ≤ 4e-2 ^ 2
  have : |w - 1| ≤ t ^ 2 * 0.0009 := by rw [abs_le]; /-> ⊢ -(t ^ 2 * 9e-4) ≤ w - 1 ∧ w - 1 ≤ t ^ 2 * 9e-4 -/ constructor <;> nlinarith only [k, l1, l2, e, f, sq_nonneg t]
  grw [← mul_sub_one, abs_mul, this, abs_of_pos (by positivity), ← mul_assoc, div_mul_cancel₀ _ (by positivity), pi_lt_d2, AA, ← s3.1]; /-> ⊢ 3.15 / (10.85 * 1.73 * 16.275) * 9e-4 ≤ 1e-5 -/ norm_num
lemma theta_le {t : ℝ} (h : 0 < t) (k : t ≤ 0.04) (r s) : ∑ R ∈ s, ga t (r + La R) ≤ 1 / t ^ 2 := by
  obtain ⟨v, a, b⟩ := theta h k r
  --> v : ℝ;  a : HasSum (fun R => ga t (r + La R)) v;  b : |v - π / AA / t ^ 2| ≤ 1e-5
  grw [sum_le_hasSum s (fun _ _ => (ga_pos _ _).le) a, sub_le_iff_le_add.1 (abs_le.1 b).2, add_div' _ _ _ (by positivity)]
  --> ⊢ (1e-5 * t ^ 2 + π / AA) / t ^ 2 ≤ 1 / t ^ 2
  refine div_le_div_of_nonneg_right ?_ (sq_nonneg _)
  --> ⊢ 1e-5 * t ^ 2 + π / AA ≤ 1
  grw [AA, k, pi_lt_d2, ← s3.1]; /-> ⊢ 1e-5 * 4e-2 ^ 2 + 3.15 / (10.85 * 1.73 * 16.275) ≤ 1 -/ norm_num
lemma second : ∃ C ≥ 0, ∀ t ∈ Set.Ioc (0:ℝ) 0.04, ∀ R x y : Space, ‖x‖ ≤ 42 → ‖y‖ ≤ 42 →
    ‖ga t (x - y + R) - (ga t (x + R) + (ga t (-y + R) - ga t R))‖ ≤ C * (t ^ 2 * ga (t / 2) R) := by
  obtain ⟨M, hM⟩ : ∃ M : ℝ, 60000 ≤ M := ⟨_, le_rfl⟩
  refine ⟨2 * exp M, by positivity, fun t ⟨t0, t1⟩ R x y hx hy => ?_⟩
  --> t : ℝ;  x✝ : t ∈ Set.Ioc 0 4e-2;  R x y : Space;  hx : ‖x‖ ≤ 42;  hy : ‖y‖ ≤ 42;  t0 : 0 < t
  --> t1 : t ≤ 4e-2
  --> ⊢ ‖ga t (x - y + R) - (ga t (x + R) + (ga t (-y + R) - ga t R))‖ ≤ 2 * rexp M * (t ^ 2 * ga (t / 2) R)
  have t1 : t ≤ 1 := by linarith
  rw [sub_eq_add_neg x]; rw [← norm_neg] at hy; generalize -y = y at hy
  --> ⊢ ‖ga t (x + y + R) - (ga t (x + R) + (ga t (y + R) - ga t R))‖ ≤ 2 * rexp M * (t ^ 2 * ga (t / 2) R)
  let U := 84 * (t * ‖R‖) + 3528
  have U0 : 0 ≤ t * ‖R‖ := by positivity
  have e {u s : ℝ} (s0 : 0 < s) (s1 : s ≤ 1) (h : |u| ≤ s * U) : |exp u| ≤ exp U ∧ |exp u - 1| ≤ s * exp U * exp U := by
    have : |u| ≤ U := h.trans (mul_le_of_le_one_left (by positivity) s1)
    refine ⟨by grw [abs_exp, le_abs_self u, this], ?_⟩
    --> ⊢ |rexp u - 1| ≤ s * rexp U * rexp U
    have a := Complex.norm_exp_sub_sum_le_norm_mul_exp u 1
    --> a : ‖Complex.exp ↑u - ∑ m ∈ range 1, ↑u ^ m / ↑m.factorial‖ ≤ ‖↑u‖ ^ 1 * rexp ‖↑u‖
    simp at a; norm_cast at a
    --> a : ‖rexp u - 1‖ ≤ |u| * rexp |u|
    refine a.trans (mul_le_mul (h.trans ?_) (by gcongr) (by positivity) (by positivity))
    --> ⊢ s * U ≤ s * rexp U
    gcongr; /-> ⊢ U ≤ rexp U -/ linarith [add_one_le_exp U]
  let a (x : Space) := -t * (t * ‖x‖ ^ 2 + 2 * t * inner ℝ x R)
  have A (x) (hx : ‖x‖ ≤ 42) := e (u := a x) t0 t1 <| by
    --> hx✝ : ‖x✝‖ ≤ 42  ⊢ |a x| ≤ t * U
    rw [abs_mul, abs_neg, abs_of_pos t0]; gcongr
    --> ⊢ |t * ‖x‖ ^ 2 + 2 * t * inner ℝ x R| ≤ U
    grw [abs_add_le]; simp only [abs_mul, abs_of_pos t0, abs_sq, abs_two]; grw [abs_real_inner_le_norm, hx]; unfold U; /-> ⊢ t * 42 ^ 2 + 2 * t * (42 * ‖R‖) ≤ 84 * (t * ‖R‖) + 3528 -/ linarith
  --> A : ∀ (x : Space), ‖x‖ ≤ 42 → |rexp (a x)| ≤ rexp U ∧ |rexp (a x) - 1| ≤ t * rexp U * rexp U
  have B := e (u := t ^ 2 * (-2 * inner ℝ x y)) (pow_pos t0 2) (pow_le_one₀ t0.le t1) <| by
    --> ⊢ |t ^ 2 * (-2 * inner ℝ x y)| ≤ t ^ 2 * U
    rw [abs_mul, abs_sq]; gcongr; grw [abs_mul, abs_real_inner_le_norm, hx, hy]; /-> ⊢ |(-2)| * (42 * 42) ≤ U -/ norm_num [U, U0]
  --> B : |rexp (t ^ 2 * (-2 * inner ℝ x y))| ≤ rexp U ∧ |rexp (t ^ 2 * (-2 * inner ℝ x y)) - 1| ≤ t ^ 2 * rexp U * rexp U
  rw [show ga t (x + y + R) - (ga t (x + R) + (ga t (y + R) - ga t R)) = ga t R * ((exp (a x) - 1) * (exp (a y) - 1) + exp (a x) * exp (a y) * (exp (t ^ 2 * (-2 * inner ℝ x y)) - 1)) by
    simp only [ga, a, norm_add_sq_real, inner_add_left, mul_sub, sub_mul, mul_add, mul_one, one_mul, ← exp_add]; ring_nf]
  --> ⊢ ‖ga t R * ((rexp (a x) - 1) * (rexp (a y) - 1) + rexp (a x) * rexp (a y) * (rexp (t ^ 2 * (-2 * inner ℝ x y)) - 1))‖ ≤ 2 * rexp M * (t ^ 2 * ga (t / 2) R)
  grw [norm_eq_abs, abs_mul, abs_add_le]; simp only [abs_mul]
  --> ⊢ |ga t R| * (|rexp (a x) - 1| * |rexp (a y) - 1| + |rexp (a x)| * |rexp (a y)| * |rexp (t ^ 2 * (-2 * inner ℝ x y)) - 1|) ≤ 2 * rexp M * (t ^ 2 * ga (t / 2) R)
  grw [(A x hx).1, (A x hx).2, (A y hy).1, (A y hy).2, B.2]
  --> ⊢ |ga t R| * (t * rexp U * rexp U * (t * rexp U * rexp U) + rexp U * rexp U * (t ^ 2 * rexp U * rexp U)) ≤ 2 * rexp M * (t ^ 2 * ga (t / 2) R)
  trans 2 * t ^ 2 * (ga t R * exp U ^ 4); rw [abs_of_pos (ga_pos _ _)]; /-> ⊢ ga t R * … ≤ 2 * t ^ 2 * (ga t R * rexp U ^ 4) -/ linarith
  --> ⊢ 2 * t ^ 2 * (ga t R * rexp U ^ 4) ≤ 2 * rexp M * (t ^ 2 * ga (t / 2) R)
  trans 2 * t ^ 2 * (exp M * ga (t / 2) R); swap; /-> ⊢ 2 * t ^ 2 * (rexp M * ga (t / 2) R) ≤ 2 * rexp M * (t ^ 2 * ga (t / 2) R) -/ linarith
  --> ⊢ 2 * t ^ 2 * (ga t R * rexp U ^ 4) ≤ 2 * t ^ 2 * (rexp M * ga (t / 2) R)
  simp only [ga, ← exp_nat_mul, ← exp_add]; gcongr _ * exp ?_; simp only [U]; push_cast; /-> ⊢ -t ^ 2 * ‖R‖ ^ 2 + 4 * (84 * (t * ‖R‖) + 3528) ≤ M + -(t / 2) ^ 2 * ‖R‖ ^ 2 -/ linarith [sq_nonneg (t * ‖R‖ - 224)]
lemma J_null {f k : Space → ℝ} (h : Nb f) (z : ∫ r, f r = 0) (n : ∫ r, ‖f r‖ ≤ 2) (c : Continuous k) (a b : Space → ℝ) (ca : Continuous a) (cb : Continuous b) {B} (p : 0 ≤ B)
    (l : ∀ x y, f x ≠ 0 → f y ≠ 0 → ‖k (x - y) - (a x + b y)‖ ≤ B) : ‖J f f k‖ ≤ 4 * B := by
  have i {a : Space → ℝ} (c : Continuous a) : Integrable fun x => f x * a x := (integrableOn_iff_integrable_of_support_subset ((support_mul_subset_left _ _).trans (subset_tsupport _))).1 (h.i.integrableOn.mul_continuousOn c.continuousOn h.c)
  have e := integral_sub (J_int h h c.locallyIntegrable) (((i ca).mul_prod h.i).fun_add (h.i.mul_prod (i cb)))
  --> e : ∫ (a_1 : Space × Space), f a_1.1 * f a_1.2 * k (a_1.1 - a_1.2) - (f a_1.1 * a a_1.1 * f a_1.2 + f a_1.1 * (f a_1.2 * b a_1.2)) = (∫ (a : Space × Space), f a.1 * f a.2 * k (a.1 - a.2)) - ∫ (a_1 : Space × Space), f a_1.1 * a a_1.1 * f a_1.2 + f a_1.1 * (f a_1.2 * b a_1.2)
  rw [← J, Measure.volume_eq_prod, integral_add ((i ca).mul_prod h.i) (h.i.mul_prod (i cb)), integral_prod_mul (fun x => f x * a x), integral_prod_mul f fun x => f x * b x, z, mul_zero, zero_mul, add_zero, sub_zero] at e
  --> e : ∫ (a_1 : Space × Space), … ∂volume.prod volume = J f f k
  rw [← e]; refine (norm_integral_le_of_norm_le ((h.i.norm.mul_prod h.i.norm).mul_const B) (.of_forall fun ⟨x, y⟩ => ?_)).trans ?_
  --> x✝ : Space × Space;  x y : Space
  --> ⊢ ‖f (x, y).1 * f (x, y).2 * k ((x, y).1 - (x, y).2) - (f (x, y).1 * a (x, y).1 * f (x, y).2 + f (x, y).1 * (f (x, y).2 * b (x, y).2))‖ ≤ ‖f (x, y).1‖ * ‖f (x, y).2‖ * B
  · by_cases u : f x = 0; /-> u : f x = 0 -/ simp [u]
    --> u : ¬f x = 0
    by_cases v : f y = 0; /-> v : f y = 0 -/ simp [v]
    --> v : ¬f y = 0
    grw [← l x y u v, ← norm_mul, ← norm_mul]; apply le_of_eq; congr 1; /-> ⊢ … = f (x, y).1 * f (x, y).2 * (k (x - y) - (a x + b y)) -/ ring
  --> ⊢ ∫ (x : Space × Space), ‖f x.1‖ * ‖f x.2‖ * B ∂volume.prod volume ≤ 4 * B
  · rw [integral_mul_const, integral_prod_mul (‖f ·‖) (‖f ·‖)]; grw [n, n]; /-> ⊢ 2 * 2 * B ≤ 4 * B -/ linarith
lemma J_sum {f g : Space → ℝ} (h : Nb f) (k : Nb g) {ι : Type} (s : Finset ι) {K : ι → Space → ℝ} (c : ∀ i, Continuous (K i)) : J f g (fun r => ∑ i ∈ s, K i r) = ∑ i ∈ s, J f g (K i) := by
  simp only [J, mul_sum]; /-> ⊢ ∫ (p : Space × Space), ∑ i ∈ s, f p.1 * g p.2 * K i (p.1 - p.2) = ∑ i ∈ s, ∫ (p : Space × Space), f p.1 * g p.2 * K i (p.1 - p.2) -/ exact integral_finsetSum _ fun i _ => J_int h k (c i).locallyIntegrable
lemma J_mul (f g k : Space → ℝ) (c : ℝ) : J f g (fun r => c * k r) = c * J f g k := by simp only [J, mul_left_comm _ c, integral_const_mul]
lemma neutral {f : Space → ℝ} (h : Nb f) (s : Sm f) (z : ∫ r, f r = 0) (n : ∫ r, ‖f r‖ ≤ 2) :
    ∃ v ≤ 0.000002, Tendsto (fun n => J (Pe n f) (Pe n f) (kI (.Ioc 0 0.04)) / n ^ 2) atTop (𝓝 v) := by
  simp only [J_pe h h (kI_cont _ _).locallyIntegrable]
  --> ⊢ ∃ v ≤ 2e-6, Tendsto (fun n => av n fun R => J f f fun r => kI (Set.Ioc 0 4e-2) (r + La R)) atTop (𝓝 v)
  let d (R t) := J f f fun r => ga t (r + La R)
  have ff : Integrable fun p : Space × Space => f p.1 * f p.2 := h.i.mul_prod h.i
  have i (R) : Integrable (uncurry fun t (p : Space × Space) => f p.1 * f p.2 * ga t (p.1 - p.2 + La R)) ((volume.restrict (.Ioc 0 0.04)).prod volume) :=
    (ff.comp_snd _).mul_bdd (c := 1) (Continuous.aestronglyMeasurable (by fun_prop)) (.of_forall fun _ => by simp [ga]; /-> R : ℤ × ℤ;  x✝ : ℝ × Space × Space  ⊢ 0 ≤ x✝.1 ^ 2 * ‖x✝.2.1 - x✝.2.2 + La R‖ ^ 2 -/ positivity)
  have j (R) : IntegrableOn (d R) (.Ioc 0 0.04) := (i R).integral_prod_left
  obtain ⟨C, C0, hC⟩ := second
  --> C : ℝ;  C0 : C ≥ 0
  --> hC : ∀ t ∈ Set.Ioc 0 4e-2, ∀ (R x y : Space), ‖x‖ ≤ 42 → ‖y‖ ≤ 42 → ‖ga t (x - y + R) - (ga t (x + R) + (ga t (-y + R) - ga t R))‖ ≤ C * (t ^ 2 * ga (t / 2) R)
  refine ⟨_, ?_, av_lim (((hasSum_integral_of_summable_integral_norm j ?_).mul_left (2 / √π)).congr_fun fun R => ?_)⟩
  rotate_left
  --> ⊢ Summable fun i => ∫ (a : ℝ) in Set.Ioc 0 4e-2, ‖d i a‖
  · refine summable_of_sum_le (c := ∫ _ in .Ioc (0:ℝ) 0.04, 16 * C) (fun _ => by positivity) fun I => ?_
    --> I : Finset (ℤ × ℤ)
    --> ⊢ ∑ x ∈ I, ∫ (a : ℝ) in Set.Ioc 0 4e-2, ‖d x a‖ ≤ ∫ (x : ℝ) in Set.Ioc 0 4e-2, 16 * C
    rw [← integral_finsetSum _ fun R _ => (j R).norm]
    --> ⊢ ∫ (a : ℝ) in Set.Ioc 0 4e-2, ∑ i ∈ I, ‖d i a‖ ≤ ∫ (x : ℝ) in Set.Ioc 0 4e-2, 16 * C
    refine setIntegral_mono_on (integrable_finsetSum _ fun R _ => (j R).norm) (integrable_const _) measurableSet_Ioc fun t ht => ?_
    --> t : ℝ;  ht : t ∈ Set.Ioc 0 4e-2  ⊢ ∑ i ∈ I, ‖d i t‖ ≤ 16 * C
    have := ht.1
    --> this : 0 < t
    grw [sum_le_sum fun R _ => J_null (k := fun r => ga t (r + La R)) h z n (by fun_prop) (fun x => ga t (x + La R)) (fun y => ga t (-y + La R) - ga t (La R)) (by fun_prop) (by fun_prop)
      (by unfold ga; positivity) fun x y a b => hC t ht (La R) x y (s.n a) (s.n b)]
    --> ⊢ ∑ i ∈ I, 4 * (C * (t ^ 2 * ga (t / 2) (La i))) ≤ 16 * C
    have l := theta_le (half_pos this) (by linarith [ht.2]) 0 I
    --> l : ∑ R ∈ I, ga (t / 2) (0 + La R) ≤ 1 / (t / 2) ^ 2
    simp only [← mul_sum, zero_add] at l ⊢; grw [l]; field_simp; /-> l : ∑ x ∈ I, ga (t / 2) (La x) ≤ 1 / (t / 2) ^ 2  ⊢ 4 * C * 2 ^ 2 ≤ C * 16 -/ linarith
  --> R : ℤ × ℤ
  --> ⊢ (J f f fun r => kI (Set.Ioc 0 4e-2) (r + La R)) = 2 / √π * ∫ (a : ℝ) in Set.Ioc 0 4e-2, d R a
  · simp only [kI, J_mul]; /-> ⊢ (2 / √π * J f f fun r => ∫ (t : ℝ) in Set.Ioc 0 4e-2, ga t (r + La R)) = … -/ simp only [d, J, integral_integral_swap (i R), integral_const_mul]
  --> ⊢ 2 / √π * ∫ (a : ℝ) in Set.Ioc 0 4e-2, ∑' (i : ℤ × ℤ), d i a ≤ 2e-6
  grw [le_norm_self (∫ _ in _, _), norm_setIntegral_le_of_norm_le_const (C := 0.00004) (by simp) fun t ht => ?_, ← (le_sqrt_of_sq_le (by linarith [pi_gt_three]) : 1.7 ≤ √π)]
  --> ⊢ 2 / 1.7 * (4e-5 * volume.real (Set.Ioc 0 4e-2)) ≤ 2e-6
  · norm_num
  --> t : ℝ;  ht : t ∈ Set.Ioc 0 4e-2  ⊢ ‖∑' (i : ℤ × ℤ), d i t‖ ≤ 4e-5
  choose v a b using theta ht.1 ht.2
  --> v : Space → ℝ;  a : ∀ (r : Space), HasSum (fun R => ga t (r + La R)) (v r)
  --> b : ∀ (r : Space), |v r - π / AA / t ^ 2| ≤ 1e-5
  have m : Measurable v := measurable_of_tendsto_metrizable' atTop (fun s => Continuous.measurable (by fun_prop)) (tendsto_pi_nhds.2 a)
  have i := ff.mul_bdd ((m.comp measurable_sub).sub_const _).aestronglyMeasurable (.of_forall fun p => b (p.1 - p.2))
  --> i : Integrable (fun x => f x.1 * f x.2 * ((v ∘ fun p => p.1 - p.2) x - π / AA / t ^ 2)) volume
  have j := ff.mul_const (π / AA / t ^ 2)
  --> j : Integrable (fun x => f x.1 * f x.2 * (π / AA / t ^ 2)) volume
  have k := i.fun_add j
  --> k : Integrable (fun i => f i.1 * f i.2 * ((v ∘ fun p => p.1 - p.2) i - π / AA / t ^ 2) + f i.1 * f i.2 * (π / AA / t ^ 2)) volume
  have e := integral_add i j
  --> e : ∫ (a : Space × Space), f a.1 * f a.2 * ((v ∘ fun p => p.1 - p.2) a - π / AA / t ^ 2) + f a.1 * f a.2 * (π / AA / t ^ 2) = (∫ (a : Space × Space), f a.1 * f a.2 * ((v ∘ fun p => p.1 - p.2) a - π / AA / t ^ 2)) + ∫ (a : Space × Space), f a.1 * f a.2 * (π / AA / t ^ 2)
  simp only [comp, ← mul_add, sub_add_cancel] at k e
  --> k : Integrable (fun i => f i.1 * f i.2 * v (i.1 - i.2)) volume
  --> e : ∫ (a : Space × Space), f a.1 * f a.2 * v (a.1 - a.2) = (∫ (a : Space × Space), f a.1 * f a.2 * (v (a.1 - a.2) - π / AA / t ^ 2)) + …
  have : HasSum (d · t) _ := hasSum_integral_of_dominated_convergence (fun R (p : Space × Space) => ‖f p.1 * f p.2‖ * ga t (p.1 - p.2 + La R))
    (fun R => ff.1.mul (Continuous.aestronglyMeasurable (by fun_prop))) (by simp [ga]) (.of_forall fun _ => (a _).summable.mul_left _)
    (k.norm.congr (.of_forall fun _ => by simp only [tsum_mul_left, (a _).tsum_eq, norm_mul, norm_of_nonneg ((a _).nonneg fun _ => (ga_pos _ _).le)]))
    (.of_forall fun p => (a (p.1 - p.2)).mul_left (f p.1 * f p.2))
  --> this : HasSum (fun x => d x t) (∫ (a : Space × Space), f a.1 * f a.2 * v (a.1 - a.2))
  rw [this.tsum_eq, e, integral_mul_const, Measure.volume_eq_prod, integral_prod_mul, z, zero_mul, zero_mul, add_zero]
  --> ⊢ ‖∫ (a : Space × Space), f a.1 * f a.2 * (v (a.1 - a.2) - π / AA / t ^ 2) ∂volume.prod volume‖ ≤ 4e-5
  refine (norm_integral_le_of_norm_le ((h.i.norm.mul_prod h.i.norm).mul_const _) (.of_forall fun _ => norm_mul_le_of_le (norm_mul_le _ _) (b _))).trans ?_
  --> ⊢ ∫ (x : Space × Space), ‖f x.1‖ * ‖f x.2‖ * 1e-5 ∂volume.prod volume ≤ 4e-5
  rw [integral_mul_const, integral_prod_mul (‖f ·‖) (‖f ·‖)]; grw [n, n]; /-> ⊢ 2 * 2 * 1e-5 ≤ 4e-5 -/ norm_num
end CB
end
end PartG

/-! ## The thermodynamic limit of a determinant of translates -/
section PartH
noncomputable section
open Finset Function Real MeasureTheory Filter Topology
namespace CB
lemma moire_per (r R) : moire (r + La R) = moire r := by
  have w (x y : ℝ) (k : ℤ) (h : x = y + k * (10.85 * √3) / 2) : wave x = wave y := by
    rw [wave, wave, h, ← cos_sub_int_mul_two_pi _ k]; congr 1; field_simp; /-> ⊢ 4 ^ 2 * (y * 2 + 10.85 * √3 * ↑k) + 10.85 * √3 * 2 - 4 * 10.85 * √3 * ↑k * 2 ^ 2 = 2 * (4 ^ 2 * y + 10.85 * √3) -/ ring
  simp only [moire, PiLp.add_apply, La0, La1]
  --> ⊢ -2 * 394e-4 * (wave (r.ofLp 0 + 5.425 * √3 * (2 * ↑R.1 + ↑R.2)) + wave ((√3 * (r.ofLp 1 + 16.275 * ↑R.2) - (r.ofLp 0 + 5.425 * √3 * (2 * ↑R.1 + ↑R.2))) / 2) + wave ((-√3 * (r.ofLp 1 + 16.275 * ↑R.2) - (r.ofLp 0 + 5.425 * √3 * (2 * ↑R.1 + ↑R.2))) / 2)) = -2 * 394e-4 * (wave (r.ofLp 0) + wave ((√3 * r.ofLp 1 - r.ofLp 0) / 2) + wave ((-√3 * r.ofLp 1 - r.ofLp 0) / 2))
  refine congrArg _ (congrArg₂ _ (congrArg₂ _ (w _ _ (2 * R.1 + R.2) ?_) (w _ _ (R.2 - R.1) ?_)) (w _ _ (-2 * R.2 - R.1) ?_)) <;> push_cast <;> ring
lemma Nb.sub {f g} (a : Nb f) (b : Nb g) : Nb fun r => f r - g r := by
  obtain ⟨_, c⟩ := a.b; obtain ⟨_, d⟩ := b.b
  --> w✝¹ : ℝ;  c : ∀ (x : Space), ‖f x‖ ≤ w✝¹;  w✝ : ℝ;  d : ∀ (x : Space), ‖g x‖ ≤ w✝
  exact ⟨a.m.sub b.m, ⟨_, fun _ => norm_sub_le_of_le (c _) (d _)⟩, a.c.sub b.c⟩
lemma J_sub {f g k} (a : Nb f) (b : Nb g) (l : LocallyIntegrable k) (s : ∀ x y, k (x - y) = k (y - x)) :
    J (fun r => f r - g r) (fun r => f r - g r) k = J f f k - 2 * J f g k + J g g k := by
  have : J g f k = J f g k := by unfold J; rw [Measure.volume_eq_prod, ← integral_prod_swap]; congr! 2; rw [s]; /-> x✝ : Space × Space  ⊢ g x✝.swap.1 * f x✝.swap.2 * k (x✝.swap.2 - x✝.swap.1) = f x✝.1 * g x✝.2 * k (x✝.1 - x✝.2) -/ simp [mul_comm]
  trans (J f f k - J g f k) - (J f g k - J g g k); swap; /-> ⊢ J f f k - J g f k - (J f g k - J g g k) = J f f k - 2 * J f g k + J g g k -/ linarith
  --> ⊢ J (fun r => f r - g r) (fun r => f r - g r) k = J f f k - J g f k - (J f g k - J g g k)
  simp only [J, mul_sub, sub_mul]
  --> ⊢ ∫ (p : Space × Space), f p.1 * f p.2 * k (p.1 - p.2) - g p.1 * f p.2 * k (p.1 - p.2) - (f p.1 * g p.2 * k (p.1 - p.2) - g p.1 * g p.2 * k (p.1 - p.2)) = ((∫ (p : Space × Space), f p.1 * f p.2 * k (p.1 - p.2)) - ∫ (p : Space × Space), g p.1 * f p.2 * k (p.1 - p.2)) - ((∫ (p : Space × Space), f p.1 * g p.2 * k (p.1 - p.2)) - ∫ (p : Space × Space), g p.1 * g p.2 * k (p.1 - p.2))
  rw [integral_sub, integral_sub (J_int a a l) (J_int b a l), integral_sub (J_int a b l) (J_int b b l)]
  --> ⊢ Integrable (fun p => f p.1 * f p.2 * k (p.1 - p.2) - g p.1 * f p.2 * k (p.1 - p.2)) volume
  exacts [(J_int a a l).sub (J_int b a l), (J_int a b l).sub (J_int b b l)]
theorem upperB {φ kN kM kD : Space → ℝ} {T B ε X b : ℝ} (c : ContDiff ℝ 1 φ) (s : Sm φ) (o : ∀ R, ∫ r, pr φ R r = if R = 0 then 1 else 0)
    (cN : Continuous kN) (cM : Continuous kM) (cD : Continuous kD) (hT : 0 < T) (hB : ∀ r, pr φ 0 r ≤ B)
    (hN : ∀ r ≠ 0, kI (.Ioi 0.04) r ≤ kN r + kI (.Ioi T) r) (hM : ∀ r, kM r ≤ kI (.Ioc 0 0.04) r)
    (hD : ∀ s (r : Space), |r 0| ≤ 58 → |r 1| ≤ 58 → ∑ R ∈ s, kN (r + La R) ≤ kD r + ε)
    (hX : HasSum (fun R => J (pr φ R) (pr φ R) fun r => kN r + kM r) X) (cl : Claim b) :
    b ≤ 1 / 2 * ∑ k, (∫ r, fderiv ℝ φ r (EuclideanSpace.single k 1) ^ 2) + (∫ r, moire r * pr φ 0 r) +
      (J (pr φ 0) (pr φ 0) kD + ε - X + 0.000002 - 2 / √π * (π / 0.04) / AA + 20000 * B * (2 / √π * (π / T))) / 2 := by
  have c0 := c.continuous
  --> c0 : Continuous φ
  have p0 (r) : pr φ 0 r = φ r * φ r := by simp [pr, La]
  have p1 (r) : 0 ≤ pr φ 0 r := p0 r ▸ mul_self_nonneg _
  have p2 (n r) : 0 ≤ Pe n (pr φ 0) r := sum_nonneg fun _ _ => p1 _
  have B0 := (p1 0).trans (hB 0)
  --> B0 : 0 ≤ B
  have sm (R) : Sm (pr φ R) := fun r h => s r (left_ne_zero_of_mul h)
  have nb (R) : Nb (pr φ R) := .of (by unfold pr; fun_prop) (sm R).c
  have o0 : ∫ r, pr φ 0 r = 1 := by simp [o]
  have α : (0:ℝ) < 0.04 := by norm_num
  obtain ⟨v, hv, t1⟩ := neutral ((nb 0).sub (bg_nb 1)) (fun r h => by by_cases e : bg 1 r = 0; /-> r : Space;  h : pr φ 0 r - bg 1 r ≠ 0;  e : bg 1 r = 0  ⊢ |r.ofLp 0| ≤ 29 ∧ |r.ofLp 1| ≤ 29 -/ exacts [sm 0 r (by simpa [e] using h), bg_sm r e])
    (by rw [integral_sub (nb 0).i (bg_nb 1).i, o0, bg_one, sub_self]) <| (integral_mono ((nb 0).sub (bg_nb 1)).i.norm ((nb 0).i.add (bg_nb 1).i) fun r =>
      norm_sub_le_of_le (norm_of_nonneg (p1 r)).le (norm_of_nonneg (bg_pos _ _)).le).trans (by rw [integral_add' (nb 0).i (bg_nb 1).i, o0, bg_one]; /-> ⊢ 1 + 1 ≤ 2 -/ norm_num)
  --> v : ℝ;  hv : v ≤ 2e-6
  --> t1 : Tendsto (fun n => J (Pe n fun r => pr φ 0 r - bg 1 r) (Pe n fun r => pr φ 0 r - bg 1 r) (kI (Set.Ioc 0 4e-2)) / ↑n ^ 2) atTop (𝓝 v)
  have t2 := J_lim (nb 0) (kI_L1 α)
  --> t2 : Tendsto (fun n => J (Pe n (pr φ 0)) (bg n) (kI (Set.Ioi 4e-2)) / ↑n ^ 2) atTop (𝓝 (AA⁻¹ * ((∫ (r : Space), pr φ 0 r) * ∫ (r : Space), kI (Set.Ioi 4e-2) r)))
  have t3 := J_lim (bg_nb 1) (kI_L1 α)
  --> t3 : Tendsto (fun n => J (Pe n (bg 1)) (bg n) (kI (Set.Ioi 4e-2)) / ↑n ^ 2) atTop (𝓝 (AA⁻¹ * ((∫ (r : Space), bg 1 r) * ∫ (r : Space), kI (Set.Ioi 4e-2) r)))
  simp only [Pe_bg, bg_one, o0] at t2 t3
  --> t2 : Tendsto … atTop (𝓝 (AA⁻¹ * (1 * ∫ (r : Space), kI (Set.Ioi 4e-2) r)))
  --> t3 : Tendsto (fun n => J (bg n) (bg n) (kI (Set.Ioi 4e-2)) / ↑n ^ 2) atTop (𝓝 (AA⁻¹ * (1 * ∫ (r : Space), kI (Set.Ioi 4e-2) r)))
  suffices 2 * (b - 1 / 2 * ∑ k, (∫ r, fderiv ℝ φ r (EuclideanSpace.single k 1) ^ 2) - ∫ r, moire r * pr φ 0 r) - (J (pr φ 0) (pr φ 0) kD + ε + 20000 * B * (2 / √π * (π / T))) ≤ v - X - 2 / √π * (π / 0.04) / AA by linarith
  refine (ge_of_tendsto (((t1.sub (av_lim hX)).sub (t2.const_mul 2)).add t3) ?_).trans_eq (by rw [kI_int α]; /-> ⊢ v - X - 2 * (AA⁻¹ * (1 * (2 / √π * (π / 4e-2)))) + AA⁻¹ * (1 * (2 / √π * (π / 4e-2))) = v - X - 2 / √π * (π / 4e-2) / AA -/ ring)
  --> ⊢ ∀ᶠ (c : ℕ) in atTop, … ≤ (J (Pe c fun r => pr φ 0 r - bg 1 r) (Pe c fun r => pr φ 0 r - bg 1 r) (kI (Set.Ioc 0 4e-2)) / ↑c ^ 2 - av c fun R => J (pr φ R) (pr φ R) fun r => kN r + kM r) - 2 * (J (Pe c (pr φ 0)) (bg c) (kI (Set.Ioi 4e-2)) / ↑c ^ 2) + J (bg c) (bg c) (kI (Set.Ioi 4e-2)) / ↑c ^ 2
  filter_upwards [cl, eventually_gt_atTop 0] with n cl hn
  --> n : ℕ
  --> cl : ∀ (ψ : (Fin (n ^ 2) → Space) → ℝ), IsState (n ^ 2) (n ^ 2 / 2) ψ → ↑n ^ 2 * b ≤ energy (fun x => coulomb n x + ∑ i, moire (x i)) ψ
  --> hn : 0 < n
  --> ⊢ … ≤ (J (Pe n fun r => pr φ 0 r - bg 1 r) (Pe n fun r => pr φ 0 r - bg 1 r) (kI (Set.Ioc 0 4e-2)) / ↑n ^ 2 - av n …) - 2 * (J (Pe n (pr φ 0)) (bg n) (kI (Set.Ioi 4e-2)) / ↑n ^ 2) + J (bg n) (bg n) (kI (Set.Ioi 4e-2)) / ↑n ^ 2
  let e := ((bx n).equivFinOfCardEq (bx_card n)).symm
  have es (g : ℤ × ℤ → ℝ) : ∑ i, g (e i) = ∑ a ∈ bx n, g a := by rw [← sum_coe_sort (bx n), ← e.sum_comp]
  obtain ⟨f, hf⟩ : ∃ f, f = fun i r => φ (r - La (e i)) := ⟨_, rfl⟩
  have ff (a b r) : f a r * f b r = pr φ (e a - e b) (r - La (e a)) := by simp [hf, pr, ← La_sub]
  have O : Orb f := ⟨by subst hf; fun_prop, fun _ => hf ▸ s.c.comp_homeomorph (.subRight _), fun a b => by simp [ff, integral_sub_right_eq_self, o, sub_eq_zero]⟩
  have E := rough (V_loc n) cl O.C O.S Sla_anti O.n
  --> E : ↑n ^ 2 * b ≤ energy (fun x => coulomb n x + ∑ i, moire (x i)) (Sla f)
  have e1 (a v) : ∫ r, fderiv ℝ (f a) r v ^ 2 = ∫ r, fderiv ℝ φ r v ^ 2 := by
    simp only [hf, fderiv_comp_sub]; /-> ⊢ ∫ (r : Space), (fderiv ℝ φ (r - La ↑(e a))) v ^ 2 = ∫ (r : Space), (fderiv ℝ φ r) v ^ 2 -/ exact integral_sub_right_eq_self (fun r => fderiv ℝ φ r v ^ 2) _
  have e2 (a) : ∫ r, moire r * (f a r * f a r) = ∫ r, moire r * pr φ 0 r := by rw [← integral_add_right_eq_self _ (La (e a))]; /-> ⊢ ∫ (x : Space), moire (x + La ↑(e a)) * (f a (x + La ↑(e a)) * f a (x + La ↑(e a))) ∂volume = ∫ (r : Space), moire r * pr φ 0 r -/ simp [ff, moire_per]
  have D : J (Pe n (pr φ 0)) (Pe n (pr φ 0)) kN / n ^ 2 ≤ J (pr φ 0) (pr φ 0) kD + ε := by
    rw [J_pe (nb 0) (nb 0) cN.locallyIntegrable]; refine av_le (fun I => ?_) n
    --> I : Finset (ℤ × ℤ)
    --> ⊢ (∑ R ∈ I, J (pr φ 0) (pr φ 0) fun r => kN (r + La R)) ≤ J (pr φ 0) (pr φ 0) kD + ε
    have : J (pr φ 0) (pr φ 0) (fun _ => ε) = ε := by simp [J, integral_mul_const, Measure.volume_eq_prod, integral_prod_mul, o0]
    --> this : (J (pr φ 0) (pr φ 0) fun x => ε) = ε
    rw [← J_sum (nb 0) (nb 0) _ (by fun_prop), ← this, ← J_add (nb 0) (nb 0) cD.locallyIntegrable (locallyIntegrable_const _)]
    --> ⊢ (J (pr φ 0) (pr φ 0) fun r => ∑ i ∈ I, kN (r + La i)) ≤ J (pr φ 0) (pr φ 0) fun r => kD r + ε
    have i {k} (c : Continuous k) := J_int (nb 0) (nb 0) c.locallyIntegrable
    --> i : ∀ {k : Space → ℝ}, Continuous k → Integrable (fun p => pr φ 0 p.1 * pr φ 0 p.2 * k (p.1 - p.2)) volume
    refine integral_mono (i (k := fun r => ∑ R ∈ I, kN (r + La R)) (by fun_prop)) (i (cD.add continuous_const)) fun ⟨x, y⟩ => ?_
    --> x✝ : Space × Space;  x y : Space
    --> ⊢ pr φ 0 (x, y).1 * pr φ 0 (x, y).2 * (fun r => ∑ i ∈ I, kN (r + La i)) ((x, y).1 - (x, y).2) ≤ pr φ 0 (x, y).1 * pr φ 0 (x, y).2 * (fun r => kD r + ε) ((x, y).1 - (x, y).2)
    by_cases u : pr φ 0 x = 0; /-> u : pr φ 0 x = 0 -/ simp [u]
    --> u : ¬pr φ 0 x = 0
    by_cases v : pr φ 0 y = 0; /-> hv : v✝ ≤ 2e-6;  t1 : Tendsto … atTop (𝓝 v✝);  v : pr φ 0 y = 0 -/ simp [v]
    --> hv : v✝ ≤ 2e-6;  t1 : Tendsto … atTop (𝓝 v✝);  v : ¬pr φ 0 y = 0
    refine mul_le_mul_of_nonneg_left (hD _ _ ((abs_sub _ _).trans ?_) ((abs_sub _ _).trans ?_)) (mul_nonneg (p1 _) (p1 _))
    --> ⊢ |(WithLp.equiv 2 ((i : Fin 2) → (fun x => ℝ) i)).toFun (x, y).1 0| + |(WithLp.equiv 2 ((i : Fin 2) → (fun x => ℝ) i)).toFun (x, y).2 0| ≤ 58
    all_goals obtain ⟨_, _⟩ := sm 0 x u; obtain ⟨_, _⟩ := sm 0 y v; dsimp; exact (add_le_add (b := 29) (d := 29) (by assumption) (by assumption)).trans (by norm_num)
  have e3 : Pe n (fun r => pr φ 0 r - bg 1 r) = fun r => Pe n (pr φ 0) r - bg n r := by rw [← Pe_bg n]; ext; /-> x✝ : Space  ⊢ Pe n (fun r => pr φ 0 r - bg 1 r) x✝ = Pe n (pr φ 0) x✝ - Pe n (bg 1) x✝ -/ simp [Pe]
  have e4 (r) : Pe n (pr φ 0) r = ∑ a, f a r * f a r := by simp [ff, Pe, ← es]
  have ρn := (nb 0).pe n
  --> ρn : Nb (Pe n (pr φ 0))
  have ρ0 := p2 n
  --> ρ0 : ∀ (r : Space), 0 ≤ Pe n (pr φ 0) r
  have ρ1 (r) : Pe n (pr φ 0) r ≤ 20000 * B := by
    refine (sum_le_sum (g := fun R => 2 * B * ga 0.01 (-r + La R)) fun R _ => ?_).trans ?_
    --> R : ℤ × ℤ;  x✝ : R ∈ bx n  ⊢ pr φ 0 (r - La R) ≤ 2 * B * ga 1e-2 (-r + La R)
    · by_cases u : pr φ 0 (r - La R) = 0
      --> u : pr φ 0 (r - La R) = 0
      · rw [u, ga]; /-> ⊢ 0 ≤ 2 * B * rexp (-1e-2 ^ 2 * ‖-r + La R‖ ^ 2) -/ positivity
      --> u : ¬pr φ 0 (r - La R) = 0
      · grw [hB, ga, neg_add_eq_sub, norm_sub_rev, neg_mul, ← add_one_le_exp, (sm 0).n u]; /-> ⊢ B ≤ 2 * B * (-(1e-2 ^ 2 * 42 ^ 2) + 1) -/ linarith
    --> ⊢ ∑ i ∈ bx n, 2 * B * ga 1e-2 (-r + La i) ≤ 20000 * B
    · grw [← mul_sum, theta_le (by norm_num) (by norm_num)]; norm_num; /-> ⊢ 2 * B * 10000 ≤ 20000 * B -/ linarith
  rw [e3, J_sub ρn (bg_nb n) (kI_cont _ _).locallyIntegrable (kI_sym _)]
  --> ⊢ … ≤ ((J (Pe n (pr φ 0)) (Pe n (pr φ 0)) (kI (Set.Ioc 0 4e-2)) - 2 * J (Pe n (pr φ 0)) (bg n) (kI (Set.Ioc 0 4e-2)) + J (bg n) (bg n) (kI (Set.Ioc 0 4e-2))) / ↑n ^ 2 - …) - … + …
  generalize Pe n (pr φ 0) = ρ at *
  --> ρ : Space → ℝ;  D : J ρ ρ kN / ↑n ^ 2 ≤ J (pr φ 0) (pr φ 0) kD + ε
  --> e3 : (Pe n fun r => pr φ 0 r - bg 1 r) = fun r => ρ r - bg n r
  --> e4 : ∀ (r : Space), ρ r = ∑ a, f a r * f a r;  ρn : Nb ρ;  ρ0 : ∀ (r : Space), 0 ≤ ρ r
  --> ρ1 : ∀ (r : Space), ρ r ≤ 20000 * B
  --> ⊢ … ≤ ((J ρ ρ (kI (Set.Ioc 0 4e-2)) - 2 * J ρ (bg n) (kI (Set.Ioc 0 4e-2)) + …) / ↑n ^ 2 - …) - 2 * (J ρ (bg n) (kI (Set.Ioi 4e-2)) / ↑n ^ 2) + …
  have e5 : ∑ a, J (fun r => f a r * f a r) (bg n) (kI (.Ioi 0)) = J ρ (bg n) (kI (.Ioi 0)) := by
    simp only [J, e4, sum_mul]; /-> ⊢ ∑ a, ∫ (p : Space × Space), f a p.1 * f a p.1 * bg n p.2 * kI (Set.Ioi 0) (p.1 - p.2) = ∫ (p : Space × Space), ∑ i, f i p.1 * f i p.1 * bg n p.2 * kI (Set.Ioi 0) (p.1 - p.2) -/ rw [integral_finsetSum _ fun a _ => J_int (O.nb a a) (bg_nb n) kI_loc]
  have S {u v : Fin (n ^ 2) → Fin (n ^ 2) → Space → ℝ} (hu : ∀ a b, Nb (u a b)) (hv : ∀ a b, Nb (v a b)) {k} (l : LocallyIntegrable k) :
      Integrable (fun p : Space × Space => (∑ a, ∑ b, u a b p.1 * v a b p.2) * k (p.1 - p.2)) ∧
      ∑ a, ∑ b, J (u a b) (v a b) k = ∫ p : Space × Space, (∑ a, ∑ b, u a b p.1 * v a b p.2) * k (p.1 - p.2) := by
    simp only [← sum_product', sum_mul]
    --> ⊢ Integrable (fun p => ∑ i ∈ univ ×ˢ univ, u i.1 i.2 p.1 * v i.1 i.2 p.2 * k (p.1 - p.2)) volume ∧ ∑ x ∈ univ ×ˢ univ, J (u x.1 x.2) (v x.1 x.2) k = ∫ (p : Space × Space), ∑ i ∈ univ ×ˢ univ, u i.1 i.2 p.1 * v i.1 i.2 p.2 * k (p.1 - p.2)
    exact ⟨integrable_finsetSum _ fun _ _ => J_int (hu _ _) (hv _ _) l, (integral_finsetSum _ fun _ _ => J_int (hu _ _) (hv _ _) l).symm⟩
  have e6 := (S (fun a _ => O.nb a a) (fun _ b => O.nb b b) kI_loc).2
  --> e6 : ∑ a, ∑ b, J (fun r => f a r * f a r) (fun r => f b r * f b r) (kI (Set.Ioi 0)) = ∫ (p : Space × Space), (∑ a, ∑ b, f a p.1 * f a p.1 * (f b p.2 * f b p.2)) * kI (Set.Ioi 0) (p.1 - p.2)
  simp only [← sum_mul_sum, ← e4] at e6
  --> e6 : … = ∫ (p : Space × Space), ρ p.1 * ρ p.2 * kI (Set.Ioi 0) (p.1 - p.2)
  obtain ⟨g, hg, g0, g1⟩ : ∃ g : Space × Space → ℝ, (∀ p, ∑ a, ∑ b, f a p.1 * f b p.1 * (f b p.2 * f a p.2) = g p) ∧ (∀ p, 0 ≤ g p) ∧ ∀ p, g p ≤ ρ p.1 * ρ p.2 :=
    ⟨fun p => (∑ a, f a p.1 * f a p.2) ^ 2, fun p => by simp only [sq (∑ _, _), sum_mul_sum]; congr! 2; ring, fun _ => sq_nonneg _, fun _ => by simp only [e4, ← sq]; /-> x✝ : Space × Space  ⊢ (∑ a, f a x✝.1 * f a x✝.2) ^ 2 ≤ (∑ x, f x x✝.1 ^ 2) * ∑ x, f x x✝.2 ^ 2 -/ apply sum_mul_sq_le_sq_mul_sq⟩
  have X := @S _ _ O.nb (fun a b => O.nb b a)
  --> hX : HasSum (fun R => J (pr φ R) (pr φ R) fun r => kN r + kM r) X✝
  --> X : ∀ {k : Space → ℝ}, LocallyIntegrable k volume → Integrable (fun p => (∑ a, ∑ b, f a p.1 * f b p.1 * (f b p.2 * f a p.2)) * k (p.1 - p.2)) volume ∧ ∑ a, ∑ b, J (fun r => f a r * f b r) (fun r => f b r * f a r) k = ∫ (p : Space × Space), (∑ a, ∑ b, f a p.1 * f b p.1 * (f b p.2 * f a p.2)) * k (p.1 - p.2)
  simp only [hg] at X
  --> X : ∀ {k : Space → ℝ}, LocallyIntegrable k volume → Integrable (fun p => g p * k (p.1 - p.2)) volume ∧ … = ∫ (p : Space × Space), g p * k (p.1 - p.2)
  have cX := (cN.fun_add cM).locallyIntegrable (μ := volume)
  --> cX : LocallyIntegrable (fun i => kN i + kM i) volume
  have e7 : av n (fun R => J (pr φ R) (pr φ R) fun r => kN r + kM r) = (∫ p, g p * (kN (p.1 - p.2) + kM (p.1 - p.2))) / n ^ 2 := by
    rw [← (X cX).2, av]; simp only [← es]; congr 1; refine sum_congr rfl fun a _ => sum_congr rfl fun b _ => ?_
    --> cl✝ : Claim b✝
    --> cl : ∀ (ψ : (Fin (n ^ 2) → Space) → ℝ), IsState (n ^ 2) (n ^ 2 / 2) ψ → ↑n ^ 2 * b✝ ≤ …
    --> E : ↑n ^ 2 * b✝ ≤ energy (fun x => coulomb n x + ∑ i, moire (x i)) (Sla f);  a : Fin (n ^ 2)
    --> x✝¹ : a ∈ univ;  b : Fin (n ^ 2);  x✝ : b ∈ univ
    --> ⊢ (J (pr φ (↑(e a) - ↑(e b))) (pr φ (↑(e a) - ↑(e b))) fun r => kN r + kM r) = J (fun r => f a r * f b r) (fun r => f b r * f a r) fun r => kN r + kM r
    conv_rhs => enter [2, r]; rw [mul_comm]
    --> ⊢ … = J (fun r => f a r * f b r) (fun r => f a r * f b r) fun r => kN r + kM r
    simp [ff, J_tr]
  have iT := J_int ρn ρn (kI_L1 hT).locallyIntegrable
  --> iT : Integrable (fun p => ρ p.1 * ρ p.2 * kI (Set.Ioi T) (p.1 - p.2)) volume
  have iN := J_int ρn ρn cN.locallyIntegrable
  --> iN : Integrable (fun p => ρ p.1 * ρ p.2 * kN (p.1 - p.2)) volume
  have iS := J_int ρn ρn (kI_L1 α).locallyIntegrable
  --> iS : Integrable (fun p => ρ p.1 * ρ p.2 * kI (Set.Ioi 4e-2) (p.1 - p.2)) volume
  have l1 := integral_mono_ae (iS.fun_add (X cX).1) ((iN.fun_add iT).fun_add (X kI_loc).1) <| (ae_sub (volume.ae_ne 0)).mono fun p h => by
    --> p : Space × Space;  h : p.1 - p.2 ≠ 0
    --> ⊢ (fun i => ρ i.1 * ρ i.2 * kI (Set.Ioi 4e-2) (i.1 - i.2) + g i * (kN (i.1 - i.2) + kM (i.1 - i.2))) p ≤ (fun i => ρ i.1 * ρ i.2 * kN (i.1 - i.2) + ρ i.1 * ρ i.2 * kI (Set.Ioi T) (i.1 - i.2) + g i * kI (Set.Ioi 0) (i.1 - i.2)) p
    dsimp only; rw [kI_split α.le h]
    --> ⊢ ρ p.1 * ρ p.2 * kI (Set.Ioi 4e-2) (p.1 - p.2) + g p * (kN (p.1 - p.2) + kM (p.1 - p.2)) ≤ ρ p.1 * ρ p.2 * kN (p.1 - p.2) + ρ p.1 * ρ p.2 * kI (Set.Ioi T) (p.1 - p.2) + g p * (kI (Set.Ioc 0 4e-2) (p.1 - p.2) + kI (Set.Ioi 4e-2) (p.1 - p.2))
    linarith [mul_le_mul_of_nonneg_left (hN _ h) (sub_nonneg.2 (g1 p)), mul_le_mul_of_nonneg_left (hM (p.1 - p.2)) (g0 p), mul_nonneg (g0 p) (kI_pos (.Ioi T) (p.1 - p.2))]
  --> l1 : ∫ (x : Space × Space), ρ x.1 * ρ x.2 * kI (Set.Ioi 4e-2) (x.1 - x.2) + g x * (kN (x.1 - x.2) + kM (x.1 - x.2)) ≤ ∫ (x : Space × Space), ρ x.1 * ρ x.2 * kN (x.1 - x.2) + ρ x.1 * ρ x.2 * kI (Set.Ioi T) (x.1 - x.2) + g x * kI (Set.Ioi 0) (x.1 - x.2)
  rw [integral_add iS (X cX).1, integral_add (iN.fun_add iT) (X kI_loc).1, integral_add iN iT, ← J, ← J, ← J] at l1
  --> l1 : J ρ ρ (kI (Set.Ioi 4e-2)) + ∫ (a : Space × Space), g a * (kN (a.1 - a.2) + kM (a.1 - a.2)) ≤ J ρ ρ kN + J ρ ρ (kI (Set.Ioi T)) + ∫ (a : Space × Space), g a * kI (Set.Ioi 0) (a.1 - a.2)
  have i := shear ρn.i (kI_L1 hT)
  --> i : Integrable (fun p => ρ p.1 * kI (Set.Ioi T) (p.1 - p.2)) volume
  have l2 := integral_mono iT (i.const_mul (20000 * B)) fun p => by
    --> p : Space × Space
    --> ⊢ ρ p.1 * ρ p.2 * kI (Set.Ioi T) (p.1 - p.2) ≤ 20000 * B * (ρ p.1 * kI (Set.Ioi T) (p.1 - p.2))
    have := mul_le_mul_of_nonneg_left (ρ1 p.2) (mul_nonneg (ρ0 p.1) (kI_pos (.Ioi T) (p.1 - p.2))); dsimp only; /-> this : ρ p.1 * kI (Set.Ioi T) (p.1 - p.2) * ρ p.2 ≤ ρ p.1 * kI (Set.Ioi T) (p.1 - p.2) * (20000 * B) -/ linarith
  --> l2 : ∫ (x : Space × Space), ρ x.1 * ρ x.2 * kI (Set.Ioi T) (x.1 - x.2) ≤ ∫ (x : Space × Space), 20000 * B * (ρ x.1 * kI (Set.Ioi T) (x.1 - x.2))
  rw [← J, integral_const_mul, Measure.volume_eq_prod, integral_prod _ i] at l2
  --> l2 : J ρ ρ (kI (Set.Ioi T)) ≤ 20000 * B * ∫ (x : Space) (y : Space), ρ (x, y).1 * kI (Set.Ioi T) ((x, y).1 - (x, y).2)
  simp only [integral_const_mul, integral_sub_left_eq_self, integral_mul_const, kI_int hT] at l2
  --> l2 : J ρ ρ (kI (Set.Ioi T)) ≤ 20000 * B * ((∫ (a : Space), ρ a) * (2 / √π * (π / T)))
  rw [show ∫ r, ρ r = n ^ 2 by simp [e4, integral_finsetSum _ fun a _ => (O.nb a a).i, O.o]] at l2
  --> l2 : J ρ ρ (kI (Set.Ioi T)) ≤ 20000 * B * (↑n ^ 2 * (2 / √π * (π / T)))
  rw [O.en] at E; simp only [e1, e2, e5, sum_sub_distrib, e6, (X kI_loc).2, sum_const, card_univ, Fintype.card_fin, nsmul_eq_mul, ← mul_sum, Nat.cast_pow] at E
  --> E : ↑n ^ 2 * b ≤ 1 / 2 * (↑n ^ 2 * ∑ i, ∫ (r : Space), (fderiv ℝ φ r) (EuclideanSpace.single i 1) ^ 2) + (1 / 2 * ((∫ (p : Space × Space), ρ p.1 * ρ p.2 * kI (Set.Ioi 0) (p.1 - p.2)) - ∫ (p : Space × Space), g p * kI (Set.Ioi 0) (p.1 - p.2)) - J ρ (bg n) (kI (Set.Ioi 0)) + J (bg n) (bg n) (kI (Set.Ioi 0)) / 2 + ↑n ^ 2 * ∫ (r : Space), moire r * pr φ 0 r)
  rw [← J, J_split ρn ρn α, J_split ρn (bg_nb n) α, J_split (bg_nb n) (bg_nb n) α] at E
  --> E : ↑n ^ 2 * b ≤ … + (1 / 2 * (J ρ ρ (kI (Set.Ioc 0 4e-2)) + J ρ ρ (kI (Set.Ioi 4e-2)) - …) - (J ρ (bg n) (kI (Set.Ioc 0 4e-2)) + J ρ (bg n) (kI (Set.Ioi 4e-2))) + (J (bg n) (bg n) (kI (Set.Ioc 0 4e-2)) + J (bg n) (bg n) (kI (Set.Ioi 4e-2))) / 2 + …)
  rw [div_le_iff₀ (by positivity)] at D
  --> D : J ρ ρ kN ≤ (J (pr φ 0) (pr φ 0) kD + ε) * ↑n ^ 2
  rw [e7, ← sub_div, ← mul_div_assoc 2, ← sub_div, ← add_div, le_div_iff₀ (by positivity)]
  --> ⊢ (… - …) * ↑n ^ 2 ≤ (… + … - ∫ (p : Space × Space), g p * (kN (p.1 - p.2) + kM (p.1 - p.2))) - 2 * J ρ (bg n) (kI (Set.Ioi 4e-2)) + J (bg n) (bg n) (kI (Set.Ioi 4e-2))
  linarith
end CB
end
end PartH

/-! ## Integrals of piecewise polynomials -/
section PartI
noncomputable section
open Finset Function Real MeasureTheory Filter Topology Numerics
namespace CB
macro "sd" x:term:max h:term:max : tactic => `(tactic| with_reducible_and_instances refine sum_congr rfl fun $x $h => ?_)
lemma hh_pos (a) : 0 < hh a := by unfold hh; /-> ⊢ 0 < if a = 0 then 10.85 * √3 / 4 else 16.275 / 4 -/ positivity
def po (D : ℕ) (c : ℕ → ℕ → ℝ) (i : ℤ) (u : ℝ) := if 0 ≤ i ∧ i < 10 then ∑ p ∈ range D, c i.toNat p * u ^ p else 0
def gl (P : ℤ → ℝ → ℝ) (x : ℝ) := P ⌊x⌋ (x - ⌊x⌋)
def pf (a D : ℕ) (c : ℕ → ℕ → ℝ) (x : ℝ) := gl (po D c) (x / hh a + 5)
lemma po_c (D c i) : Continuous (po D c i) := by unfold po; /-> ⊢ Continuous fun u => if 0 ≤ i ∧ i < 10 then ∑ p ∈ range D, c i.toNat p * u ^ p else 0 -/ split_ifs <;> fun_prop
lemma gl_loc {P : ℤ → ℝ → ℝ} (h : ∀ i, P i 1 = P (i + 1) 0) (x : ℝ) :
    gl P =ᶠ[𝓝[≤] x] (fun y => P (⌈x⌉ - 1) (y - (⌈x⌉ - 1 : ℤ))) ∧ gl P =ᶠ[𝓝[≥] x] fun y => P ⌊x⌋ (y - ⌊x⌋) := by
  have (i : ℤ) (y : ℝ) (k : y ∈ Set.Icc (i : ℝ) (i + 1)) : gl P y = P i (y - i) := by
    rcases k.2.eq_or_lt with e | e
    --> e : y = ↑i + 1
    · simp [gl, e, h]
    --> e : y < ↑i + 1
    · rw [gl, Int.floor_eq_iff.2 ⟨k.1, e⟩]
  exact ⟨eventually_of_mem (Icc_mem_nhdsLE_of_mem ⟨Int.lt_ceil.1 (by omega), by simpa using Int.le_ceil x⟩) (this _),
    eventually_of_mem (Icc_mem_nhdsGE_of_mem ⟨Int.floor_le x, Int.lt_floor_add_one x⟩) (this _)⟩
def ff (a e s : ℕ) := pf a nD (fc a e s)
lemma po_glue (H : FactsU) {a e s} (ha : a < 2) (he : e < 2) (hs : s < nS) (i) : po nD (fc a e s) i 1 = po nD (fc a e s) (i + 1) 0 := by
  by_cases h : -1 ≤ i ∧ i < 10
  --> h : -1 ≤ i ∧ i < 10
  · have := H.glue a ha e he s hs (i + 1).toNat (by omega)
    --> this : (if 0 < (i + 1).toNat then ∑ p ∈ range nD, fc a e s ((i + 1).toNat - 1) p else 0) = if (i + 1).toNat < 10 then ∑ p ∈ range nD, fc a e s (i + 1).toNat p * 0 ^ p else 0
    obtain ⟨_, _⟩ := h; /-> left✝ : -1 ≤ i;  right✝ : i < 10 -/ interval_cases i <;> simpa [po] using this
  --> h : ¬(-1 ≤ i ∧ i < 10)
  · rw [po, po, if_neg (by omega), if_neg (by omega)]
lemma ff_d (H : FactsU) {a s} (ha : a < 2) (hs : s < nS) (x) : HasDerivAt (ff a 0 s) (ff a 1 s x * (1 / hh a)) x := by
  refine HasDerivAt.comp x (h₂ := gl _) ?_ (((hasDerivAt_id' x).div_const _).add_const 5)
  --> ⊢ HasDerivAt (gl (po nD (fc a 0 s))) (ff a 1 s x) (x / hh a + 5)
  unfold ff pf; generalize x / hh a + 5 = y
  --> y : ℝ  ⊢ HasDerivAt (gl (po nD (fc a 0 s))) (gl (po nD (fc a 1 s)) y) y
  have d (i u) : HasDerivAt (po nD (fc a 0 s) i) (po nD (fc a 1 s) i u) u := by
    unfold po; split_ifs; swap; /-> h✝ : ¬(0 ≤ i ∧ i < 10)  ⊢ HasDerivAt (fun u => 0) 0 u -/ apply hasDerivAt_const
    --> h✝ : 0 ≤ i ∧ i < 10
    --> ⊢ HasDerivAt (fun u => ∑ p ∈ range nD, fc a 0 s i.toNat p * u ^ p) (∑ p ∈ range nD, fc a 1 s i.toNat p * u ^ p) u
    refine (HasDerivAt.fun_sum fun p _ => (hasDerivAt_pow p u).const_mul _).congr_deriv ?_
    --> ⊢ ∑ i_1 ∈ range nD, fc a 0 s i.toNat i_1 * (↑i_1 * u ^ (i_1 - 1)) = ∑ p ∈ range nD, fc a 1 s i.toNat p * u ^ p
    unfold fc; cases nD; /-> ⊢ ∑ i_1 ∈ range 0, (if 0 = 0 then uc a s i.toNat i_1 else if i_1 + 1 < 0 then uc a s i.toNat (i_1 + 1) * ↑(i_1 + 1) else 0) * (↑i_1 * u ^ (i_1 - 1)) = ∑ p ∈ range 0, (if 1 = 0 then uc a s i.toNat p else if p + 1 < 0 then uc a s i.toNat (p + 1) * ↑(p + 1) else 0) * u ^ p -/ simp
    --> ⊢ ∑ i_1 ∈ range (n✝ + 1), (if 0 = 0 then uc a s i.toNat i_1 else if i_1 + 1 < n✝ + 1 then uc a s i.toNat (i_1 + 1) * ↑(i_1 + 1) else 0) * (↑i_1 * u ^ (i_1 - 1)) = ∑ p ∈ range (n✝ + 1), (if 1 = 0 then uc a s i.toNat p else if p + 1 < n✝ + 1 then uc a s i.toNat (p + 1) * ↑(p + 1) else 0) * u ^ p
    rw [sum_range_succ', sum_range_succ]; simp; /-> ⊢ ∑ x ∈ range n✝, uc a s i.toNat (x + 1) * ((↑x + 1) * u ^ x) = ∑ x ∈ range n✝, if x < n✝ then uc a s i.toNat (x + 1) * (↑x + 1) * u ^ x else 0 -/ exact sum_congr rfl (by simp +contextual [mul_assoc])
  obtain ⟨l, r⟩ := gl_loc (po_glue H ha two_pos hs) y
  --> l : gl (po nD (fc a 0 s)) =ᶠ[𝓝[≤] y] fun y_1 => po nD (fc a 0 s) (⌈y⌉ - 1) (y_1 - ↑(⌈y⌉ - 1))
  --> r : gl (po nD (fc a 0 s)) =ᶠ[𝓝[≥] y] fun y_1 => po nD (fc a 0 s) ⌊y⌋ (y_1 - ↑⌊y⌋)
  obtain ⟨l', r'⟩ := gl_loc (po_glue H ha one_lt_two hs) y
  --> l' : gl (po nD (fc a 1 s)) =ᶠ[𝓝[≤] y] fun y_1 => po nD (fc a 1 s) (⌈y⌉ - 1) (y_1 - ↑(⌈y⌉ - 1))
  --> r' : gl (po nD (fc a 1 s)) =ᶠ[𝓝[≥] y] fun y_1 => po nD (fc a 1 s) ⌊y⌋ (y_1 - ↑⌊y⌋)
  rw [← hasDerivWithinAt_univ, ← Set.Iic_union_Ici (a := y)]; apply HasDerivWithinAt.union
  --> ⊢ HasDerivWithinAt (gl (po nD (fc a 0 s))) (gl (po nD (fc a 1 s)) y) (Set.Iic y) y
  · rw [l'.eq_of_nhdsWithin (by simp)]; /-> ⊢ HasDerivWithinAt (gl (po nD (fc a 0 s))) (po nD (fc a 1 s) (⌈y⌉ - 1) (y - ↑(⌈y⌉ - 1))) (Set.Iic y) y -/ exact ((d _ _).comp_sub_const _ _).hasDerivWithinAt.congr_of_eventuallyEq_of_mem l (by simp)
  --> ⊢ HasDerivWithinAt (gl (po nD (fc a 0 s))) (gl (po nD (fc a 1 s)) y) (Set.Ici y) y
  · rw [r'.eq_of_nhdsWithin (by simp)]; /-> ⊢ HasDerivWithinAt (gl (po nD (fc a 0 s))) (po nD (fc a 1 s) ⌊y⌋ (y - ↑⌊y⌋)) (Set.Ici y) y -/ exact ((d _ _).comp_sub_const _ _).hasDerivWithinAt.congr_of_eventuallyEq_of_mem r (by simp)
lemma ff_c (H : FactsU) {a s} (ha : a < 2) (hs : s < nS) : ContDiff ℝ 1 (ff a 0 s) := by
  refine contDiff_one_iff_deriv.2 ⟨fun x => (ff_d H ha hs x).differentiableAt, ?_⟩
  --> ⊢ Continuous (deriv (ff a 0 s))
  rw [deriv_eq (ff_d H ha hs)]; unfold ff pf
  --> ⊢ Continuous fun x => gl (po nD (fc a 1 s)) (x / hh a + 5) * (1 / hh a)
  suffices Continuous (gl (po nD (fc a 1 s))) by fun_prop
  refine continuous_iff_continuousAt.2 fun y => continuousAt_iff_continuous_left_right.2 ((gl_loc (po_glue H ha one_lt_two hs) y).imp ?_ ?_)
  --> y : ℝ
  --> ⊢ (gl (po nD (fc a 1 s)) =ᶠ[𝓝[≤] y] fun y_1 => po nD (fc a 1 s) (⌈y⌉ - 1) (y_1 - ↑(⌈y⌉ - 1))) → ContinuousWithinAt (gl (po nD (fc a 1 s))) (Set.Iic y) y
  all_goals exact fun l => ((po_c _ _ _).comp (continuous_sub_right _)).continuousWithinAt.congr_of_eventuallyEq_of_mem l (by simp)
lemma ff_mul (a e s t) (d : ℕ) (x : ℝ) : ff a e s x * ff a e t (x + hh a * (d - 16)) = pf a (2 * nD - 1) (PP a e d s t) x := by
  have := hh_pos a
  --> this : 0 < hh a
  unfold ff pf; rw [show (x + hh a * (d - 16)) / hh a + 5 = x / hh a + 5 + (d - 16 : ℤ) by push_cast; field_simp; /-> ⊢ x + hh a * (↑d - 16) + hh a * 5 = x + hh a * 5 + hh a * (↑d - 16) -/ ring]
  --> ⊢ gl (po nD (fc a e s)) (x / hh a + 5) * gl (po nD (fc a e t)) (x / hh a + 5 + ↑(↑d - 16)) = gl (po (2 * nD - 1) (PP a e d s t)) (x / hh a + 5)
  generalize x / hh a + 5 = y
  --> y : ℝ
  --> ⊢ gl (po nD (fc a e s)) y * gl (po nD (fc a e t)) (y + ↑(↑d - 16)) = gl (po (2 * nD - 1) (PP a e d s t)) y
  simp only [gl, Int.floor_add_intCast, Int.cast_add, add_sub_add_right_eq_sub]
  --> ⊢ po nD (fc a e s) ⌊y⌋ (y - ↑⌊y⌋) * po nD (fc a e t) (⌊y⌋ + (↑d - 16)) (y - ↑⌊y⌋) = po (2 * nD - 1) (PP a e d s t) ⌊y⌋ (y - ↑⌊y⌋)
  generalize y - ⌊y⌋ = u; generalize ⌊y⌋ = i
  --> u : ℝ;  i : ℤ
  --> ⊢ po nD (fc a e s) i u * po nD (fc a e t) (i + (↑d - 16)) u = po (2 * nD - 1) (PP a e d s t) i u
  unfold po PP; split_ifs <;> try first | omega | (simp; done)
  --> h✝² : 0 ≤ i ∧ i < 10;  h✝¹ : 0 ≤ i + (↑d - 16) ∧ i + (↑d - 16) < 10
  --> h✝ : 16 ≤ i.toNat + d ∧ i.toNat + d < 26
  --> ⊢ (∑ p ∈ range nD, fc a e s i.toNat p * u ^ p) * ∑ p ∈ range nD, fc a e t (i + (↑d - 16)).toNat p * u ^ p = ∑ x ∈ range (2 * nD - 1), (∑ p ∈ range nD, ∑ q ∈ range nD, if p + q = x then fc a e s i.toNat p * fc a e t (i.toNat + d - 16) q else 0) * u ^ x
  rw [show (i + (d - 16)).toNat = i.toNat + d - 16 by omega, sum_mul_sum]; simp only [sum_mul, sum_comm (s := range (2 * nD - 1))]
  --> ⊢ ∑ i_1 ∈ range nD, ∑ j ∈ range nD, fc a e s i.toNat i_1 * u ^ i_1 * (fc a e t (i.toNat + d - 16) j * u ^ j) = ∑ x ∈ range nD, ∑ y ∈ range nD, ∑ x_1 ∈ range (2 * nD - 1), (if x + y = x_1 then fc a e s i.toNat x * fc a e t (i.toNat + d - 16) y else 0) * u ^ x_1
  sd p hp; sd q hq; rw [mem_range] at hp hq; simp [show p + q < 2 * nD - 1 by omega]; /-> p : ℕ;  hp : p < nD;  q : ℕ;  hq : q < nD  ⊢ fc a e s i.toNat p * u ^ p * (fc a e t (i.toNat + d - 16) q * u ^ q) = fc a e s i.toNat p * fc a e t (i.toNat + d - 16) q * u ^ (p + q) -/ ring
lemma pf_b (a D c x) : |pf a D c x| ≤ ∑ i ∈ range 10, ∑ p ∈ range D, |c i p| := by
  unfold pf; generalize x / hh a + 5 = y; unfold gl po; split_ifs with h; swap; rw [abs_zero]; /-> y : ℝ;  h : ¬(0 ≤ ⌊y⌋ ∧ ⌊y⌋ < 10)  ⊢ 0 ≤ ∑ i ∈ range 10, ∑ p ∈ range D, |c i p| -/ positivity
  --> y : ℝ;  h : 0 ≤ ⌊y⌋ ∧ ⌊y⌋ < 10
  --> ⊢ |∑ p ∈ range D, c ⌊y⌋.toNat p * (y - ↑⌊y⌋) ^ p| ≤ ∑ i ∈ range 10, ∑ p ∈ range D, |c i p|
  refine le_trans ?_ (single_le_sum (a := ⌊y⌋.toNat) (fun _ _ => by positivity) (mem_range.2 (by omega)))
  --> ⊢ |∑ p ∈ range D, c ⌊y⌋.toNat p * (y - ↑⌊y⌋) ^ p| ≤ ∑ p ∈ range D, |c ⌊y⌋.toNat p|
  grw [abs_sum_le_sum_abs]; refine sum_le_sum fun p _ => ?_
  --> p : ℕ;  x✝ : p ∈ range D  ⊢ |c ⌊y⌋.toNat p * (y - ↑⌊y⌋) ^ p| ≤ |c ⌊y⌋.toNat p|
  grw [abs_mul, abs_pow, Int.self_sub_floor, Int.abs_fract.trans_le (Int.fract_lt_one y).le]; /-> ⊢ |c ⌊y⌋.toNat p| * 1 ^ p ≤ |c ⌊y⌋.toNat p| -/ simp
lemma pf_s {a D c x} (h : pf a D c x ≠ 0) : |x| ≤ 29 := by
  have p := hh_pos a
  --> p : 0 < hh a
  have q : hh a ≤ 5 := by unfold hh; /-> ⊢ (if a = 0 then 10.85 * √3 / 4 else 16.275 / 4) ≤ 5 -/ split_ifs <;> linarith [s3.2]
  obtain ⟨l, r⟩ := (ite_ne_right_iff.1 h).1
  --> l : 0 ≤ ⌊x / hh a + 5⌋;  r : ⌊x / hh a + 5⌋ < 10
  rw [Int.floor_nonneg] at l; rw [Int.floor_lt] at r; push_cast at r; field_simp at l r
  --> l : 0 * hh a ≤ x + hh a * 5;  r : x + hh a * 5 < hh a * 10
  rw [abs_le]; /-> ⊢ -29 ≤ x ∧ x ≤ 29 -/ constructor <;> linarith
def HI {X : Type} [MeasureSpace X] (f : X → ℝ) (v : ℝ) := Integrable f ∧ ∫ x, f x = v
section
variable {X : Type} [MeasureSpace X] {f g : X → ℝ} {v w : ℝ}
lemma HI.sum {s : Finset ℕ} {f : ℕ → X → ℝ} {v : ℕ → ℝ} (h : ∀ i, HI (f i) (v i)) : HI (fun x => ∑ i ∈ s, f i x) (∑ i ∈ s, v i) := …  -- left out, as it's much like another proof
lemma HI.mul (c : ℝ) (h : HI f v) : HI (fun x => c * f x) (c * v) := ⟨h.1.const_mul _, by rw [integral_const_mul, h.2]⟩
lemma HI.add (h : HI f v) (k : HI g w) : HI (fun x => f x + g x) (v + w) := ⟨h.1.add k.1, by rw [integral_add h.1 k.1, h.2, k.2]⟩
lemma HI.to (h : HI f v) (a : ∀ x, g x = f x) (b : w = v) : HI g w := by rwa [funext a, b]
end
lemma HI.sep {f g : ℝ → ℝ} {v w} (h : HI f v) (k : HI g w) : HI (fun r : Space => f (r 0) * g (r 1)) (v * w) := by
  have m := (EuclideanSpace.volume_preserving_symm_measurableEquiv_toLp (Fin 2)).trans (volume_preserving_finTwoArrow ℝ)
  --> m : MeasurePreserving (⇑((MeasurableEquiv.toLp 2 (Fin 2 → ℝ)).symm.trans MeasurableEquiv.finTwoArrow)) volume volume
  refine ⟨m.integrable_comp_of_integrable (h.1.mul_prod k.1), ?_⟩
  --> ⊢ ∫ (x : Space), (fun r => f (r.ofLp 0) * g (r.ofLp 1)) x = v * w
  rw [← h.2, ← k.2, ← integral_prod_mul]; /-> ⊢ ∫ (x : Space), (fun r => f (r.ofLp 0) * g (r.ofLp 1)) x = ∫ (z : ℝ × ℝ), f z.1 * g z.2 ∂volume.prod volume -/ exact m.integral_comp' fun p => f p.1 * g p.2
lemma pf_int (a D c) {w : ℝ → ℝ} (h : Continuous w) : HI (fun x => pf a D c x * w x) (∑ i ∈ range 10, ∑ p ∈ range D, c i p * (hh a * ∫ u in (0:ℝ)..1, u ^ p * w (hh a * (u + i - 5)))) := by
  have p := hh_pos a
  --> p : 0 < hh a
  have (i : ℕ) (f : ℝ → ℝ) (c : Continuous f) : HI (fun x => (Set.Ico 0 1).indicator f (x / hh a + (5 - i))) (hh a * ∫ u in (0:ℝ)..1, f u) := by
    refine ⟨(((c.integrableOn_Icc.mono_set Set.Ico_subset_Icc_self).integrable_indicator measurableSet_Ico).comp_add_right _).comp_div p.ne', ?_⟩
    --> ⊢ ∫ (x : ℝ), (fun x => (Set.Ico 0 1).indicator f (x / hh a + (5 - ↑i))) x = hh a * ∫ (u : ℝ) in 0..1, f u
    rw [Measure.integral_comp_div fun x => (Set.Ico 0 1).indicator f (x + (5 - i)), integral_add_right_eq_self, integral_indicator measurableSet_Ico, abs_of_pos p,
      intervalIntegral.integral_of_le zero_le_one, integral_Ico_eq_integral_Ioc, smul_eq_mul]
  refine (HI.sum fun i => .sum fun p => .mul _ (this i _ (by fun_prop))).to (fun x => ?_) rfl
  --> x : ℝ
  --> ⊢ pf a D c x * w x = ∑ i ∈ range 10, ∑ i_1 ∈ range D, c i i_1 * (Set.Ico 0 1).indicator (fun u => u ^ i_1 * w (hh a * (u + ↑i - 5))) (x / hh a + (5 - ↑i))
  obtain ⟨y, rfl⟩ : ∃ y, x = hh a * (y - 5) := ⟨x / hh a + 5, by field_simp; /-> ⊢ x = x + hh a * 5 - hh a * 5 -/ ring⟩
  --> ⊢ pf a D c (hh a * (y - 5)) * w (hh a * (y - 5)) = ∑ i ∈ range 10, ∑ i_1 ∈ range D, c i i_1 * (Set.Ico 0 1).indicator … (hh a * (y - 5) / hh a + (5 - ↑i))
  have e (i : ℕ) : y - i ∈ Set.Ico 0 1 ↔ ⌊y⌋ = i := by simp [Int.floor_eq_iff, sub_lt_iff_lt_add']
  simp only [pf, mul_div_cancel_left₀ _ p.ne', sub_add_cancel, sub_add_sub_cancel, Set.indicator_apply, e, gl, po]
  --> ⊢ (if 0 ≤ ⌊y⌋ ∧ ⌊y⌋ < 10 then ∑ x ∈ range D, c ⌊y⌋.toNat x * (y - ↑⌊y⌋) ^ x else 0) * w (hh a * (y - 5)) = ∑ x ∈ range 10, ∑ x_1 ∈ range D, c x x_1 * if ⌊y⌋ = ↑x then (y - ↑x) ^ x_1 * w (hh a * (y - 5)) else 0
  generalize ⌊y⌋ = j; split_ifs with q
  --> j : ℤ;  q : 0 ≤ j ∧ j < 10
  --> ⊢ (∑ x ∈ range D, c j.toNat x * (y - ↑j) ^ x) * w (hh a * (y - 5)) = ∑ x ∈ range 10, ∑ x_1 ∈ range D, c x x_1 * if j = ↑x then (y - ↑x) ^ x_1 * w (hh a * (y - 5)) else 0
  · lift j to ℕ using q.1; /-> j : ℕ;  q : 0 ≤ ↑j ∧ ↑j < 10  ⊢ (∑ x ∈ range D, c (↑j).toNat x * (y - ↑↑j) ^ x) * w (hh a * (y - 5)) = ∑ x ∈ range 10, ∑ x_1 ∈ range D, c x x_1 * if ↑j = ↑x then (y - ↑x) ^ x_1 * w (hh a * (y - 5)) else 0 -/ simp [show j < 10 by omega, sum_mul, mul_assoc]
  --> j : ℤ;  q : ¬(0 ≤ j ∧ j < 10)
  --> ⊢ 0 * w (hh a * (y - 5)) = ∑ x ∈ range 10, ∑ x_1 ∈ range D, c x x_1 * if j = ↑x then (y - ↑x) ^ x_1 * w (hh a * (y - 5)) else 0
  · rw [sum_eq_zero fun i hi => by rw [mem_range] at hi; simp [show j ≠ i by omega], zero_mul]
lemma ip_int (H : FactsU) (a e d s t) : HI (pf a (2 * nD - 1) (PP a e d s t)) (hh a / 232792560 * IP a e d s t) := by
  refine (pf_int a _ (PP a e d s t) continuous_const).to (fun _ => (mul_one _).symm) ?_
  --> ⊢ hh a / 232792560 * IP a e d s t = ∑ i ∈ range 10, ∑ p ∈ range (2 * nD - 1), PP a e d s t i p * (hh a * ∫ (u : ℝ) in 0..1, u ^ p * 1)
  simp only [IP, mul_sum]; sd _ _; sd m hm
  --> x✝ : x✝¹ ∈ range 10;  m : ℕ;  hm : m ∈ range (2 * nD - 1)
  --> ⊢ hh a / 232792560 * (PP a e d s t x✝¹ m * ↑(232792560 / (m + 1))) = PP a e d s t x✝¹ m * (hh a * ∫ (u : ℝ) in 0..1, u ^ m * 1)
  rw [Nat.cast_div_charZero (Nat.dvd_of_mod_eq_zero (H.lcm m (mem_range.1 hm)))]; simp; /-> ⊢ hh a / 232792560 * (PP a e d s t x✝¹ m * (232792560 / (↑m + 1))) = PP a e d s t x✝¹ m * (hh a * (↑m + 1)⁻¹) -/ ring
lemma parts (n : ℕ) {f g : ℝ → ℝ} (h : ∀ x, HasDerivAt f (g x) x) (c : Continuous g) :
    ∫ u in (0:ℝ)..1, u ^ n * g u = f 1 - if n = 0 then f 0 else n * ∫ u in (0:ℝ)..1, u ^ (n - 1) * f u := by
  rw [intervalIntegral.integral_mul_deriv_eq_deriv_mul (fun x _ => hasDerivAt_pow n x) (fun x _ => h x) (by ii) (by ii)]
  --> ⊢ 1 ^ n * f 1 - 0 ^ n * f 0 - ∫ (x : ℝ) in 0..1, ↑n * x ^ (n - 1) * f x = …
  cases n <;> simp [mul_assoc]
lemma Cm_eq (n : ℕ) (w a : ℝ) : Cm n w a = ∫ u in (0:ℝ)..1, u ^ n * cos (w * u + a) := by
  induction n using Nat.strong_induction_on generalizing a with | _ n ih
  --> ih : ∀ m < n, ∀ (a : ℝ), Cm m w a = ∫ (u : ℝ) in 0..1, u ^ m * cos (w * u + a)
  rw [Cm]; by_cases e : w = 0; /-> e : w = 0  ⊢ (if w = 0 then 0 + cos a / ↑(n + 1) else (sin (w + a) - if n = 0 then sin a else ↑n * Cm (n - 1) w (a - π / 2)) / w) = … -/ simp [e, inv_mul_eq_div]
  --> e : ¬w = 0
  --> ⊢ (if w = 0 then 0 + cos a / ↑(n + 1) else (sin (w + a) - if n = 0 then sin a else ↑n * Cm (n - 1) w (a - π / 2)) / w) = …
  rw [if_neg e, parts n (fun x => ((((hasDerivAt_id' x).const_mul w).add_const a).sin.div_const w).congr_deriv (by field_simp)) (by fun_prop)]
  --> ⊢ … = sin (w * 1 + a) / w - if n = 0 then sin (w * 0 + a) / w else ↑n * ∫ (u : ℝ) in 0..1, u ^ (n - 1) * (sin (w * u + a) / w)
  split_ifs; /-> h✝ : n = 0  ⊢ (sin (w + a) - sin a) / w = sin (w * 1 + a) / w - sin (w * 0 + a) / w -/ simp [sub_div]
  --> h✝ : ¬n = 0  ⊢ (sin (w + a) - ↑n * Cm (n - 1) w (a - π / 2)) / w = sin (w * 1 + a) / w - …
  rw [ih _ (by omega)]; /-> ⊢ (sin (w + a) - ↑n * ∫ (u : ℝ) in 0..1, u ^ (n - 1) * cos (w * u + (a - π / 2))) / w = … -/ simp [← add_sub_assoc, cos_sub_pi_div_two, ← mul_div_assoc, sub_div]
def g1 (c x : ℝ) := exp (-c ^ 2 * x ^ 2)
@[fun_prop] lemma g1_c (c) : Continuous (g1 c) := by unfold g1; /-> ⊢ Continuous fun x => rexp (-c ^ 2 * x ^ 2) -/ fun_prop
lemma g1_d (c x) : HasDerivAt (g1 c) (-2 * c ^ 2 * (x * g1 c x)) x := ((hasDerivAt_pow 2 x).const_mul _).exp.congr_deriv (by simp [g1]; /-> ⊢ rexp (-(c ^ 2 * x ^ 2)) * (c ^ 2 * (2 * x)) = 2 * c ^ 2 * (x * rexp (-(c ^ 2 * x ^ 2))) -/ ring)
lemma ut_pos (H : FactsU) {k} (h : k < nU) : 0 < ut (k + 1) := (H.unodes k h).1.trans_lt (H.unodes k h).2
lemma GM_eq {k} (h : 0 < ut (k + 1)) (a d n) : GM k a d n = ∫ u in (0:ℝ)..1, u ^ n * g1 (ut (k + 1) * hh a) (u + (d - 64)) := by
  induction n using Nat.strong_induction_on with | _ n ih
  --> ih : ∀ m < n, GM k a d m = ∫ (u : ℝ) in 0..1, u ^ m * g1 (ut (k + 1) * hh a) (u + (↑d - 64))
  rw [GM]; have p := mul_pos h (hh_pos a)
  --> p : 0 < ut (k + 1) * hh a
  --> ⊢ (if n = 0 then √π / 2 / (ut (k + 1) * hh a) * (erf (ut (k + 1) * hh a * (1 + (↑d - 64))) - erf (ut (k + 1) * hh a * (↑d - 64))) else ((if n = 1 then rexp (-(ut (k + 1) * hh a) ^ 2 * (↑d - 64) ^ 2) else (↑n - 1) * GM k a d (n - 2)) - rexp (-(ut (k + 1) * hh a) ^ 2 * (1 + (↑d - 64)) ^ 2)) / (2 * (ut (k + 1) * hh a) ^ 2) - (↑d - 64) * GM k a d (n - 1)) = …
  generalize ut (k + 1) * hh a = c at *; generalize (d : ℝ) - 64 = x at *
  --> c : ℝ;  p : 0 < c;  x : ℝ;  ih : ∀ m < n, GM k a d m = ∫ (u : ℝ) in 0..1, u ^ m * g1 c (u + x)
  --> ⊢ (if n = 0 then √π / 2 / c * (erf (c * (1 + x)) - erf (c * x)) else ((if n = 1 then rexp (-c ^ 2 * x ^ 2) else (↑n - 1) * GM k a d (n - 2)) - rexp (-c ^ 2 * (1 + x) ^ 2)) / (2 * c ^ 2) - x * GM k a d (n - 1)) = ∫ (u : ℝ) in 0..1, u ^ n * g1 c (u + x)
  by_cases e : n = 0
  --> e : n = 0
  · simp only [e, if_true, Numerics.erf, ← mul_sub]
    --> ⊢ √π / 2 / c * (2 / √π * ((∫ (t : ℝ) in 0..c * (1 + x), rexp (-t ^ 2)) - ∫ (t : ℝ) in 0..c * x, rexp (-t ^ 2))) = ∫ (u : ℝ) in 0..1, u ^ 0 * g1 c (u + x)
    rw [intervalIntegral.integral_interval_sub_left (by ii) (by ii), ← intervalIntegral.mul_integral_comp_mul_left]
    --> ⊢ √π / 2 / c * (2 / √π * (c * ∫ (x : ℝ) in x..1 + x, rexp (-(c * x) ^ 2))) = …
    simp only [pow_zero, one_mul, intervalIntegral.integral_comp_add_right (g1 c)]; simp [g1, mul_pow]; /-> ⊢ √π / 2 / c * (2 / √π * (c * ∫ (x : ℝ) in x..1 + x, rexp (-(c ^ 2 * x ^ 2)))) = ∫ (x : ℝ) in x..1 + x, rexp (-(c ^ 2 * x ^ 2)) -/ field_simp
  --> e : ¬n = 0
  have P := parts (n - 1) (fun u => (g1_d c _).comp_add_const u x) (by fun_prop)
  --> P : ∫ (u : ℝ) in 0..1, u ^ (n - 1) * (-2 * c ^ 2 * ((u + x) * g1 c (u + x))) = g1 c (1 + x) - if n - 1 = 0 then g1 c (0 + x) else ↑(n - 1) * ∫ (u : ℝ) in 0..1, u ^ (n - 1 - 1) * g1 c (u + x)
  obtain ⟨m, rfl⟩ := Nat.exists_eq_add_one_of_ne_zero e
  --> m : ℕ;  ih : ∀ m_1 < m + 1, GM k a d m_1 = ∫ (u : ℝ) in 0..1, u ^ m_1 * g1 c (u + x);  e : ¬m + 1 = 0
  --> P : ∫ (u : ℝ) in 0..1, u ^ (m + 1 - 1) * … = g1 c (1 + x) - if m + 1 - 1 = 0 then g1 c (0 + x) else ↑(m + 1 - 1) * ∫ (u : ℝ) in 0..1, u ^ (m + 1 - 1 - 1) * g1 c (u + x)
  --> ⊢ (if m + 1 = 0 then … else ((if m + 1 = 1 then rexp (-c ^ 2 * x ^ 2) else (↑(m + 1) - 1) * GM k a d (m + 1 - 2)) - rexp (-c ^ 2 * (1 + x) ^ 2)) / (2 * c ^ 2) - x * GM k a d (m + 1 - 1)) = ∫ (u : ℝ) in 0..1, u ^ (m + 1) * g1 c (u + x)
  simp only [Nat.add_sub_cancel, show ∀ u g : ℝ, u ^ m * (-2 * c ^ 2 * ((u + x) * g)) = -2 * c ^ 2 * (u ^ (m + 1) * g + x * (u ^ m * g)) from fun _ _ => by ring] at P
  --> P : ∫ (u : ℝ) in 0..1, -2 * c ^ 2 * (u ^ (m + 1) * g1 c (u + x) + x * (u ^ m * g1 c (u + x))) = g1 c (1 + x) - if m = 0 then g1 c (0 + x) else ↑m * ∫ (u : ℝ) in 0..1, u ^ (m - 1) * g1 c (u + x)
  rw [intervalIntegral.integral_const_mul, intervalIntegral.integral_add (by ii) (by ii), intervalIntegral.integral_const_mul, ← ih m (by omega), ← ih (m - 1) (by omega)] at P
  --> P : -2 * c ^ 2 * ((∫ (x_1 : ℝ) in 0..1, x_1 ^ (m + 1) * g1 c (x_1 + x)) + x * GM k a d m) = g1 c (1 + x) - if m = 0 then g1 c (0 + x) else ↑m * GM k a d (m - 1)
  rw [if_neg e, sub_eq_iff_eq_add, div_eq_iff (by positivity)]
  --> ⊢ … - rexp (-c ^ 2 * (1 + x) ^ 2) = ((∫ (u : ℝ) in 0..1, u ^ (m + 1) * g1 c (u + x)) + x * GM k a d (m + 1 - 1)) * (2 * c ^ 2)
  simp [g1] at P ⊢; /-> P : -(2 * c ^ 2 * ((∫ (x_1 : ℝ) in 0..1, x_1 ^ (m + 1) * rexp (-(c ^ 2 * (x_1 + x) ^ 2))) + x * GM k a d m)) = rexp (-(c ^ 2 * (1 + x) ^ 2)) - if m = 0 then rexp (-(c ^ 2 * x ^ 2)) else ↑m * GM k a d (m - 1)  ⊢ (if m = 0 then rexp (-(c ^ 2 * x ^ 2)) else ↑m * GM k a d (m - 1)) - rexp (-(c ^ 2 * (1 + x) ^ 2)) = ((∫ (u : ℝ) in 0..1, u ^ (m + 1) * rexp (-(c ^ 2 * (u + x) ^ 2))) + x * GM k a d m) * (2 * c ^ 2) -/ linarith
lemma isw {f : ℝ → ℝ → ℝ} (h : Continuous (uncurry f)) : ∫ u in (0:ℝ)..1, ∫ v in (0:ℝ)..1, f u v = ∫ v in (0:ℝ)..1, ∫ u in (0:ℝ)..1, f u v := by
  simp only [intervalIntegral.integral_of_le zero_le_one, ← integral_Icc_eq_integral_Ioc]
  --> ⊢ ∫ (u : ℝ) in Set.Icc 0 1, ∫ (v : ℝ) in Set.Icc 0 1, f u v ∂volume ∂volume = ∫ (v : ℝ) in Set.Icc 0 1, ∫ (u : ℝ) in Set.Icc 0 1, f u v ∂volume ∂volume
  apply integral_integral_swap; rw [Measure.prod_restrict]; /-> ⊢ Integrable (uncurry f) ((volume.prod volume).restrict (Set.Icc 0 1 ×ˢ Set.Icc 0 1)) -/ exact h.continuousOn.integrableOn_compact (isCompact_Icc.prod isCompact_Icc)
lemma GI_eq {k} (h : 0 < ut (k + 1)) (a d p q) (hd : 0 < d ∧ d ≤ 127) : GI k a d p q = ∫ u in (0:ℝ)..1, u ^ p * ∫ v in (0:ℝ)..1, v ^ q * g1 (ut (k + 1) * hh a) (u - v + (d - 64)) := by
  induction q using Nat.strong_induction_on generalizing p with | _ q ih
  --> ih : ∀ m < q, ∀ (p : ℕ), GI k a d p m = ∫ (u : ℝ) in 0..1, u ^ p * ∫ (v : ℝ) in 0..1, v ^ m * g1 (ut (k + 1) * hh a) (u - v + (↑d - 64))
  rw [GI, div_eq_iff (by positivity)]; simp only [GM_eq h]
  --> ⊢ (((∫ (u : ℝ) in 0..1, u ^ q * g1 (ut (k + 1) * hh a) (u + (↑(127 - d) - 64))) + ∫ (u : ℝ) in 0..1, u ^ (p + 1) * g1 (ut (k + 1) * hh a) (u + (↑(d - 1) - 64))) - if q = 0 then ∫ (u : ℝ) in 0..1, u ^ (p + 1) * g1 (ut (k + 1) * hh a) (u + (↑d - 64)) else ↑q * GI k a d (p + 1) (q - 1)) = (∫ (u : ℝ) in 0..1, …) * (↑p + 1)
  rw [show ((127 - d : ℕ) - 64 : ℝ) = -(d - 64) - 1 by rw [Nat.cast_sub hd.2]; push_cast; ring, Nat.cast_pred hd.1, sub_right_comm _ 1]
  --> ⊢ (((∫ (u : ℝ) in 0..1, u ^ q * g1 (ut (k + 1) * hh a) (u + (-(↑d - 64) - 1))) + ∫ (u : ℝ) in 0..1, u ^ (p + 1) * g1 (ut (k + 1) * hh a) (u + (↑d - 64 - 1))) - …) = …
  generalize ut (k + 1) * hh a = c at *; generalize (d : ℝ) - 64 = x at *
  --> c x : ℝ
  --> ih : ∀ m < q, ∀ (p : ℕ), GI k a d p m = ∫ (u : ℝ) in 0..1, u ^ p * ∫ (v : ℝ) in 0..1, v ^ m * g1 c (u - v + x)
  --> ⊢ (((∫ (u : ℝ) in 0..1, u ^ q * g1 c (u + (-x - 1))) + ∫ (u : ℝ) in 0..1, u ^ (p + 1) * g1 c (u + (x - 1))) - if q = 0 then ∫ (u : ℝ) in 0..1, u ^ (p + 1) * g1 c (u + x) else ↑q * GI k a d (p + 1) (q - 1)) = (∫ (u : ℝ) in 0..1, u ^ p * ∫ (v : ℝ) in 0..1, v ^ q * g1 c (u - v + x)) * (↑p + 1)
  have S (p : ℕ) (f : ℝ → ℝ) (c : Continuous f) : ∫ u in (0:ℝ)..1, u ^ p * ∫ v in (0:ℝ)..1, v ^ q * f (u - v + x) = ∫ v in (0:ℝ)..1, v ^ q * ∫ u in (0:ℝ)..1, u ^ p * f (u - v + x) := by
    simp only [← intervalIntegral.integral_const_mul]; rw [isw (by fun_prop)]; /-> ⊢ ∫ (v : ℝ) (u : ℝ) in 0..1, u ^ p * (v ^ q * f (u - v + x)) = ∫ (v : ℝ) (x_1 : ℝ) in 0..1, v ^ q * (x_1 ^ p * f (x_1 - v + x)) -/ simp only [mul_left_comm]
  have P := S (p + 1) (fun x => -2 * c ^ 2 * (x * g1 c x)) (by fun_prop)
  --> P : ∫ (u : ℝ) in 0..1, u ^ (p + 1) * ∫ (v : ℝ) in 0..1, v ^ q * (-2 * c ^ 2 * ((u - v + x) * g1 c (u - v + x))) = ∫ (v : ℝ) in 0..1, v ^ q * ∫ (u : ℝ) in 0..1, u ^ (p + 1) * (-2 * c ^ 2 * ((u - v + x) * g1 c (u - v + x)))
  have A (v : ℝ) := parts (p + 1) (fun u => ((g1_d c _).comp_add_const _ x).comp_sub_const u v) (by fun_prop)
  --> A : ∀ (v : ℝ), ∫ (u : ℝ) in 0..1, u ^ (p + 1) * (-2 * c ^ 2 * ((u - v + x) * g1 c (u - v + x))) = g1 c (1 - v + x) - if p + 1 = 0 then g1 c (0 - v + x) else ↑(p + 1) * ∫ (u : ℝ) in 0..1, u ^ (p + 1 - 1) * g1 c (u - v + x)
  have B (u : ℝ) := parts q (fun v => (((g1_d c _).comp_add_const _ x).comp_const_sub u v).fun_neg.congr_deriv (neg_neg _)) (by fun_prop)
  --> B : ∀ (u : ℝ), ∫ (u_1 : ℝ) in 0..1, u_1 ^ q * (-2 * c ^ 2 * ((u - u_1 + x) * g1 c (u - u_1 + x))) = -g1 c (u - 1 + x) - if q = 0 then -g1 c (u - 0 + x) else ↑q * ∫ (u_1 : ℝ) in 0..1, u_1 ^ (q - 1) * -g1 c (u - u_1 + x)
  simp only [A, B, Nat.add_one_ne_zero, if_false, mul_sub, mul_left_comm _ ((p + 1 : ℕ) : ℝ), Nat.add_sub_cancel] at P
  --> P : (∫ (u : ℝ) in 0..1, u ^ (p + 1) * -g1 c (u - 1 + x) - u ^ (p + 1) * if q = 0 then -g1 c (u - 0 + x) else ↑q * ∫ (u_1 : ℝ) in 0..1, u_1 ^ (q - 1) * -g1 c (u - u_1 + x)) = ∫ (v : ℝ) in 0..1, v ^ q * g1 c (1 - v + x) - ↑(p + 1) * (v ^ q * ∫ (u : ℝ) in 0..1, u ^ p * g1 c (u - v + x))
  rw [intervalIntegral.integral_sub (by ii) (by split_ifs <;> ii), intervalIntegral.integral_sub (by ii) (by ii), intervalIntegral.integral_const_mul, ← S _ _ (g1_c c)] at P
  --> P : ((∫ (x_1 : ℝ) in 0..1, x_1 ^ (p + 1) * -g1 c (x_1 - 1 + x)) - ∫ (x_1 : ℝ) in 0..1, x_1 ^ (p + 1) * if q = 0 then -g1 c (x_1 - 0 + x) else ↑q * ∫ (u : ℝ) in 0..1, u ^ (q - 1) * -g1 c (x_1 - u + x)) = (∫ (x_1 : ℝ) in 0..1, x_1 ^ q * g1 c (1 - x_1 + x)) - ↑(p + 1) * ∫ (u : ℝ) in 0..1, u ^ p * ∫ (v : ℝ) in 0..1, v ^ q * g1 c (u - v + x)
  simp only [show ∀ u, g1 c (u + (-x - 1)) = g1 c (1 - u + x) from fun _ => by unfold g1; ring_nf, show ∀ u : ℝ, u + (x - 1) = u - 1 + x from fun _ => by ring]
  --> ⊢ (((∫ (u : ℝ) in 0..1, u ^ q * g1 c (1 - u + x)) + ∫ (u : ℝ) in 0..1, u ^ (p + 1) * g1 c (u - 1 + x)) - …) = …
  split_ifs at P ⊢
  --> h✝ : q = 0;  P : … - ∫ (x_1 : ℝ) in 0..1, x_1 ^ (p + 1) * -g1 c (x_1 - 0 + x) = …
  --> ⊢ ((∫ (u : ℝ) in 0..1, u ^ q * g1 c (1 - u + x)) + ∫ (u : ℝ) in 0..1, u ^ (p + 1) * g1 c (u - 1 + x)) - ∫ (u : ℝ) in 0..1, u ^ (p + 1) * g1 c (u + x) = (∫ (u : ℝ) in 0..1, u ^ p * ∫ (v : ℝ) in 0..1, v ^ q * g1 c (u - v + x)) * (↑p + 1)
  · simp at P; /-> P : (-∫ (x_1 : ℝ) in 0..1, x_1 ^ (p + 1) * g1 c (x_1 - 1 + x)) + ∫ (x_1 : ℝ) in 0..1, x_1 ^ (p + 1) * g1 c (x_1 + x) = … - (↑p + 1) * … -/ linarith
  --> h✝ : ¬q = 0;  P : … - ∫ (x_1 : ℝ) in 0..1, x_1 ^ (p + 1) * (↑q * …) = …
  --> ⊢ … - ↑q * GI k a d (p + 1) (q - 1) = …
  · rw [ih _ (by omega)]; simp [mul_left_comm _ (q : ℝ)] at P; /-> P : (-∫ (x_1 : ℝ) in 0..1, x_1 ^ (p + 1) * g1 c (x_1 - 1 + x)) + ↑q * ∫ (x_1 : ℝ) in 0..1, x_1 ^ (p + 1) * ∫ (x_2 : ℝ) in 0..1, x_2 ^ (q - 1) * g1 c (x_1 - x_2 + x) = … - (↑p + 1) * …  ⊢ … - ↑q * ∫ (u : ℝ) in 0..1, u ^ (p + 1) * ∫ (v : ℝ) in 0..1, v ^ (q - 1) * g1 c (u - v + x) = … -/ linarith
def bs (a i p : ℕ) := pf a (2 * nD - 1) fun j q => if p = q then if i = j then 1 else 0 else 0
lemma pf_bs (a c x) : pf a (2 * nD - 1) c x = ∑ i ∈ range 10, ∑ p ∈ range (2 * nD - 1), c i p * bs a i p x := by
  unfold bs pf gl po; generalize ⌊x / hh a + 5⌋ = j; split_ifs; swap; /-> j : ℤ;  h✝ : ¬(0 ≤ j ∧ j < 10)  ⊢ 0 = ∑ x ∈ range 10, ∑ x_1 ∈ range (2 * nD - 1), c x x_1 * 0 -/ simp
  --> j : ℤ;  h✝ : 0 ≤ j ∧ j < 10
  --> ⊢ ∑ p ∈ range (2 * nD - 1), c j.toNat p * (x / hh a + 5 - ↑j) ^ p = ∑ x_1 ∈ range 10, ∑ x_2 ∈ range (2 * nD - 1), c x_1 x_2 * ∑ p ∈ range (2 * nD - 1), (fun j q => if x_2 = q then if x_1 = j then 1 else 0 else 0) j.toNat p * (x / hh a + 5 - ↑j) ^ p
  rw [sum_comm]; sd p hp; simp [mem_range.1 hp]; /-> p : ℕ;  hp : p ∈ range (2 * nD - 1)  ⊢ 10 ≤ j → c j.toNat p = 0 ∨ x / hh a + 5 - ↑j = 0 ∧ ¬p = 0 -/ omega
lemma bs_int (a) {i p} (hi : i ∈ range 10) (hp : p ∈ range (2 * nD - 1)) {w : ℝ → ℝ} (h : Continuous w) :
    ∫ x, bs a i p x * w x = hh a * ∫ u in (0:ℝ)..1, u ^ p * w (hh a * (u + i - 5)) := by
  rw [bs, (pf_int _ _ _ h).2]; /-> ⊢ ∑ i_1 ∈ range 10, ∑ p_1 ∈ range (2 * nD - 1), (if p = p_1 then if i = i_1 then 1 else 0 else 0) * (hh a * ∫ (u : ℝ) in 0..1, u ^ p_1 * w (hh a * (u + ↑i_1 - 5))) = … -/ simp [mem_range.1 hi, mem_range.1 hp]
def cvv (t : ℝ) (a j q : ℕ) (s x : ℝ) := ∫ y, bs a j q y * g1 t (x - y + s)
lemma cvv_c (t a j q s) : Continuous (cvv t a j q s) := by
  unfold cvv bs; simp only [fun c x => (pf_int a (2 * nD - 1) c (w := fun y => g1 t (x - y + s)) (by fun_prop)).2]; /-> ⊢ Continuous fun x => ∑ i ∈ range 10, ∑ p ∈ range (2 * nD - 1), (if q = p then if j = i then 1 else 0 else 0) * (hh a * ∫ (u : ℝ) in 0..1, u ^ p * g1 t (x - hh a * (u + ↑i - 5) + s)) -/ fun_prop
lemma bs2 {k} (h : 0 < ut (k + 1)) (a) (d : ℕ) (hd : 10 ≤ d ∧ d ≤ 118) {i p j q} (hi : i ∈ range 10) (hp : p ∈ range (2 * nD - 1)) (hj : j ∈ range 10) (hq : q ∈ range (2 * nD - 1)) :
    ∫ x, bs a i p x * cvv (ut (k + 1)) a j q (hh a * (d - 64)) x = hh a ^ 2 * GI k a (d + (i + 9 - j) - 9) p q := by
  have := mem_range.1 hi; have := mem_range.1 hj
  --> this✝ : i < 10;  this : j < 10
  have e : ((d + (i + 9 - j) - 9 : ℕ) : ℝ) = d + i - j := eq_sub_of_add_eq (by norm_cast; /-> ⊢ d + (i + 9 - j) - 9 + j = d + i -/ omega)
  rw [bs_int a hi hp (cvv_c _ _ _ _ _), GI_eq h _ _ _ _ (by omega), sq, mul_assoc, e]; congr 1
  --> ⊢ ∫ (u : ℝ) in 0..1, u ^ p * cvv (ut (k + 1)) a j q (hh a * (↑d - 64)) (hh a * (u + ↑i - 5)) = hh a * ∫ (u : ℝ) in 0..1, u ^ p * ∫ (v : ℝ) in 0..1, v ^ q * g1 (ut (k + 1) * hh a) (u - v + (↑d + ↑i - ↑j - 64))
  rw [← intervalIntegral.integral_const_mul]; congr 1; ext u
  --> u : ℝ  ⊢ … = hh a * (u ^ p * …)
  rw [cvv, bs_int a hj hq (by fun_prop), mul_left_comm]; congr 3; ext; unfold g1; /-> ⊢ x✝ ^ q * rexp (-ut (k + 1) ^ 2 * (hh a * (u + ↑i - 5) - hh a * (x✝ + ↑j - 5) + hh a * (↑d - 64)) ^ 2) = x✝ ^ q * rexp (-(ut (k + 1) * hh a) ^ 2 * (u - x✝ + (↑d + ↑i - ↑j - 64)) ^ 2) -/ ring_nf
def Q2 (c : ℕ → ℕ → ℕ → ℕ → ℝ) (r : Space) := ∑ i ∈ range 10, ∑ m ∈ range (2 * nD - 1), ∑ j ∈ range 10, ∑ n ∈ range (2 * nD - 1), c i m j n * (bs 0 i m (r 0) * bs 1 j n (r 1))
lemma Q2_int (c) {v w : ℝ → ℝ} (hv : Continuous v) (hw : Continuous w) : HI (fun r => Q2 c r * (v (r 0) * w (r 1)))
    (∑ i ∈ range 10, ∑ m ∈ range (2 * nD - 1), ∑ j ∈ range 10, ∑ n ∈ range (2 * nD - 1), c i m j n * ((∫ x, bs 0 i m x * v x) * ∫ x, bs 1 j n x * w x)) := by
  have e (a i m) {v : ℝ → ℝ} (hv : Continuous v) : HI (fun x => bs a i m x * v x) (∫ x, bs a i m x * v x) := ⟨(pf_int _ _ _ hv).1, rfl⟩
  refine (HI.sum fun i => .sum fun m => .sum fun j => .sum fun n => .mul (c i m j n) ((e 0 i m hv).sep (e 1 j n hw))).to (fun r => ?_) rfl
  --> r : Space
  --> ⊢ … = ∑ i ∈ range 10, ∑ i_1 ∈ range (2 * nD - 1), ∑ i_2 ∈ range 10, ∑ i_3 ∈ range (2 * nD - 1), c i i_1 i_2 i_3 * (bs 0 i i_1 (r.ofLp 0) * v (r.ofLp 0) * (bs 1 i_2 i_3 (r.ofLp 1) * w (r.ofLp 1)))
  simp only [Q2, sum_mul]; iterate 4 sd _ _
  --> x✝⁷ : ℕ;  x✝⁶ : x✝⁷ ∈ range 10;  x✝⁵ : ℕ;  x✝⁴ : x✝⁵ ∈ range (2 * nD - 1);  x✝³ : ℕ
  --> x✝² : x✝³ ∈ range 10;  x✝¹ : ℕ;  x✝ : x✝¹ ∈ range (2 * nD - 1)
  --> ⊢ c x✝⁷ x✝⁵ x✝³ x✝¹ * (bs 0 x✝⁷ x✝⁵ (r.ofLp 0) * bs 1 x✝³ x✝¹ (r.ofLp 1)) * (v (r.ofLp 0) * w (r.ofLp 1)) = c x✝⁷ x✝⁵ x✝³ x✝¹ * (bs 0 x✝⁷ x✝⁵ (r.ofLp 0) * v (r.ofLp 0) * (bs 1 x✝³ x✝¹ (r.ofLp 1) * w (r.ofLp 1)))
  ring
def Fo (C : ℕ → ℕ → ℕ → ℕ → ℝ) (K : ℕ → ℕ → ℕ → ℕ → ℕ → ℕ → ℝ) := ∑ i ∈ range 10, ∑ m ∈ range (2 * nD - 1), ∑ a ∈ range 10, ∑ b ∈ range (2 * nD - 1),
  ∑ j ∈ range 10, ∑ n ∈ range (2 * nD - 1), C i m j n * ∑ c ∈ range 10, ∑ d ∈ range (2 * nD - 1), C a b c d * K (i + 9 - a) m b (j + 9 - c) n d
lemma Fo_sum (C) (s : Finset ℕ) (K : ℕ → _) : ∑ k ∈ s, Fo C (K k) = Fo C fun a b c d e f => ∑ k ∈ s, K k a b c d e f := by
  simp only [Fo, mul_sum, sum_comm (s := s)]
def SV (d e : ℕ) : Space := !₂[hh 0 * (d - 64), hh 1 * (e - 64)]
lemma J_Q2 {k C} (n : Nb (Q2 C)) (h : 0 < ut (k + 1)) (d e : ℕ) (hd : 10 ≤ d ∧ d ≤ 118) (he : 10 ≤ e ∧ e ≤ 118) :
    J (Q2 C) (Q2 C) (fun r => ga (ut (k + 1)) (r + SV d e)) = Fo C fun x p q y r s => hh 0 ^ 2 * GI k 0 (d + x - 9) p q * (hh 1 ^ 2 * GI k 1 (e + y - 9) r s) := by
  rw [J_it n n (Continuous.locallyIntegrable (by fun_prop))]
  --> ⊢ ∫ (x : Space), Q2 C x * ∫ (y : Space), Q2 C y * ga (ut (k + 1)) (x - y + SV d e) = …
  have a (t) (x y : Space) : ga t (x - y + SV d e) = g1 t (x 0 - y 0 + hh 0 * (d - 64)) * g1 t (x 1 - y 1 + hh 1 * (e - 64)) := by simp [ga, g1, nsq, SV, mul_add, exp_add]
  have b (t x s y z : ℝ) := (Q2_int C (v := fun u => g1 t (x - u + s)) (w := fun u => g1 t (y - u + z)) (by fun_prop) (by fun_prop)).2
  --> b : ∀ (t x s y z : ℝ), ∫ (x_1 : Space), (fun r => Q2 C r * (g1 t (x - r.ofLp 0 + s) * g1 t (y - r.ofLp 1 + z))) x_1 = ∑ i ∈ range 10, ∑ m ∈ range (2 * nD - 1), ∑ j ∈ range 10, ∑ n ∈ range (2 * nD - 1), C i m j n * ((∫ (x_1 : ℝ), bs 0 i m x_1 * g1 t (x - x_1 + s)) * ∫ (x : ℝ), bs 1 j n x * g1 t (y - x + z))
  simp only [a, b, mul_sum, mul_left_comm (Q2 _ _) (C _ _ _ _)]
  --> ⊢ ∫ (x : Space), ∑ x_1 ∈ range 10, ∑ x_2 ∈ range (2 * nD - 1), ∑ x_3 ∈ range 10, ∑ x_4 ∈ range (2 * nD - 1), C x_1 x_2 x_3 x_4 * (Q2 C x * ((∫ (x_5 : ℝ), bs 0 x_1 x_2 x_5 * g1 (ut (k + 1)) (x.ofLp 0 - x_5 + hh 0 * (↑d - 64))) * ∫ (x_5 : ℝ), bs 1 x_3 x_4 x_5 * g1 (ut (k + 1)) (x.ofLp 1 - x_5 + hh 1 * (↑e - 64)))) = …
  refine (HI.sum fun i => .sum fun m => .sum fun j => .sum fun n => .mul (C i m j n) (Q2_int C (cvv_c _ 0 i m _) (cvv_c _ 1 j n _))).2.trans ?_
  --> ⊢ ∑ i ∈ range 10, ∑ i_1 ∈ range (2 * nD - 1), ∑ i_2 ∈ range 10, ∑ i_3 ∈ range (2 * nD - 1), C i i_1 i_2 i_3 * ∑ i_4 ∈ range 10, ∑ m ∈ range (2 * nD - 1), ∑ j ∈ range 10, ∑ n ∈ range (2 * nD - 1), C i_4 m j n * ((∫ (x : ℝ), bs 0 i_4 m x * cvv (ut (k + 1)) 0 i i_1 (hh 0 * (↑d - 64)) x) * ∫ (x : ℝ), bs 1 j n x * cvv (ut (k + 1)) 1 i_2 i_3 (hh 1 * (↑e - 64)) x) = …
  simp +contextual only [bs2 h 0 d hd, bs2 h 1 e he, Fo, mul_sum]
  simp only [← sum_product' (range 10) (range (2 * nD - 1))]
  conv_rhs => rw [sum_comm]
  sd _ _; rw [sum_comm]; sd _ _; rw [sum_comm]; sd _ _; sd _ _; ring
def KG (g : ℕ) (r : Space) := ∑ k ∈ range nU, ∑ j ∈ range (cnt g 1), ∑ i ∈ range (cnt g 0), (if g = 2 then wN k + wM k else wN k) * ga (ut (k + 1)) (r + SV (sft g 0 i) (sft g 1 j))
def F2 (e f : ℕ) (r : Space) := ∑ s ∈ range nS, ff 0 e s (r 0) * ff 1 f s (r 1)
lemma F2_mul (e f) (p q : ℕ) (r) : pr (F2 e f) (p - 3, q - 2) r = ∑ s ∈ range nS, ∑ t ∈ range nS, pf 0 (2 * nD - 1) (PP 0 e (4 * p + 2 * q) s t) (r 0) * pf 1 (2 * nD - 1) (PP 1 f (4 * q + 8) s t) (r 1) := by
  simp only [pr, F2, sum_mul_sum, ← ff_mul]; sd _ _; sd _ _
  --> x✝² : x✝³ ∈ range nS;  x✝ : x✝¹ ∈ range nS
  --> ⊢ ff 0 e x✝³ (r.ofLp 0) * ff 1 f x✝³ (r.ofLp 1) * (ff 0 e x✝¹ ((r + La (↑p - 3, ↑q - 2)).ofLp 0) * ff 1 f x✝¹ ((r + La (↑p - 3, ↑q - 2)).ofLp 1)) = ff 0 e x✝³ (r.ofLp 0) * ff 0 e x✝¹ (r.ofLp 0 + hh 0 * (↑(4 * p + 2 * q) - 16)) * (ff 1 f x✝³ (r.ofLp 1) * ff 1 f x✝¹ (r.ofLp 1 + hh 1 * (↑(4 * q + 8) - 16)))
  rw [mul_mul_mul_comm]; /-> ⊢ ff 0 e x✝³ (r.ofLp 0) * … * (ff 1 f x✝³ (r.ofLp 1) * …) = … -/ congr 3 <;> simp [La0, La1, hh] <;> ring
lemma ov_int (H : FactsU) (e f) (p q : ℕ) : HI (pr (F2 e f) (p - 3, q - 2)) (un * OV e f p q) :=
  (HI.sum fun s => .sum fun t => (ip_int H _ _ _ s t).sep (ip_int H _ _ _ s t)).to (F2_mul e f p q) (by simp only [un, OV, mul_sum]; sd _ _; sd _ _; /-> x✝² : x✝³ ∈ range nS;  x✝ : x✝¹ ∈ range nS  ⊢ hh 0 / 232792560 * (hh 1 / 232792560) * (IP 0 e (4 * p + 2 * q) x✝³ x✝¹ * IP 1 f (4 * q + 8) x✝³ x✝¹) = hh 0 / 232792560 * IP 0 e (4 * p + 2 * q) x✝³ x✝¹ * (hh 1 / 232792560 * IP 1 f (4 * q + 8) x✝³ x✝¹) -/ ring)
lemma wv_int (v w : ℝ) : HI (fun r => cos (v * r 0 + w * r 1 + π / 4) * pr (F2 0 0) 0 r) (WV v w) := by
  have e (a s t w p) : HI (fun x => pf a (2 * nD - 1) (PP a 0 16 s t) x * cos (w * x + p)) (CP a s t w p) :=
    (pf_int _ _ _ (by fun_prop)).to (fun _ => rfl) (by simp only [CP, Cm_eq, mul_sum]; sd _ _; sd _ _; rw [mul_left_comm]; congr 3; ext; congr 2; /-> a s t : ℕ;  p : ℝ;  x✝⁴ : ℕ;  x✝³ : x✝⁴ ∈ range 10;  x✝² : ℕ;  x✝¹ : x✝² ∈ range (2 * nD - 1)  ⊢ w * hh a * x✝ + (w * hh a * (↑x✝⁴ - 5) + p) = w * (hh a * (x✝ + ↑x✝⁴ - 5)) + p -/ ring)
  have e (a b) := HI.sum (s := range nS) fun s => .sum (s := range nS) fun t => (e 0 s t v a).sep (e 1 s t w b)
  --> e : ∀ (a b : ℝ), HI (fun x => ∑ i ∈ range nS, ∑ i_1 ∈ range nS, pf 0 (2 * nD - 1) (PP 0 0 16 i i_1) (x.ofLp 0) * cos (v * x.ofLp 0 + a) * (pf 1 (2 * nD - 1) (PP 1 0 16 i i_1) (x.ofLp 1) * cos (w * x.ofLp 1 + b))) (∑ i ∈ range nS, ∑ i_1 ∈ range nS, CP 0 i i_1 v a * CP 1 i i_1 w b)
  refine ((e (π / 4) 0).add ((e (π / 4 - π / 2) (0 - π / 2)).mul (-1))).to (fun r => ?_) (by rw [WV]; /-> ⊢ ∑ s ∈ range nS, ∑ t ∈ range nS, CP 0 s t v (π / 4) * CP 1 s t w 0 - ∑ s ∈ range nS, ∑ t ∈ range nS, CP 0 s t v (π / 4 - π / 2) * CP 1 s t w (0 - π / 2) = ∑ i ∈ range nS, ∑ i_1 ∈ range nS, CP 0 i i_1 v (π / 4) * CP 1 i i_1 w 0 + -1 * ∑ i ∈ range nS, ∑ i_1 ∈ range nS, CP 0 i i_1 v (π / 4 - π / 2) * CP 1 i i_1 w (0 - π / 2) -/ ring)
  --> r : Space
  --> ⊢ … = ∑ i ∈ range nS, ∑ i_1 ∈ range nS, pf 0 (2 * nD - 1) (PP 0 0 16 i i_1) (r.ofLp 0) * cos (v * r.ofLp 0 + π / 4) * (pf 1 (2 * nD - 1) (PP 1 0 16 i i_1) (r.ofLp 1) * cos (w * r.ofLp 1 + 0)) + -1 * ∑ i ∈ range nS, ∑ i_1 ∈ range nS, pf 0 (2 * nD - 1) (PP 0 0 16 i i_1) (r.ofLp 0) * cos (v * r.ofLp 0 + (π / 4 - π / 2)) * (pf 1 (2 * nD - 1) (PP 1 0 16 i i_1) (r.ofLp 1) * cos (w * r.ofLp 1 + (0 - π / 2)))
  rw [show pr (F2 0 0) 0 r = _ from F2_mul 0 0 3 2 r, add_right_comm, cos_add]
  --> ⊢ (cos (v * r.ofLp 0 + π / 4) * cos (w * r.ofLp 1) - sin (v * r.ofLp 0 + π / 4) * sin (w * r.ofLp 1)) * ∑ s ∈ range nS, ∑ t ∈ range nS, pf 0 (2 * nD - 1) (PP 0 0 (4 * 3 + 2 * 2) s t) (r.ofLp 0) * pf 1 (2 * nD - 1) (PP 1 0 (4 * 2 + 8) s t) (r.ofLp 1) = …
  simp only [mul_sum, ← sum_add_distrib, ← add_sub_assoc, cos_sub_pi_div_two]; sd _ _; sd _ _; /-> x✝³ : ℕ;  x✝² : x✝³ ∈ range nS;  x✝¹ : ℕ;  x✝ : x✝¹ ∈ range nS  ⊢ (long) -/ ring_nf
lemma F2_c (H : FactsU) : ContDiff ℝ 1 (F2 0 0) := .sum fun s hs =>
  ((ff_c H two_pos (mem_range.1 hs)).comp (by fun_prop)).mul ((ff_c H one_lt_two (mem_range.1 hs)).comp (by fun_prop))
lemma F2_d (H : FactsU) (r v) : fderiv ℝ (F2 0 0) r v = v 0 / hh 0 * F2 1 0 r + v 1 / hh 1 * F2 0 1 r := by
  have : HasFDerivAt (F2 0 0) _ r := HasFDerivAt.fun_sum fun s hs =>
    ((ff_d H two_pos (mem_range.1 hs) _).comp_hasFDerivAt r (EuclideanSpace.proj (𝕜 := ℝ) (0 : Fin 2)).hasFDerivAt).fun_mul
    ((ff_d H one_lt_two (mem_range.1 hs) _).comp_hasFDerivAt r (EuclideanSpace.proj (𝕜 := ℝ) (1 : Fin 2)).hasFDerivAt)
  --> this : HasFDerivAt (F2 0 0) (∑ i ∈ range nS, ((ff 0 0 i ∘ ⇑(EuclideanSpace.proj 0)) r • (ff 1 1 i (r.ofLp 1) * (1 / hh 1)) • EuclideanSpace.proj 1 + ff 1 0 i (r.ofLp 1) • (ff 0 1 i ((EuclideanSpace.proj 0) r) * (1 / hh 0)) • EuclideanSpace.proj 0)) r
  rw [this.fderiv]; simp [F2, mul_sum, ← sum_add_distrib]; sd _ _; /-> x✝¹ : ℕ;  x✝ : x✝¹ ∈ range nS  ⊢ ff 0 0 x✝¹ (r.ofLp 0) * (ff 1 1 x✝¹ (r.ofLp 1) * (hh 1)⁻¹ * v.ofLp 1) + ff 1 0 x✝¹ (r.ofLp 1) * (ff 0 1 x✝¹ (r.ofLp 0) * (hh 0)⁻¹ * v.ofLp 0) = v.ofLp 0 / hh 0 * (ff 0 1 x✝¹ (r.ofLp 0) * ff 1 0 x✝¹ (r.ofLp 1)) + v.ofLp 1 / hh 1 * (ff 0 0 x✝¹ (r.ofLp 0) * ff 1 1 x✝¹ (r.ofLp 1)) -/ ring
end CB
end
end PartI

/-! ## The upper bound -/
section PartK
noncomputable section
open Finset Function Real MeasureTheory Filter Topology Numerics
namespace CB
lemma chord {a b : ℝ} (p : 0 ≤ a) (h : a < b) (r) : kI (.Ioc a b) r ≤ ch a b * ga a r - ch b a * ga b r := by
  have q : 0 < b ^ 2 - a ^ 2 := by nlinarith
  have := p.trans_lt h
  --> this : 0 < b
  grw [kI_eq h.le, intervalIntegral.integral_mono_on (f := (ga · r)) (g := fun t => (b ^ 2 - t ^ 2) / (b ^ 2 - a ^ 2) * ga a r + (t ^ 2 - a ^ 2) / (b ^ 2 - a ^ 2) * ga b r) h.le (by ii) (by ii) fun t ⟨l, u⟩ => ?_]
  --> ⊢ 2 / √π * ∫ (u : ℝ) in a..b, (b ^ 2 - u ^ 2) / (b ^ 2 - a ^ 2) * ga a r + (u ^ 2 - a ^ 2) / (b ^ 2 - a ^ 2) * ga b r ≤ ch a b * ga a r - ch b a * ga b r
  · rw [intervalIntegral.integral_add (by ii) (by ii)]; apply le_of_eq; simp [ch]; field_simp; /-> ⊢ ((b ^ 2 * (b - a) * (2 + 1) - (b ^ 3 - a ^ 3)) * ga a r + (b ^ 3 - a ^ 3 - a ^ 2 * (b - a) * (2 + 1)) * ga b r) * 3 * (a + b) * (b + a) = (2 + 1) * (b ^ 2 - a ^ 2) * ((b - a) * ga a r * (2 * b + a) * (b + a) - ga b r * (a + b) * (a - b) * (2 * a + b)) -/ ring
  --> t : ℝ;  x✝ : t ∈ Set.Icc a b;  l : a ≤ t;  u : t ≤ b
  --> ⊢ ga t r ≤ (b ^ 2 - t ^ 2) / (b ^ 2 - a ^ 2) * ga a r + (t ^ 2 - a ^ 2) / (b ^ 2 - a ^ 2) * ga b r
  refine le_of_eq_of_le (congrArg exp ?_) (convexOn_exp.2 trivial trivial (div_nonneg (by nlinarith) q.le) (div_nonneg (by nlinarith) q.le) (by field_simp; /-> ⊢ b ^ 2 - t ^ 2 + (t ^ 2 - a ^ 2) = b ^ 2 - a ^ 2 -/ ring))
  --> ⊢ -t ^ 2 * ‖r‖ ^ 2 = ((b ^ 2 - t ^ 2) / (b ^ 2 - a ^ 2)) • (-a ^ 2 * ‖r‖ ^ 2) + ((t ^ 2 - a ^ 2) / (b ^ 2 - a ^ 2)) • (-b ^ 2 * ‖r‖ ^ 2)
  simp only [smul_eq_mul]; field_simp; /-> ⊢ -(t ^ 2 * ‖r‖ ^ 2 * (b ^ 2 - a ^ 2)) = ‖r‖ ^ 2 * (-((b ^ 2 - t ^ 2) * a ^ 2) + -(b ^ 2 * (t ^ 2 - a ^ 2))) -/ ring
def kN (r : Space) := ∑ k ∈ range nU, wN k * ga (ut (k + 1)) r
def kM (r : Space) := ∑ k ∈ range nU, wM k * ga (ut (k + 1)) r
lemma utL : ut (nL + 1) = 0.04 := by simp [ut]
lemma kN_ge (H : FactsU) (r) (h : r ≠ 0) : kI (.Ioi 0.04) r ≤ kN r + kI (.Ioi (ut nU)) r := by
  have u (j) (h : j < nH) := H.unodes (nL + 1 + j) (by unfold nU; /-> j : ℕ;  h : j < nH  ⊢ nL + 1 + j < nL + 1 + nH -/ omega)
  --> u : ∀ j < nH, 0 ≤ ut (nL + 1 + j) ∧ ut (nL + 1 + j) < ut (nL + 1 + j + 1)
  rw [← utL]; refine (kI_nodes (fun j => ut (nL + 1 + j)) nH (fun j h => (u j h).2.le) h).trans_le (add_le_add ?_ le_rfl)
  --> ⊢ ∑ k ∈ range nH, kI (Set.Ioc (ut (nL + 1 + k)) (ut (nL + 1 + (k + 1)))) r ≤ kN r
  simp only [kN, wN, sum_mul]; rw [sum_comm]; refine sum_le_sum fun j hj => ?_
  --> j : ℕ;  hj : j ∈ range nH
  --> ⊢ kI (Set.Ioc (ut (nL + 1 + j)) (ut (nL + 1 + (j + 1)))) r ≤ ∑ x ∈ range nU, ((if nL + j = x then ch (ut (nL + 1 + j)) (ut (nL + 1 + (j + 1))) else 0) - if nL + (j + 1) = x then ch (ut (nL + 1 + (j + 1))) (ut (nL + 1 + j)) else 0) * ga (ut (x + 1)) r
  rw [mem_range] at hj; refine (chord (u j hj).1 (u j hj).2 r).trans_eq ?_
  --> hj : j < nH
  --> ⊢ ch (ut (nL + 1 + j)) (ut (nL + 1 + j + 1)) * ga (ut (nL + 1 + j)) r - ch (ut (nL + 1 + j + 1)) (ut (nL + 1 + j)) * ga (ut (nL + 1 + j + 1)) r = …
  simp (disch := omega) only [sub_mul, ite_mul, zero_mul, sum_sub_distrib, sum_ite_eq, mem_range, nU, if_pos]; /-> ⊢ … = … * ga (ut (nL + j + 1)) r - … * ga (ut (nL + (j + 1) + 1)) r -/ ring_nf
lemma kM_le (H : FactsU) (r) : kM r ≤ kI (.Ioc 0 0.04) r := by
  rw [kI_eq (by norm_num), ← utL, show (0:ℝ) = ut 0 by simp [ut], ← intervalIntegral.sum_integral_adjacent_intervals fun _ _ => by ii, kM, nU, sum_range_add,
    sum_eq_zero (s := range nH) fun _ _ => by rw [wM, if_neg (by omega), zero_mul], add_zero, mul_sum]
  --> ⊢ ∑ x ∈ range (nL + 1), wM x * ga (ut (x + 1)) r ≤ ∑ i ∈ range (nL + 1), 2 / √π * ∫ (x : ℝ) in ut i..ut (i + 1), ga x r
  refine sum_le_sum fun k hk => ?_
  --> k : ℕ;  hk : k ∈ range (nL + 1)
  --> ⊢ wM k * ga (ut (k + 1)) r ≤ 2 / √π * ∫ (x : ℝ) in ut k..ut (k + 1), ga x r
  rw [mem_range] at hk; obtain ⟨a, b⟩ := H.unodes k (by unfold nU; /-> hk : k < nL + 1  ⊢ k < nL + 1 + nH -/ omega)
  --> hk : k < nL + 1;  a : 0 ≤ ut k;  b : ut k < ut (k + 1)
  rw [wM, if_pos hk, mul_assoc]; gcongr
  --> ⊢ (ut (k + 1) - ut k) * ga (ut (k + 1)) r ≤ ∫ (x : ℝ) in ut k..ut (k + 1), ga x r
  refine le_of_eq_of_le (by simp) (intervalIntegral.integral_mono_on (f := fun _ => ga (ut (k + 1)) r) b.le (by ii) (by ii) fun t ⟨l, u⟩ => ?_)
  --> t : ℝ;  x✝ : t ∈ Set.Icc (ut k) (ut (k + 1));  l : ut k ≤ t;  u : t ≤ ut (k + 1)
  --> ⊢ ga (ut (k + 1)) r ≤ ga t r
  have := a.trans l; unfold ga; /-> this : 0 ≤ t  ⊢ rexp (-ut (k + 1) ^ 2 * ‖r‖ ^ 2) ≤ rexp (-t ^ 2 * ‖r‖ ^ 2) -/ gcongr
lemma kD_ge (H : FactsU) (s) (r : Space) (a : |r 0| ≤ 58) (b : |r 1| ≤ 58) : ∑ R ∈ s, kN (r + La R) ≤ KG 0 r + KG 1 r + Numerics.tail := by
  simp only [kN, KG, Numerics.tail]; rw [sum_comm, ← sum_add_distrib, ← sum_add_distrib]
  --> ⊢ ∑ y ∈ range nU, ∑ x ∈ s, wN y * ga (ut (y + 1)) (r + La x) ≤ ∑ x ∈ range nU, (∑ j ∈ range (cnt 0 1), ∑ i ∈ range (cnt 0 0), (if 0 = 2 then wN x + wM x else wN x) * ga (ut (x + 1)) (r + SV (sft 0 0 i) (sft 0 1 j)) + ∑ j ∈ range (cnt 1 1), ∑ i ∈ range (cnt 1 0), (if 1 = 2 then wN x + wM x else wN x) * ga (ut (x + 1)) (r + SV (sft 1 0 i) (sft 1 1 j)) + wN x * (rexp (-(ut (x + 1) ^ 2 - 2e-2 ^ 2) * 135 ^ 2) * 2500))
  refine sum_le_sum fun k hk => ?_
  --> k : ℕ;  hk : k ∈ range nU
  --> ⊢ ∑ x ∈ s, wN k * ga (ut (k + 1)) (r + La x) ≤ ∑ j ∈ range (cnt 0 1), ∑ i ∈ range (cnt 0 0), (if 0 = 2 then wN k + wM k else wN k) * ga (ut (k + 1)) (r + SV (sft 0 0 i) (sft 0 1 j)) + ∑ j ∈ range (cnt 1 1), ∑ i ∈ range (cnt 1 0), (if 1 = 2 then wN k + wM k else wN k) * ga (ut (k + 1)) (r + SV (sft 1 0 i) (sft 1 1 j)) + wN k * (rexp (-(ut (k + 1) ^ 2 - 2e-2 ^ 2) * 135 ^ 2) * 2500)
  rw [mem_range] at hk; rw [if_neg (by omega), if_neg (by omega)]; simp only [← mul_sum, ← mul_add]
  --> hk : k < nU
  --> ⊢ wN k * ∑ i ∈ s, ga (ut (k + 1)) (r + La i) ≤ wN k * (∑ i ∈ range (cnt 0 1), ∑ i_1 ∈ range (cnt 0 0), ga (ut (k + 1)) (r + SV (sft 0 0 i_1) (sft 0 1 i)) + ∑ i ∈ range (cnt 1 1), ∑ i_1 ∈ range (cnt 1 0), ga (ut (k + 1)) (r + SV (sft 1 0 i_1) (sft 1 1 i)) + … * 2500)
  rcases H.wlow k hk with h | h; swap; /-> h : wN k = 0 -/ simp only [h, zero_mul, le_refl]
  --> h : 4e-2 ≤ ut (k + 1) + 1e-2
  refine mul_le_mul_of_nonneg_left ?_ (H.wpos k hk)
  --> ⊢ ∑ i ∈ s, ga (ut (k + 1)) (r + La i) ≤ … + …
  generalize ut (k + 1) = t at h
  --> t : ℝ;  h : 4e-2 ≤ t + 1e-2
  --> ⊢ ∑ i ∈ s, ga t (r + La i) ≤ ∑ i ∈ range (cnt 0 1), ∑ i_1 ∈ range (cnt 0 0), ga t (r + SV (sft 0 0 i_1) (sft 0 1 i)) + ∑ i ∈ range (cnt 1 1), ∑ i_1 ∈ range (cnt 1 0), ga t (r + SV (sft 1 0 i_1) (sft 1 1 i)) + rexp (-(t ^ 2 - 2e-2 ^ 2) * 135 ^ 2) * 2500
  let e (x : ℕ × ℕ × ℕ) : ℤ × ℤ := (x.2.2 - x.2.1 - 4, 2 * x.2.1 + x.1 - 12)
  obtain ⟨I, hI⟩ : ∃ I, I = (range 2 ×ˢ range 13 ×ˢ range 21).image e := ⟨_, rfl⟩
  rw [← sum_inter_add_sum_sdiff s I]; apply add_le_add
  --> ⊢ ∑ x ∈ s ∩ I, ga t (r + La x) ≤ …
  · refine (sum_le_sum_of_subset_of_nonneg inter_subset_right fun _ _ _ => (ga_pos _ _).le).trans ?_
    --> ⊢ ∑ i ∈ I, ga t (r + La i) ≤ …
    rw [hI]; refine (sum_image_le_of_nonneg fun _ _ => (ga_pos _ _).le).trans_eq ?_
    --> ⊢ ∑ u ∈ range 2 ×ˢ range 13 ×ˢ range 21, ga t (r + La (e u)) = …
    rw [sum_product, sum_range_succ, sum_range_one, sum_product, sum_product]
    --> ⊢ ∑ x ∈ range 13, ∑ y ∈ range 21, ga t (r + La (e (0, x, y))) + ∑ x ∈ range 13, ∑ y ∈ range 21, ga t (r + La (e (1, x, y))) = …
    refine congrArg₂ _ ?_ ?_ <;> refine sum_congr rfl fun _ _ => sum_congr rfl fun _ _ => congrArg (fun x => ga t (r + x)) ?_
    --> x✝² : x✝³ ∈ range (cnt 0 1);  x✝ : x✝¹ ∈ range (cnt 0 0)
    --> ⊢ La (e (0, x✝³, x✝¹)) = SV (sft 0 0 x✝¹) (sft 0 1 x✝³)
    all_goals ext i; fin_cases i <;> simp [La0, La1, SV, sft, hh, e] <;> ring
  --> ⊢ ∑ x ∈ s \ I, ga t (r + La x) ≤ rexp (-(t ^ 2 - 2e-2 ^ 2) * 135 ^ 2) * 2500
  · refine (sum_le_sum (g := fun R => exp (-(t ^ 2 - 0.02 ^ 2) * 135 ^ 2) * ga 0.02 (r + La R)) fun R hR => ?_).trans ?_
    swap; rw [← mul_sum]; /-> ⊢ … * ∑ i ∈ s \ I, ga 2e-2 (r + La i) ≤ rexp (-(t ^ 2 - 2e-2 ^ 2) * 135 ^ 2) * 2500 -/ refine mul_le_mul_of_nonneg_left ((theta_le ?_ ?_ _ _).trans ?_) (exp_pos _).le <;> norm_num
    --> R : ℤ × ℤ;  hR : R ∈ s \ I
    --> ⊢ ga t (r + La R) ≤ rexp (-(t ^ 2 - 2e-2 ^ 2) * 135 ^ 2) * ga 2e-2 (r + La R)
    have m := (mem_sdiff.1 hR).2
    --> m : R ∉ I
    rw [hI, mem_image, not_exists] at m
    --> m : ∀ (x : ℕ × ℕ × ℕ), ¬(x ∈ range 2 ×ˢ range 13 ×ˢ range 21 ∧ e x = R)
    have m := m ((R.2 % 2).toNat, (R.2 / 2 + 6).toNat, (R.1 + R.2 / 2 + 10).toNat)
    --> m : ¬(((R.2 % 2).toNat, (R.2 / 2 + 6).toNat, (R.1 + R.2 / 2 + 10).toNat) ∈ range 2 ×ˢ range 13 ×ˢ range 21 ∧ e ((R.2 % 2).toNat, (R.2 / 2 + 6).toNat, (R.1 + R.2 / 2 + 10).toNat) = R)
    simp only [mem_product, mem_range, e, Prod.ext_iff] at m
    --> m : ¬(((R.2 % 2).toNat < 2 ∧ (R.2 / 2 + 6).toNat < 13 ∧ (R.1 + R.2 / 2 + 10).toNat < 21) ∧ ↑(R.1 + R.2 / 2 + 10).toNat - ↑(R.2 / 2 + 6).toNat - 4 = R.1 ∧ 2 * ↑(R.2 / 2 + 6).toNat + ↑(R.2 % 2).toNat - 12 = R.2)
    clear hI
    have : R.2 ≤ -13 ∨ 13 ≤ R.2 ∨ 2 * R.1 + R.2 ≤ -21 ∨ 21 ≤ 2 * R.1 + R.2 := by omega
    have : 135 ≤ ‖r + La R‖ := by
      obtain ⟨_, _⟩ := abs_le.1 (PiLp.norm_apply_le (r + La R) 0); obtain ⟨_, _⟩ := abs_le.1 (PiLp.norm_apply_le (r + La R) 1)
      --> left✝¹ : -‖r + La R‖ ≤ (r + La R).ofLp 0;  right✝¹ : (r + La R).ofLp 0 ≤ ‖r + La R‖
      --> left✝ : -‖r + La R‖ ≤ (r + La R).ofLp 1;  right✝ : (r + La R).ofLp 1 ≤ ‖r + La R‖
      obtain ⟨_, _⟩ := abs_le.1 a; obtain ⟨_, _⟩ := abs_le.1 b
      --> left✝¹ : -58 ≤ r.ofLp 0;  right✝¹ : r.ofLp 0 ≤ 58;  left✝ : -58 ≤ r.ofLp 1;  right✝ : r.ofLp 1 ≤ 58
      clear m; simp only [PiLp.add_apply, La0, La1] at *; rify at this
      --> m : ∀ (x : ℕ × ℕ × ℕ), ¬(x ∈ range 2 ×ˢ range 13 ×ˢ range 21 ∧ e x = R)
      --> left✝¹ : -‖r + La R‖ ≤ r.ofLp 0 + 5.425 * √3 * (2 * ↑R.1 + ↑R.2)
      --> right✝¹ : r.ofLp 0 + 5.425 * √3 * (2 * ↑R.1 + ↑R.2) ≤ ‖r + La R‖
      --> left✝ : -‖r + La R‖ ≤ r.ofLp 1 + 16.275 * ↑R.2;  right✝ : r.ofLp 1 + 16.275 * ↑R.2 ≤ ‖r + La R‖
      --> this : ↑R.2 ≤ -13 ∨ 13 ≤ ↑R.2 ∨ 2 * ↑R.1 + ↑R.2 ≤ -21 ∨ 21 ≤ 2 * ↑R.1 + ↑R.2
      rcases this with h | h | h | h <;> linarith [s3.1, mul_le_mul_of_nonneg_left h (sqrt_nonneg 3)]
    rw [ga, ga, ← exp_add, exp_le_exp]
    --> ⊢ -t ^ 2 * ‖r + La R‖ ^ 2 ≤ -(t ^ 2 - 2e-2 ^ 2) * 135 ^ 2 + -2e-2 ^ 2 * ‖r + La R‖ ^ 2
    linarith [mul_le_mul_of_nonneg_left (pow_le_pow_left₀ (by norm_num) this 2) (by nlinarith only [h] : 0 ≤ t ^ 2 - 0.02 ^ 2)]
lemma KG_c (g) : Continuous (KG g) := by unfold KG; /-> ⊢ Continuous fun r => ∑ k ∈ range nU, ∑ j ∈ range (cnt g 1), ∑ i ∈ range (cnt g 0), (if g = 2 then wN k + wM k else wN k) * ga (ut (k + 1)) (r + SV (sft g 0 i) (sft g 1 j)) -/ fun_prop
lemma J_KG (H : FactsU) (g p q) (hg : g < 3) (n : Nb (Q2 (RC p q))) : J (Q2 (RC p q)) (Q2 (RC p q)) (KG g) = JJ g p q := by
  have e : KK g = fun x p q y r s => ∑ k ∈ range nU, ∑ j ∈ range (cnt g 1), ∑ i ∈ range (cnt g 0), (if g = 2 then wN k + wM k else wN k) *
      (hh 0 ^ 2 * GI k 0 (sft g 0 i + x - 9) p q * (hh 1 ^ 2 * GI k 1 (sft g 1 j + y - 9) r s)) := by
    ext; rw [KK]; sd _ _; simp only [IS, ← mul_sum, ← sum_mul, if_true, one_ne_zero, if_false]; ring
  rw [show JJ g p q = Fo (RC p q) (KK g) by
    unfold JJ Fo; iterate 6 sd _ _
    --> x✝¹⁰ : x✝¹¹ ∈ range 10;  x✝⁸ : x✝⁹ ∈ range (2 * nD - 1);  x✝⁶ : x✝⁷ ∈ range 10
    --> x✝⁴ : x✝⁵ ∈ range (2 * nD - 1);  x✝² : x✝³ ∈ range 10;  x✝ : x✝¹ ∈ range (2 * nD - 1)
    --> ⊢ (if RC p q x✝¹¹ x✝⁹ x✝³ x✝¹ = 0 then 0 else RC p q x✝¹¹ x✝⁹ x✝³ x✝¹ * ∑ c ∈ range 10, ∑ d ∈ range (2 * nD - 1), RC p q x✝⁷ x✝⁵ c d * KK g (x✝¹¹ + 9 - x✝⁷) x✝⁹ x✝⁵ (x✝³ + 9 - c) x✝¹ d) = RC p q x✝¹¹ x✝⁹ x✝³ x✝¹ * ∑ c ∈ range 10, ∑ d ∈ range (2 * nD - 1), RC p q x✝⁷ x✝⁵ c d * KK g (x✝¹¹ + 9 - x✝⁷) x✝⁹ x✝⁵ (x✝³ + 9 - c) x✝¹ d
    split_ifs with h; rw [h, zero_mul]; rfl, e]; unfold KG
  --> ⊢ (J (Q2 (RC p q)) (Q2 (RC p q)) fun r => ∑ k ∈ range nU, ∑ j ∈ range (cnt g 1), ∑ i ∈ range (cnt g 0), (if g = 2 then wN k + wM k else wN k) * ga (ut (k + 1)) (r + SV (sft g 0 i) (sft g 1 j))) = Fo (RC p q) fun x p q y r s => ∑ k ∈ range nU, ∑ j ∈ range (cnt g 1), ∑ i ∈ range (cnt g 0), (if g = 2 then wN k + wM k else wN k) * (hh 0 ^ 2 * GI k 0 (sft g 0 i + x - 9) p q * (hh 1 ^ 2 * GI k 1 (sft g 1 j + y - 9) r s))
  iterate 3 rw [J_sum n n _ (by fun_prop), ← Fo_sum]; sd _ _
  --> x✝⁴ : x✝⁵ ∈ range nU;  x✝² : x✝³ ∈ range (cnt g 1);  x✝ : x✝¹ ∈ range (cnt g 0)
  --> ⊢ (J (Q2 (RC p q)) (Q2 (RC p q)) fun r => (if g = 2 then wN x✝⁵ + wM x✝⁵ else wN x✝⁵) * ga (ut (x✝⁵ + 1)) (r + SV (sft g 0 x✝¹) (sft g 1 x✝³))) = Fo (RC p q) fun x p q y r s => (if g = 2 then wN x✝⁵ + wM x✝⁵ else wN x✝⁵) * (hh 0 ^ 2 * GI x✝⁵ 0 (sft g 0 x✝¹ + x - 9) p q * (hh 1 ^ 2 * GI x✝⁵ 1 (sft g 1 x✝³ + y - 9) r s))
  have b {a i} (ha : a < 2) (h : i ∈ range (cnt g a)) : 10 ≤ sft g a i ∧ sft g a i ≤ 118 := by
    rw [mem_range, cnt] at h; rw [sft]; /-> h : i < if g = 2 then 1 else 21 - 8 * a  ⊢ (10 ≤ if g = 2 then 64 else if a = 0 then 24 + 2 * g + 4 * i else 16 + 4 * g + 8 * i) ∧ (if g = 2 then 64 else if a = 0 then 24 + 2 * g + 4 * i else 16 + 4 * g + 8 * i) ≤ 118 -/ split_ifs at h ⊢ <;> omega
  rw [J_mul, J_Q2 n (ut_pos H (mem_range.1 (by with_reducible assumption))) _ _ (b two_pos (by with_reducible assumption)) (b one_lt_two (by with_reducible assumption))]
  --> ⊢ (… * Fo (RC p q) fun x p q y r s => … * …) = Fo (RC p q) fun x p q y r s => (if g = 2 then wN x✝⁵ + wM x✝⁵ else wN x✝⁵) * (hh 0 ^ 2 * GI x✝⁵ 0 (sft g 0 x✝¹ + x - 9) p q * (hh 1 ^ 2 * GI x✝⁵ 1 (sft g 1 x✝³ + y - 9) r s))
  simp only [Fo, mul_left_comm _ (ite _ _ _), ← mul_sum]
def orb (r : Space) := (√ZZ)⁻¹ * F2 0 0 r
lemma pr_orb (H : FactsU) (R r) : pr orb R r = pr (F2 0 0) R r / ZZ := by
  simp only [pr, orb]; /-> ⊢ (√ZZ)⁻¹ * F2 0 0 r * ((√ZZ)⁻¹ * F2 0 0 (r + La R)) = F2 0 0 r * F2 0 0 (r + La R) / ZZ -/ rw [mul_mul_mul_comm, ← mul_inv, mul_self_sqrt H.zpos.le, inv_mul_eq_div]
lemma orb_ne {r} (h : orb r ≠ 0) : ∃ s, ff 0 0 s (r 0) ≠ 0 ∧ ff 1 0 s (r 1) ≠ 0 :=
  (exists_ne_zero_of_sum_ne_zero (right_ne_zero_of_mul h)).imp fun _ h => mul_ne_zero_iff.1 h.2
lemma pr_cases (R : ℤ × ℤ) : pr orb R = 0 ∨ ∃ p : ℕ, p < 7 ∧ ∃ q : ℕ, q < 5 ∧ ((p - 3 : ℤ), (q - 2 : ℤ)) = R := or_iff_not_imp_left.2 fun h => by
  --> ⊢ ∃ p < 7, ∃ q < 5, (↑p - 3, ↑q - 2) = R
  obtain ⟨r, h⟩ := ne_iff.1 h
  --> r : Space;  h : pr orb R r ≠ 0 r
  obtain ⟨_, a, b⟩ := orb_ne (left_ne_zero_of_mul h); obtain ⟨_, c, d⟩ := orb_ne (right_ne_zero_of_mul h)
  --> w✝¹ : ℕ;  a : ff 0 0 w✝¹ (r.ofLp 0) ≠ 0;  b : ff 1 0 w✝¹ (r.ofLp 1) ≠ 0;  w✝ : ℕ
  --> c : ff 0 0 w✝ ((r + La R).ofLp 0) ≠ 0;  d : ff 1 0 w✝ ((r + La R).ofLp 1) ≠ 0
  have a := (ite_ne_right_iff.1 a).1; have b := (ite_ne_right_iff.1 b).1; have c := (ite_ne_right_iff.1 c).1; have d := (ite_ne_right_iff.1 d).1
  --> a : 0 ≤ ⌊r.ofLp 0 / hh 0 + 5⌋ ∧ ⌊r.ofLp 0 / hh 0 + 5⌋ < 10
  --> b : 0 ≤ ⌊r.ofLp 1 / hh 1 + 5⌋ ∧ ⌊r.ofLp 1 / hh 1 + 5⌋ < 10
  --> c : 0 ≤ ⌊(r + La R).ofLp 0 / hh 0 + 5⌋ ∧ ⌊(r + La R).ofLp 0 / hh 0 + 5⌋ < 10
  --> d : 0 ≤ ⌊(r + La R).ofLp 1 / hh 1 + 5⌋ ∧ ⌊(r + La R).ofLp 1 / hh 1 + 5⌋ < 10
  rw [show (r + La R) 0 / hh 0 + 5 = r 0 / hh 0 + 5 + (4 * R.1 + 2 * R.2 : ℤ) by simp [hh, La0]; field_simp; ring, Int.floor_add_intCast] at c
  --> c : 0 ≤ ⌊r.ofLp 0 / hh 0 + 5⌋ + (4 * R.1 + 2 * R.2) ∧ ⌊r.ofLp 0 / hh 0 + 5⌋ + (4 * R.1 + 2 * R.2) < 10
  rw [show (r + La R) 1 / hh 1 + 5 = r 1 / hh 1 + 5 + (4 * R.2 : ℤ) by simp [hh, La1]; field_simp; ring, Int.floor_add_intCast] at d
  --> d : 0 ≤ ⌊r.ofLp 1 / hh 1 + 5⌋ + 4 * R.2 ∧ ⌊r.ofLp 1 / hh 1 + 5⌋ + 4 * R.2 < 10
  exact ⟨(R.1 + 3).toNat, by omega, (R.2 + 2).toNat, by omega, by simp only [Prod.ext_iff]; /-> ⊢ ↑(R.1 + 3).toNat - 3 = R.1 ∧ ↑(R.2 + 2).toNat - 2 = R.2 -/ omega⟩
theorem upperC (H : FactsU) {b} (cl : Claim b) : b ≤ Numerics.upper := by
  have Z := H.zpos
  --> Z : 0 < ZZ
  have c : ContDiff ℝ 1 orb := contDiff_const.mul (F2_c H)
  have c0 := c.continuous
  --> c0 : Continuous orb
  have s : Sm orb := fun r h => (orb_ne h).elim fun _ h => h.imp pf_s pf_s
  have nb (R) : Nb (pr orb R) := .of (by unfold pr; fun_prop) s.c.mul_right
  have j (g p q : ℕ) (hg : g < 3) : J (pr orb (p - 3, q - 2)) (pr orb (p - 3, q - 2)) (KG g) = JJ g p q := by
    have : pr orb (p - 3, q - 2) = Q2 (RC p q) := by
      ext r; simp only [pr_orb H, F2_mul, pf_bs, Q2, RC, sum_mul, sum_div]; simp only [mul_sum, sum_div, sum_comm (s := range nS) (t := range 10), sum_comm (s := range nS) (t := range (2 * nD - 1))]
      --> r : Space  ⊢ (long)
      iterate 6 sd _ _
      --> x✝¹⁰ : x✝¹¹ ∈ range 10;  x✝⁸ : x✝⁹ ∈ range (2 * nD - 1);  x✝⁶ : x✝⁷ ∈ range 10
      --> x✝⁴ : x✝⁵ ∈ range (2 * nD - 1);  x✝² : x✝³ ∈ range nS;  x✝ : x✝¹ ∈ range nS
      --> ⊢ PP 0 0 (4 * p + 2 * q) x✝³ x✝¹ x✝¹¹ x✝⁹ * bs 0 x✝¹¹ x✝⁹ (r.ofLp 0) * (PP 1 0 (4 * q + 8) x✝³ x✝¹ x✝⁷ x✝⁵ * bs 1 x✝⁷ x✝⁵ (r.ofLp 1)) / ZZ = PP 0 0 (4 * p + 2 * q) x✝³ x✝¹ x✝¹¹ x✝⁹ * PP 1 0 (4 * q + 8) x✝³ x✝¹ x✝⁷ x✝⁵ / ZZ * (bs 0 x✝¹¹ x✝⁹ (r.ofLp 0) * bs 1 x✝⁷ x✝⁵ (r.ofLp 1))
      ring
    have n := nb (p - 3, q - 2)
    --> n : Nb (pr orb (↑p - 3, ↑q - 2))
    rw [this] at n ⊢; /-> n : Nb (Q2 (RC p q))  ⊢ J (Q2 (RC p q)) (Q2 (RC p q)) (KG g) = JJ g p q -/ exact J_KG H g p q hg n
  have z : (((3:ℕ) - 3 : ℤ), ((2:ℕ) - 2 : ℤ)) = 0 := rfl
  refine (upperB (B := Numerics.sup) (X := ∑ p ∈ range 7, ∑ q ∈ range 5, JJ 2 p q) c s (fun R => ?_) (by unfold kN; fun_prop) (by unfold kM; fun_prop) ((KG_c 0).fun_add (KG_c 1)) ?_ (fun r => ?_) (kN_ge H) (kM_le H) (kD_ge H) ?_ cl).trans_eq ?_
  --> R : ℤ × ℤ  ⊢ ∫ (r : Space), pr orb R r = if R = 0 then 1 else 0
  · split_ifs with e
    --> e : R = 0  ⊢ ∫ (r : Space), pr orb R r = 1
    · simp only [pr_orb H]; rw [integral_div, e, ← z, (ov_int H 0 0 3 2).2]; /-> ⊢ un * OV 0 0 3 2 / ZZ = 1 -/ exact div_self Z.ne'
    --> e : ¬R = 0  ⊢ ∫ (r : Space), pr orb R r = 0
    rcases pr_cases R with h | ⟨p, hp, q, hq, rfl⟩; /-> h : pr orb R = 0 -/ simp [h]
    --> p : ℕ;  hp : p < 7;  q : ℕ;  hq : q < 5;  e : ¬(↑p - 3, ↑q - 2) = 0
    --> ⊢ ∫ (r : Space), pr orb (↑p - 3, ↑q - 2) r = 0
    simp [pr_orb H, integral_div, (ov_int H 0 0 p q).2, (H.orth p hp q hq).resolve_left (by rintro ⟨rfl, rfl⟩; /-> hp : 3 < 7;  hq : 2 < 5;  e : ¬(↑3 - 3, ↑2 - 2) = 0  ⊢ False -/ exact e z)]
  --> ⊢ 0 < ut nU
  · rw [nU, add_right_comm]; /-> ⊢ 0 < ut (nL + nH + 1) -/ exact ut_pos H (by unfold nU; /-> ⊢ nL + nH < nL + 1 + nH -/ omega)
  --> r : Space  ⊢ pr orb 0 r ≤ Numerics.sup
  · rw [pr_orb H, pr, show La 0 = 0 by simp [La], add_zero, ← sq, ← sq_abs, Numerics.sup]; gcongr
    --> ⊢ |F2 0 0 r| ≤ ∑ s ∈ range nS, (∑ i ∈ range 10, ∑ p ∈ range nD, |uc 0 s i p|) * ∑ i ∈ range 10, ∑ p ∈ range nD, |uc 1 s i p|
    grw [F2, abs_sum_le_sum_abs]; gcongr; rw [abs_mul]; /-> i : ℕ;  a✝ : i ∈ range nS  ⊢ |ff 0 0 i (r.ofLp 0)| * |ff 1 0 i (r.ofLp 1)| ≤ (∑ i_1 ∈ range 10, ∑ p ∈ range nD, |uc 0 i i_1 p|) * ∑ i_1 ∈ range 10, ∑ p ∈ range nD, |uc 1 i i_1 p| -/ gcongr <;> apply pf_b
  --> ⊢ HasSum (fun R => J (pr orb R) (pr orb R) fun r => kN r + kM r) (∑ p ∈ range 7, ∑ q ∈ range 5, JJ 2 p q)
  · have : (fun r => kN r + kM r) = KG 2 := by
      have : SV 64 64 = 0 := by ext i; /-> i : Fin 2  ⊢ (SV 64 64).ofLp i = WithLp.ofLp 0 i -/ fin_cases i <;> simp [SV]
      ext; /-> x✝ : Space  ⊢ kN x✝ + kM x✝ = KG 2 x✝ -/ simp [kN, kM, KG, cnt, sft, this, add_mul, sum_add_distrib]
    rw [this, ← Injective.hasSum_iff (g := fun x : ℕ × ℕ => ((x.1 - 3 : ℤ), (x.2 - 2 : ℤ))) (fun _ _ => by simp [Prod.ext_iff]), ← sum_product']
    --> ⊢ HasSum ((fun R => J (pr orb R) (pr orb R) (KG 2)) ∘ fun x => (↑x.1 - 3, ↑x.2 - 2)) (∑ x ∈ range 7 ×ˢ range 5, JJ 2 x.1 x.2)
    · simp only [← j 2 _ _ (by omega), comp_def]; refine hasSum_sum_of_ne_finset_zero fun x e => ?_
      --> x : ℕ × ℕ;  e : x ∉ range 7 ×ˢ range 5
      --> ⊢ J (pr orb (↑x.1 - 3, ↑x.2 - 2)) (pr orb (↑x.1 - 3, ↑x.2 - 2)) (KG 2) = 0
      rcases pr_cases (x.1 - 3, x.2 - 2) with h | ⟨p, hp, q, hq, h⟩; /-> h : pr orb (↑x.1 - 3, ↑x.2 - 2) = 0 -/ simp [h, J]
      --> p : ℕ;  hp : p < 7;  q : ℕ;  hq : q < 5;  h : (↑p - 3, ↑q - 2) = (↑x.1 - 3, ↑x.2 - 2)
      simp at e h; /-> e : x.1 < 7 → 5 ≤ x.2;  h : p = x.1 ∧ q = x.2 -/ omega
    --> ⊢ ∀ x ∉ Set.range fun x => (↑x.1 - 3, ↑x.2 - 2), J (pr orb x) (pr orb x) (KG 2) = 0
    · intro R e
      --> R : ℤ × ℤ;  e : R ∉ Set.range fun x => (↑x.1 - 3, ↑x.2 - 2)  ⊢ J (pr orb R) (pr orb R) (KG 2) = 0
      rcases pr_cases R with h | ⟨p, hp, q, hq, h⟩; simp [h, J]; /-> p : ℕ;  hp : p < 7;  q : ℕ;  hq : q < 5;  h : (↑p - 3, ↑q - 2) = R -/ exact (e ⟨(p, q), h⟩).elim
  --> ⊢ ((1 / 2 * ∑ k, ∫ (r : Space), (fderiv ℝ orb r) (EuclideanSpace.single k 1) ^ 2) + ∫ (r : Space), moire r * pr orb 0 r) + ((J (pr orb 0) (pr orb 0) fun i => KG 0 i + KG 1 i) + tail - ∑ p ∈ range 7, ∑ q ∈ range 5, JJ 2 p q + 2e-6 - 2 / √π * (π / 4e-2) / AA + 20000 * Numerics.sup * (2 / √π * (π / ut nU))) / 2 = Numerics.upper
  have j0 := j 0 3 2 (by omega); have j1 := j 1 3 2 (by omega); rw [z] at j0 j1
  --> j0 : J (pr orb 0) (pr orb 0) (KG 0) = JJ 0 3 2;  j1 : J (pr orb 0) (pr orb 0) (KG 1) = JJ 1 3 2
  rw [J_add (nb 0) (nb 0) (KG_c 0).locallyIntegrable (KG_c 1).locallyIntegrable, j0, j1, Numerics.upper, AA, add_left_inj]
  --> ⊢ … + ∫ (r : Space), moire r * pr orb 0 r = E1
  have m : ∫ r, moire r * pr (F2 0 0) 0 r = _ := (((((wv_int bb 0).add (wv_int (-bb / 2) (bb * √3 / 2))).add (wv_int (-bb / 2) (-bb * √3 / 2))).mul (-0.0788)).to
    (fun r => by simp only [moire, wave, ← bb.eq_1]; ring_nf) rfl).2
  --> m : ∫ (r : Space), moire r * pr (F2 0 0) 0 r = -788e-4 * (WV bb 0 + WV (-bb / 2) (bb * √3 / 2) + WV (-bb / 2) (-bb * √3 / 2))
  have o (e f) : ∫ r, F2 e f r ^ 2 = un * OV e f 3 2 := by simpa [pr, La, sq] using (ov_int H e f 3 2).2
  have d (r v) : fderiv ℝ orb r v = (√ZZ)⁻¹ * (v 0 / hh 0 * F2 1 0 r + v 1 / hh 1 * F2 0 1 r) := by
    rw [← F2_d H]; unfold orb; rw [fderiv_const_mul ((F2_c H).differentiable (by simp) _)]; /-> ⊢ ((√ZZ)⁻¹ • fderiv ℝ (F2 0 0) r) v = (√ZZ)⁻¹ * (fderiv ℝ (F2 0 0) r) v -/ rfl
  simp [d, pr_orb H, ← mul_div_assoc, integral_div, m, mul_pow, integral_const_mul, o, Z.le, E1]; /-> ⊢ 2⁻¹ * (ZZ⁻¹ * ((hh 0 ^ 2)⁻¹ * (un * OV 1 0 3 2)) + ZZ⁻¹ * ((hh 1 ^ 2)⁻¹ * (un * OV 0 1 3 2))) + -(788e-4 * (WV bb 0 + WV (-bb / 2) (bb * √3 / 2) + WV (-bb / 2) (-(bb * √3) / 2))) / ZZ = (un * (OV 1 0 3 2 / hh 0 ^ 2 + OV 0 1 3 2 / hh 1 ^ 2) / 2 - 788e-4 * (WV bb 0 + WV (-bb / 2) (bb * √3 / 2) + WV (-bb / 2) (-(bb * √3) / 2))) / ZZ -/ ring
end CB
end
end PartK

theorem main : Facts → Claim (-0.126207171) ∧ ¬Claim (-0.12301308) := by
  rintro ⟨h_tilt, h_flat, h_kin, h_nodes, h_atoms, h_fine, h_sizes, h_cells, h_near, h_look, h_centre, h_perm, h_skew, h_ppos, h_contr, h_prange, h_pcover, h_pindex, h_two, h_pair, h_acpos, h_bloch, h_glue, h_lcm, h_orth, h_zpos, h_unodes, h_wpos, h_wlow, lo, up, -⟩
  --> h_tilt : ∀ f < 19, ∀ m < 7, (Numerics.psd 48 fun i j => ∑ x ∈ Finset.range 32, Numerics.eta f m * (Numerics.dl x i * Numerics.dl x j) - Numerics.dl 32 i * Numerics.dl 32 j + ∑ r ∈ Finset.range 16, (Numerics.tA f m r i * ∑ s ∈ Finset.range 16, Numerics.tB (7 * f + m) r s * Numerics.tA f m s j - Numerics.dl (32 + r) i * ∑ s ∈ Finset.range 16, Numerics.tB (7 * f + m) r s * Numerics.dl (32 + s) j)) ∧ 0 < Numerics.eta f m
  --> h_flat : Numerics.kab 18 0 = 0 ∧ Numerics.eta 18 0 = 1
  --> h_kin : ∀ v < 4, Numerics.psd 622 fun i j => Numerics.kQ v i j + ∑ r ∈ Finset.range 174, (Numerics.kA r i * Numerics.kBA v r j - Numerics.dl (448 + r) i * Numerics.kBD v r j)
  --> h_nodes : ∀ k < 197, Numerics.tn k < Numerics.tn (k + 1) ∧ 0 < Numerics.tau k ∧ (Numerics.tn (k + 1) ^ 2 + Numerics.tn (k + 1) * Numerics.tn k + Numerics.tn k ^ 2) / 3 * (10.85 / 224) ^ 2 ≤ Numerics.tau k - 6 * Numerics.tau k ^ 2
  --> h_atoms : ∀ m < Numerics.nA, Numerics.af m < 6 ∧ 0 < Numerics.aC m ∧ 0 < Numerics.aw m
  --> h_fine : ∀ x < 4728, ∀ y < 4728, 22350000 < Numerics.nq x y ∨ Numerics.Wf x y ≤ Numerics.S0 (Numerics.nq x y / 64) - Numerics.S1 (Numerics.nq x y / 64) * ↑(Numerics.nq x y % 64)
  --> h_sizes : Numerics.nW ≤ Numerics.nC ∧ Numerics.nO ≤ Numerics.nB ∧ Numerics.mu ≤ 49 * Numerics.nC ∧ Numerics.lev ≤ 0.44 ∧ 0 ≤ Numerics.lev
  --> h_cells : ∀ c < Numerics.nC, Numerics.cx c < 20 ∧ Numerics.cy c < 20
  --> h_near : ∀ c < Numerics.nW, ∀ d < Numerics.nW, Numerics.cx c ≤ Numerics.cx d + 5 ∧ Numerics.cy c ≤ Numerics.cy d + 5
  --> h_look : ∀ c < Numerics.nC, ∀ i < 60, ∀ j < 60, if j = Numerics.cy c + 20 ∧ i = Numerics.cx c + 20 then Numerics.ci i j = c else Numerics.ci i j ≠ c
  --> h_centre : ∀ i < 23, ∀ j < 23, Numerics.ix i j < Numerics.nw ∧ Numerics.px (Numerics.ix i j) = 62 + i ∧ Numerics.py (Numerics.ix i j) = 62 + j
  --> h_perm : ∀ g < 6, ∀ p < Numerics.mu, Numerics.gp g p < Numerics.mu ∧ Numerics.gs g p * Numerics.gs g p = 1 ∧ ∀ q < Numerics.mu, p = q ∨ Numerics.gp g p ≠ Numerics.gp g q
  --> h_skew : ∀ a < Numerics.nO, ∀ p < Numerics.mu, ∀ q < Numerics.mu, Numerics.dB q p a = -Numerics.dB p q a
  --> h_ppos : ∀ x < Numerics.nw, ∀ y < Numerics.nw, 0 < Numerics.iP x y
  --> h_contr : Numerics.psd Numerics.mu fun p q => ∑ x ∈ Finset.range Numerics.mu, Numerics.dl x p * Numerics.dl x q - ∑ x ∈ Finset.range Numerics.nw, Numerics.dE x p * Numerics.dE x q
  --> h_prange : ∀ s < 2, ∀ k < Numerics.nP s, Numerics.pP k < Numerics.mu ∧ Numerics.pQ k < Numerics.mu
  --> h_pcover : ∀ s < 2, ∀ p < Numerics.mu, ∀ q < Numerics.mu, ∑ k ∈ Finset.range (Numerics.nP s), Numerics.pw k * (Numerics.dl (Numerics.pP k) p * Numerics.dl (Numerics.pQ k) q + Numerics.dl (Numerics.pQ k) p * Numerics.dl (Numerics.pP k) q) = if s = 1 ∧ p = q then 0 else 1
  --> h_pindex : ∀ p < Numerics.mu, ∀ q < Numerics.mu, Numerics.pP (Numerics.pI p q) = p ∧ Numerics.pQ (Numerics.pI p q) = q ∨ Numerics.pP (Numerics.pI p q) = q ∧ Numerics.pQ (Numerics.pI p q) = p
  --> h_two : ∀ s < 2, (Numerics.psd (Numerics.nP s) fun i j => Numerics.Gs s i j - 1e-3 * Numerics.dl i j) ∧ Numerics.psd (Numerics.nP s) fun i j => 4 * Numerics.Gs s i j - ∑ k ∈ Finset.range (Numerics.nP s), Numerics.Gs s i k * Numerics.XG s j k
  --> h_pair : ∀ i < 39, ∀ j < 39, ∀ a < 49, ∀ b < 49, (2 * ∑ c ∈ Finset.range Numerics.nC, if Numerics.ci (Numerics.cx c + i + 20 - 19) (Numerics.cy c + j + 20 - 19) < Numerics.nC then Numerics.A2 (49 * c + a) (49 * Numerics.ci (Numerics.cx c + i + 20 - 19) (Numerics.cy c + j + 20 - 19) + b) else 0) ≤ Numerics.Wt (7 * i + 7 + b / 7 - a / 7) (7 * j + 7 + b % 7 - a % 7)
  --> h_acpos : ∀ i < 11, ∀ a < 7, ∀ b < 7, 0 < Numerics.ac i a b
  --> h_bloch : ∀ k < 96, ∀ l < 96, Numerics.psd 98 fun a b => if a < 49 then if b < 49 then Numerics.Mre k l a b else Numerics.Mim k l a (b - 49) else if b < 49 then -Numerics.Mim k l (a - 49) b else Numerics.Mre k l (a - 49) (b - 49)
  --> h_glue : ∀ ax < 2, ∀ e < 2, ∀ s < Numerics.nS, ∀ i < 11, (if 0 < i then ∑ p ∈ Finset.range Numerics.nD, Numerics.fc ax e s (i - 1) p else 0) = if i < 10 then ∑ p ∈ Finset.range Numerics.nD, Numerics.fc ax e s i p * 0 ^ p else 0
  --> h_lcm : ∀ m < 2 * Numerics.nD - 1, 232792560 % (m + 1) = 0
  --> h_orth : ∀ p < 7, ∀ q < 5, p = 3 ∧ q = 2 ∨ Numerics.OV 0 0 p q = 0;  h_zpos : 0 < Numerics.ZZ
  --> h_unodes : ∀ k < Numerics.nU, 0 ≤ Numerics.ut k ∧ Numerics.ut k < Numerics.ut (k + 1)
  --> h_wpos : ∀ k < Numerics.nU, 0 ≤ Numerics.wN k
  --> h_wlow : ∀ k < Numerics.nU, 4e-2 ≤ Numerics.ut (k + 1) + 1e-2 ∨ Numerics.wN k = 0
  --> lo : -0.126207171 ≤ Numerics.lower;  up : Numerics.upper < -0.12301308
  exact ⟨CB.lowerB ⟨h_tilt, h_flat, h_kin, h_nodes, h_atoms, h_fine, h_sizes, h_cells, h_near, h_look, h_centre, h_perm, h_skew, h_ppos, h_contr, h_prange, h_pcover, h_pindex, h_two, h_pair, h_acpos, h_bloch⟩ lo, fun c => (CB.upperC ⟨h_glue, h_lcm, h_orth, h_zpos, h_unodes, h_wpos, h_wlow⟩ c).not_gt up⟩
```
